# The response of the three-dimensional electron gas (rs = 1) to a periodic Zeeman field: bounds proved in Lean

## Problem

The system is the three-dimensional electron gas, with one electron for each cube of side 1.612 bohr, so that the Wigner–Seitz radius is 1 bohr. The electrons are nonrelativistic, have spin 1/2 and repel as 1/r, and a rigid, uniform positive background makes the system neutral. The energy includes the background's own. The n³ electrons move in all of space, and the background fills n × n × n cells, in the limit of large n.

A periodic Zeeman field adds −4 cos(q·r) s_z hartree to each electron's energy, where r is its position, s_z = ±1/2 is its spin, and q = π × (500/403, 0, 0) per bohr. The field acts only on the spins, and not on the orbital motion. I want rigorous lower and upper bounds on the amount by which the field lowers the ground-state energy, in hartree per electron.

## Result

The exact value is between 0.233503 and 0.553004001. The bounds differ by 58% of the upper one.

## The claim in Lean 4

```lean
import Mathlib

open MeasureTheory

abbrev Space := EuclideanSpace ℝ (Fin 3)

/-- `ψ` is a normalised state of `N` electrons, of which the first `up` have spin up. -/
def IsState (N up : ℕ) (ψ : (Fin N → Space) → ℝ) : Prop :=
  ContDiff ℝ (⊤ : ℕ∞) ψ ∧ HasCompactSupport ψ ∧
    (∀ i j : Fin N, i ≠ j → (i.val < up ↔ j.val < up) → ∀ x, ψ (x ∘ Equiv.swap i j) = -ψ x) ∧
    ∫ x, ψ x ^ 2 = 1

noncomputable def kinetic {N : ℕ} (ψ : (Fin N → Space) → ℝ) : ℝ :=
  1 / 2 * ∫ x, ∑ i, ∑ k, fderiv ℝ ψ x (Pi.single i (EuclideanSpace.single k 1)) ^ 2

/-- The mean energy of `ψ`, if particles at `x` have the potential energy `V x`. -/
noncomputable def energy {N : ℕ} (V ψ : (Fin N → Space) → ℝ) : ℝ :=
  kinetic ψ + ∫ x, V x * ψ x ^ 2

/-- The edges of a cell, which has one electron and a unit of uniform positive charge. -/
noncomputable def edge : Fin 3 → Space :=
  ![!₂[1.612, 0, 0], !₂[0, 1.612, 0], !₂[0, 0, 1.612]]

/-- The electric potential at `r` of the positive charge in `n` cells along each edge. -/
noncomputable def background (n : ℕ) (r : Space) : ℝ :=
  ∫ t in Set.Icc (0 : Fin 3 → ℝ) (fun _ => n), 1 / ‖r - ∑ k, t k • edge k‖

/-- The Coulomb energy of electrons at `x` and of that positive charge. -/
noncomputable def coulomb {N : ℕ} (n : ℕ) (x : Fin N → Space) : ℝ :=
  (∑ i, ∑ j ∈ Finset.Iio i, 1 / ‖x i - x j‖) - (∑ i, background n (x i)) +
    (∫ t in Set.Icc (0 : Fin 3 → ℝ) (fun _ => n), background n (∑ k, t k • edge k)) / 2

/-- The potential energy `V`, plus the Zeeman energy of electrons of which the first `up` have spin up. -/
noncomputable def inField {N : ℕ} (field : Space → ℝ) (up : ℕ) (V : (Fin N → Space) → ℝ)
    (x : Fin N → Space) : ℝ :=
  V x - ∑ i : Fin N, (if i.val < up then 1 / 2 else -1 / 2) * field (x i)

/-- The dot product of `r` with the wavevector. -/
noncomputable def phase (r : Space) : ℝ :=
  Real.pi * inner ℝ r !₂[500 / 403, 0, 0]

noncomputable def field (r : Space) : ℝ := 4 * Real.cos (phase r)

/-- At every large enough size, the field lowers the energy per electron by at least `bound`. -/
def Claim (bound : ℝ) : Prop :=
  ∀ᶠ n : ℕ in Filter.atTop, ∀ ψ, IsState (n ^ 3) (n ^ 3 / 2) ψ →
    ∃ up φ, IsState (n ^ 3) up φ ∧
      energy (inField field up (coulomb n)) φ + n ^ 3 * bound ≤ energy (coulomb n) ψ
```

## Numerical facts

These assertions were checked in ball arithmetic. The proof assumes them, as the proposition `Facts` about exact real numbers, with their definitions in the namespace `Numerics`. A body of `...` stands for an array in the certificate.

```python
bits = 256
ell = 1.612
qq = 1 / ell
rho = 1 / ell**3
def nrm(a: Real) -> Real:
    return sqrt(pi / a)**3
@table(200)
def ifac(i: Nat) -> Real:
    return 1 / factorial(i)
def ec(b: Real, i: Nat) -> Real:
    return b**i * ifac(i)
def nd(S: Nat, k: Nat) -> Real:
    return 2 * real(k) / S - 1
def dl(S: Nat, i: Nat) -> Real:
    return (i / S)**2 / 2
def pl(p: Nat, x: Real) -> Real:
    return (1 if p == 0 else x)
def v3(a: Real, b: Real, c: Real, z: Nat) -> Real:
    return (a if z == 0 else (b if z == 1 else c))
def gp(c: Real, s: Real, A: Real, l: Real, z: Nat) -> Real:
    return v3(c * nrm(A + l**2 * s), s * A / (A + l**2 * s), 0, z)
def gw(c: Real, s: Real, A: Real, l: Real, t: Real, z: Nat) -> Real:
    return v3(c * (nrm(A + l**2 * s) * exp(t**2 / (4 * (A + l**2 * s)))), s * A / (A + l**2 * s), l * s * t / (A + l**2 * s), z)
def E2(x: Real) -> Real:
    return x * (sqrt(pi) / 2 * erf(x)) + exp(-x**2) / 2
def AA(M: Nat, b: Real, z: Real, c: Nat, e: Nat) -> Real:
    return (E2(b * ((real(e) - c + 1) / M + z)) - 2 * E2(b * ((real(e) - c) / M + z)) + E2(b * ((real(e) - c - 1) / M + z))) / b**2

# Lower bound on the energy in the field 0.
def znG_() -> Nat: ...
znG = znG_()
def znA_() -> Nat: ...
znA = znA_()
def zns_() -> Nat: ...
zns = zns_()
def znb_() -> Nat: ...
znb = znb_()
def znh_() -> Nat: ...
znh = znh_()
def znt_() -> Nat: ...
znt = znt_()
def znJ_() -> Nat: ...
znJ = znJ_()
def zng_() -> Nat: ...
zng = zng_()
def znm_() -> Nat: ...
znm = znm_()
def znr_() -> Nat: ...
znr = znr_()
def znZ_() -> Nat: ...
znZ = znZ_()
def znE_() -> Nat: ...
znE = znE_()
def znI_() -> Nat: ...
znI = znI_()
def zal_(w: Nat) -> Real: ...
zal = max(1 / 1000000000000, sum(zal_(w) for w in range(5)))
def zeps_(w: Nat) -> Real: ...
zeps = max(1 / 1000000000000, sum(zeps_(w) for w in range(5)))
def zkp_(w: Nat) -> Real: ...
zkp = max(1 / 1000000000000, sum(zkp_(w) for w in range(5)))
def ztw_(w: Nat) -> Real: ...
ztw = max(1 / 1000000000000, sum(ztw_(w) for w in range(5)))
def za0_(w: Nat) -> Real: ...
za0 = max(1 / 1000000000000, sum(za0_(w) for w in range(5)))
def zmu_(w: Nat) -> Real: ...
zmu = sum(zmu_(w) for w in range(5))
def zgram_(w: Nat) -> Real: ...
zgram = sum(zgram_(w) for w in range(5))
def zbe_(i: Nat, w: Nat) -> Real: ...
@table(znm)
def zbe(i: Nat) -> Real:
    return max(1 / 1000000000000, sum(zbe_(i, w) for w in range(5)))
def zs_(i: Nat, w: Nat) -> Real: ...
@table(znb)
def zs(i: Nat) -> Real:
    return max(1 / 1000000000000, sum(zs_(i, w) for w in range(5)))
def zo_(i: Nat, w: Nat) -> Real: ...
@table(znb)
def zo(i: Nat) -> Real:
    return max(1 / 1000000000000, sum(zo_(i, w) for w in range(5)))
def zga_(i: Nat, w: Nat) -> Real: ...
@table(zng)
def zga(i: Nat) -> Real:
    return max(1 / 1000000000000, sum(zga_(i, w) for w in range(5)))
def zgr_(i: Nat, w: Nat) -> Real: ...
@table(znr)
def zgr(i: Nat) -> Real:
    return max(1 / 1000000000000, sum(zgr_(i, w) for w in range(5)))
def zaE_(i: Nat, w: Nat) -> Real: ...
@table(znE)
def zaE(i: Nat) -> Real:
    return max(1 / 1000000000000, sum(zaE_(i, w) for w in range(5)))
def zaI_(i: Nat, w: Nat) -> Real: ...
@table(znI)
def zaI(i: Nat) -> Real:
    return max(1 / 1000000000000, sum(zaI_(i, w) for w in range(5)))
def zG_(i: Nat, w: Nat) -> Real: ...
@table(znG)
def zG(i: Nat) -> Real:
    return sum(zG_(i, w) for w in range(5))
def zl_(i: Nat, w: Nat) -> Real: ...
@table(znb)
def zl(i: Nat) -> Real:
    return sum(zl_(i, w) for w in range(5))
def ztl_(i: Nat, w: Nat) -> Real: ...
@table(znt)
def ztl(i: Nat) -> Real:
    return sum(ztl_(i, w) for w in range(5))
def zcE_(i: Nat, w: Nat) -> Real: ...
@table(znE)
def zcE(i: Nat) -> Real:
    return sum(zcE_(i, w) for w in range(5))
def zcI_(i: Nat, w: Nat) -> Real: ...
@table(znI)
def zcI(i: Nat) -> Real:
    return sum(zcI_(i, w) for w in range(5))
def zfc_(i: Nat, j: Nat, k: Nat, w: Nat) -> Real: ...
@table(2, znb, znA)
def zfc(i: Nat, j: Nat, k: Nat) -> Real:
    return sum(zfc_(i, j, k, w) for w in range(5))
def zhc_(i: Nat, j: Nat, k: Nat, w: Nat) -> Real: ...
@table(5, znt, znh)
def zhc(i: Nat, j: Nat, k: Nat) -> Real:
    return sum(zhc_(i, j, k, w) for w in range(5))
def zwc_(i: Nat, j: Nat, k: Nat, w: Nat) -> Real: ...
@table(2, znJ, zng)
def zwc(i: Nat, j: Nat, k: Nat) -> Real:
    return sum(zwc_(i, j, k, w) for w in range(5))
def zmc_(i: Nat, j: Nat, w: Nat) -> Real: ...
@table(znJ, znm)
def zmc(i: Nat, j: Nat) -> Real:
    return sum(zmc_(i, j, w) for w in range(5))
def zrc_(i: Nat, j: Nat, w: Nat) -> Real: ...
@table(2, znr)
def zrc(i: Nat, j: Nat) -> Real:
    return sum(zrc_(i, j, w) for w in range(5))
def zZ_(i: Nat, j: Nat, w: Nat) -> Real: ...
@table(znZ, 5)
def zZ(i: Nat, j: Nat) -> Real:
    return sum(zZ_(i, j, w) for w in range(5))
def zN(t: Nat) -> Nat:
    return (zns if t == 0 else znb)
znff = znG + (znA + znA - 1) - 1
@table(2, 2, znb, znb, (znA + znA - 1))
def zff1(a: Nat, b: Nat, c: Nat, d: Nat, k: Nat) -> Real:
    return sum(sum((zfc(a, c, i) * zfc(b, d, j) if i + j == k else 0) for j in range(znA)) for i in range(znA))
@table(2, 2, znb, znb, znff)
def zff(a: Nat, b: Nat, c: Nat, d: Nat, k: Nat) -> Real:
    return sum(sum((zG(i) * zff1(a, b, c, d, j) if i + j == k else 0) for j in range((znA + znA - 1))) for i in range(znG))
znfh = znG + (znA + znh - 1) - 1
@table(2, znb, 5, znt, (znA + znh - 1))
def zfh1(a: Nat, b: Nat, c: Nat, d: Nat, k: Nat) -> Real:
    return sum(sum((zfc(a, b, i) * zhc(c, d, j) if i + j == k else 0) for j in range(znh)) for i in range(znA))
@table(2, znb, 5, znt, znfh)
def zfh(a: Nat, b: Nat, c: Nat, d: Nat, k: Nat) -> Real:
    return sum(sum((zG(i) * zfh1(a, b, c, d, j) if i + j == k else 0) for j in range((znA + znh - 1))) for i in range(znG))
znhh = znG + (znh + znh - 1) - 1
@table(5, znt, znt, (znh + znh - 1))
def zhh1(a: Nat, b: Nat, c: Nat, k: Nat) -> Real:
    return sum(sum((zhc(a, b, i) * zhc(a, c, j) if i + j == k else 0) for j in range(znh)) for i in range(znh))
@table(5, znt, znt, znhh)
def zhh(a: Nat, b: Nat, c: Nat, k: Nat) -> Real:
    return sum(sum((zG(i) * zhh1(a, b, c, j) if i + j == k else 0) for j in range((znh + znh - 1))) for i in range(znG))
def zA(b: Nat, c: Nat, k: Nat) -> Real:
    return zal * k + (zo(b) + zo(c))
def zss(b: Nat, c: Nat) -> Real:
    return zs(b) * zs(c) / (zs(c) + zs(b))
def zcc(t: Nat, u: Nat, b: Nat, c: Nat, k: Nat) -> Real:
    return ((zff(t, u, b, c, k) if c < zN(u) else 0) if b < zN(t) else 0)
zlSn = ((zns * zns) * znff)
@table(zlSn, 2)
def zlS(i: Nat, z: Nat) -> Real:
    return gp(zff(0, 0, ((i // znff) // zns), ((i // znff) % zns), (i % znff)) * nrm(zs(((i // znff) % zns)) + zs(((i // znff) // zns))), zss(((i // znff) // zns), ((i // znff) % zns)), zA(((i // znff) // zns), ((i // znff) % zns), (i % znff)), 1 - zl(((i // znff) // zns)) - zl(((i // znff) % zns)), z)
zlPn = (znr + ((znJ * zng) + (1 + ((znb * znb) * znff))))
@table(zlPn, 2)
def zlP(i: Nat, z: Nat) -> Real:
    return (v3((zrc(0, i) + 1 * zrc(1, i)) / 2, zgr(i), 0, z) if i < znr else (v3((zwc(0, ((i - znr) // zng), ((i - znr) % zng)) + 1 * zwc(1, ((i - znr) // zng), ((i - znr) % zng))) / 2, zga(((i - znr) % zng)), 0, z) if (i - znr) < (znJ * zng) else (v3((ztw + 1 * ztw) / 2, zkp, 0, z) if ((i - znr) - (znJ * zng)) < 1 else gp((zcc(0, 0, (((((i - znr) - (znJ * zng)) - 1) // znff) // znb), (((((i - znr) - (znJ * zng)) - 1) // znff) % znb), ((((i - znr) - (znJ * zng)) - 1) % znff)) + zcc(1, 1, (((((i - znr) - (znJ * zng)) - 1) // znff) // znb), (((((i - znr) - (znJ * zng)) - 1) // znff) % znb), ((((i - znr) - (znJ * zng)) - 1) % znff)) + 1 * (zcc(0, 1, (((((i - znr) - (znJ * zng)) - 1) // znff) // znb), (((((i - znr) - (znJ * zng)) - 1) // znff) % znb), ((((i - znr) - (znJ * zng)) - 1) % znff)) + zcc(1, 0, (((((i - znr) - (znJ * zng)) - 1) // znff) // znb), (((((i - znr) - (znJ * zng)) - 1) // znff) % znb), ((((i - znr) - (znJ * zng)) - 1) % znff)))) / 2, zs((((((i - znr) - (znJ * zng)) - 1) // znff) % znb)) + zs((((((i - znr) - (znJ * zng)) - 1) // znff) // znb)), zA((((((i - znr) - (znJ * zng)) - 1) // znff) // znb), (((((i - znr) - (znJ * zng)) - 1) // znff) % znb), ((((i - znr) - (znJ * zng)) - 1) % znff)) + (zl((((((i - znr) - (znJ * zng)) - 1) // znff) % znb)) - zl((((((i - znr) - (znJ * zng)) - 1) // znff) // znb)))**2 * zss((((((i - znr) - (znJ * zng)) - 1) // znff) // znb), (((((i - znr) - (znJ * zng)) - 1) // znff) % znb)), zl((((((i - znr) - (znJ * zng)) - 1) // znff) % znb)) - (zl((((((i - znr) - (znJ * zng)) - 1) // znff) % znb)) - zl((((((i - znr) - (znJ * zng)) - 1) // znff) // znb))) * (zs((((((i - znr) - (znJ * zng)) - 1) // znff) // znb)) / (zs((((((i - znr) - (znJ * zng)) - 1) // znff) % znb)) + zs((((((i - znr) - (znJ * zng)) - 1) // znff) // znb)))), z))))
zlMn = (znr + ((znJ * zng) + (1 + ((znb * znb) * znff))))
# Left out here: 3 repetitive lines, which define zlM.

zlEn = ((znE * znG) + 1)
@table(zlEn, 2)
def zlE(i: Nat, z: Nat) -> Real:
    return (v3(zcE((i // znG)) * zG((i % znG)), zaE((i // znG)) + zal * (i % znG), 0, z) if i < (znE * znG) else v3(-1, zeps + zeps, 0, z))
zlIn = (znI + (znE + zlSn))
@table(zlIn, 2)
def zlI(i: Nat, z: Nat) -> Real:
    return (v3(-zcI(i), zaI(i), 0, z) if i < znI else (v3(-zcE((i - znI)), zaE((i - znI)), 0, z) if (i - znI) < znE else zlS(((i - znI) - znE), z)))
zHc = sum(sum(sum(sum(zhh(m, i, j, k) * (exp((ztl(i) + ztl(j))**2 / (4 * (zal * k + (zal + zal)))) * nrm(zal * k + (zal + zal))) for k in range(znhh)) for j in range(znt)) for i in range(znt)) for m in range(5))
@table(2, 5)
def zvl(t: Nat, m: Nat) -> Real:
    return sum(sum(sum(gw(zfh(t, b, m, j, k), zs(b), zal * k + (zo(b) + zal), zl(b), ztl(j), 0) * exp(-gw(zfh(t, b, m, j, k), zs(b), zal * k + (zo(b) + zal), zl(b), ztl(j), 1) * ((real(m) - 2) * qq)**2 - gw(zfh(t, b, m, j, k), zs(b), zal * k + (zo(b) + zal), zl(b), ztl(j), 2) * ((real(m) - 2) * qq)) for k in range(znfh)) for b in range(zN(t))) for j in range(znt))
@table(5)
def zc0(m: Nat) -> Real:
    return (-0 / 4 if m % 2 == 1 else 0) - 2 * (zvl(0, m) + (-1)**m * zvl(1, m)) - (zmu if m == 2 else 0)
zgn = ((zns * znfh) + (znh + znI))
def zgl(m: Nat, j: Nat, g: Nat, z: Nat) -> Real:
    return (gw(2 * zfh(0, (g // znfh), m, j, (g % znfh)), zs((g // znfh)), zal * (g % znfh) + (zo((g // znfh)) + zal), 1 - zl((g // znfh)), ztl(j), z) if g < (zns * znfh) else (v3(-2 * zhc(m, j, (g - (zns * znfh))), zal * (g - (zns * znfh)) + (zeps + zal), ztl(j), z) if (g - (zns * znfh)) < znh else v3(zcI(((g - (zns * znfh)) - znh)) if m == 2 and j == 0 else 0, zaI(((g - (zns * znfh)) - znh)), 0, z)))
@table(zgn)
def za(g: Nat) -> Real:
    return zgl(0, 0, g, 1)
@table(zgn, znt)
def zt(g: Nat, j: Nat) -> Real:
    return zgl(0, j, g, 2)
@table(5, zgn, znt)
def zc(m: Nat, g: Nat, j: Nat) -> Real:
    return zgl(m, j, g, 0)
zU0 = sum(zrc(0, i) * nrm(zgr(i)) for i in range(znr)) + (sum(sum(zwc(0, j, g) * nrm(zga(g)) for g in range(zng)) for j in range(znJ)) + ztw * nrm(zkp))
def zval(T: Real) -> Real:
    return zmu + zU0 - 2 * (T + zHc) / rho - zgram / (pi**3 * (ztw * nrm(zkp))) / 4 - (rho * sum(zlP(i, 0) for i in range(zlPn)) + za0 * (nrm(za0) + rho) / pi)
def zkGB_() -> Nat: ...
zkGB = zkGB_()
def zkGD_() -> Nat: ...
zkGD = zkGD_()
def zkGe(X: Nat) -> Real: ...
@table(znG)
def zkGa(i: Nat) -> Real:
    return zal * i
@table(znG)
def zkGc(i: Nat) -> Real:
    return zG(i)
@table(zkGB)
def zkGm(X: Nat) -> Real:
    return (zkGe(X + 1) + zkGe(X)) / 2
@table(zkGB)
def zkGh(X: Nat) -> Real:
    return (zkGe(X + 1) - zkGe(X)) / 2
@table(zkGB, znG)
def zkGx(X: Nat, i: Nat) -> Real:
    return zkGc(i) * exp(-zkGa(i) * zkGm(X))
@table(zkGB, znG)
def zkGy(X: Nat, i: Nat) -> Real:
    return -zkGa(i) * zkGh(X)
@table(zkGB, zkGD)
def zkGo(X: Nat, d: Nat) -> Real:
    return sum(zkGx(X, i) * (ec(zkGy(X, i), d) * (1 if 0 == 0 else zkGm(X) - d / zkGa(i))) for i in range(znG))
@table(zkGB)
def zkGr(X: Nat) -> Real:
    return sum(abs(zkGx(X, i)) * (pl(0, abs(zkGm(X)) + abs(zkGh(X) * 8)) * exp(abs(zkGy(X, i)) * 8)) for i in range(znG)) / real(8)**zkGD + sum(abs(zkGo(X, i)) * dl(2000, i) for i in range(zkGD))
@table(2001, zkGD)
def zkGu(k: Nat, i: Nat) -> Real:
    return nd(2000, k)**i
assert 0 < znG and 0 == 0 and zkGe(0) <= 0 and 0 < zkGe(zkGB) and all(i == 0 or zkGa(0) + 1 / zkGe(zkGB) <= zkGa(i) and 0 < zkGa(i) for i in range(znG)) and sum(abs(zkGc(i)) * (exp(-zkGa(i) * zkGe(zkGB)) * pl(0, zkGe(zkGB))) for i in range(znG)) <= 2 * (zkGc(0) * exp(-zkGa(0) * zkGe(zkGB))) and all(all(zkGr(X) <= sum(zkGo(X, i) * zkGu(k, i) for i in range(zkGD)) for k in range(2001)) for X in range(zkGB))
def zkEB_() -> Nat: ...
zkEB = zkEB_()
def zkED_() -> Nat: ...
zkED = zkED_()
def zkEe(X: Nat) -> Real: ...
@table(zlEn)
def zkEa(i: Nat) -> Real:
    return zlE(i, 1)
@table(zlEn)
def zkEc(i: Nat) -> Real:
    return 1 * zlE(i, 0)
@table(zkEB)
def zkEm(X: Nat) -> Real:
    return (zkEe(X + 1) + zkEe(X)) / 2
@table(zkEB)
def zkEh(X: Nat) -> Real:
    return (zkEe(X + 1) - zkEe(X)) / 2
@table(zkEB, zlEn)
def zkEx(X: Nat, i: Nat) -> Real:
    return zkEc(i) * exp(-zkEa(i) * zkEm(X))
@table(zkEB, zlEn)
def zkEy(X: Nat, i: Nat) -> Real:
    return -zkEa(i) * zkEh(X)
@table(zkEB, zkED)
def zkEo(X: Nat, d: Nat) -> Real:
    return sum(zkEx(X, i) * (ec(zkEy(X, i), d) * (1 if 0 == 0 else zkEm(X) - d / zkEa(i))) for i in range(zlEn))
@table(zkEB)
def zkEr(X: Nat) -> Real:
    return sum(abs(zkEx(X, i)) * (pl(0, abs(zkEm(X)) + abs(zkEh(X) * 8)) * exp(abs(zkEy(X, i)) * 8)) for i in range(zlEn)) / real(8)**zkED + sum(abs(zkEo(X, i)) * dl(2000, i) for i in range(zkED))
@table(2001, zkED)
def zkEu(k: Nat, i: Nat) -> Real:
    return nd(2000, k)**i
assert 0 < zlEn and 0 == 0 and zkEe(0) <= 0 and 0 < zkEe(zkEB) and all(i == 0 or zkEa(0) + 1 / zkEe(zkEB) <= zkEa(i) and 0 < zkEa(i) for i in range(zlEn)) and sum(abs(zkEc(i)) * (exp(-zkEa(i) * zkEe(zkEB)) * pl(0, zkEe(zkEB))) for i in range(zlEn)) <= 2 * (zkEc(0) * exp(-zkEa(0) * zkEe(zkEB))) and all(all(zkEr(X) <= sum(zkEo(X, i) * zkEu(k, i) for i in range(zkED)) for k in range(2001)) for X in range(zkEB))
def zkIB_() -> Nat: ...
zkIB = zkIB_()
def zkID_() -> Nat: ...
zkID = zkID_()
def zkIe(X: Nat) -> Real: ...
@table(zlIn)
def zkIa(i: Nat) -> Real:
    return zlI(i, 1)
@table(zlIn)
def zkIc(i: Nat) -> Real:
    return 1 * zlI(i, 0)
@table(zkIB)
def zkIm(X: Nat) -> Real:
    return (zkIe(X + 1) + zkIe(X)) / 2
@table(zkIB)
def zkIh(X: Nat) -> Real:
    return (zkIe(X + 1) - zkIe(X)) / 2
@table(zkIB, zlIn)
def zkIx(X: Nat, i: Nat) -> Real:
    return zkIc(i) * exp(-zkIa(i) * zkIm(X))
@table(zkIB, zlIn)
def zkIy(X: Nat, i: Nat) -> Real:
    return -zkIa(i) * zkIh(X)
@table(zkIB, zkID)
def zkIo(X: Nat, d: Nat) -> Real:
    return sum(zkIx(X, i) * (ec(zkIy(X, i), d) * (1 if 0 == 0 else zkIm(X) - d / zkIa(i))) for i in range(zlIn))
@table(zkIB)
def zkIr(X: Nat) -> Real:
    return sum(abs(zkIx(X, i)) * (pl(0, abs(zkIm(X)) + abs(zkIh(X) * 8)) * exp(abs(zkIy(X, i)) * 8)) for i in range(zlIn)) / real(8)**zkID + sum(abs(zkIo(X, i)) * dl(2000, i) for i in range(zkID))
@table(2001, zkID)
def zkIu(k: Nat, i: Nat) -> Real:
    return nd(2000, k)**i
assert 0 < zlIn and 0 == 0 and zkIe(0) <= 0 and 0 < zkIe(zkIB) and all(i == 0 or zkIa(0) + 1 / zkIe(zkIB) <= zkIa(i) and 0 < zkIa(i) for i in range(zlIn)) and sum(abs(zkIc(i)) * (exp(-zkIa(i) * zkIe(zkIB)) * pl(0, zkIe(zkIB))) for i in range(zlIn)) <= 2 * (zkIc(0) * exp(-zkIa(0) * zkIe(zkIB))) and all(all(zkIr(X) <= sum(zkIo(X, i) * zkIu(k, i) for i in range(zkID)) for k in range(2001)) for X in range(zkIB))
def zkwB_() -> Nat: ...
zkwB = zkwB_()
def zkwD_() -> Nat: ...
zkwD = zkwD_()
def zkwe(X: Nat) -> Real: ...
@table(zng)
def zkwa(i: Nat) -> Real:
    return pi**2 / zga(i)
@table(2, znJ, zng)
def zkwc(t: Nat, j: Nat, i: Nat) -> Real:
    return zwc(t, j, i) * nrm(zga(i))
@table(zkwB)
def zkwm(X: Nat) -> Real:
    return (zkwe(X + 1) + zkwe(X)) / 2
@table(zkwB)
def zkwh(X: Nat) -> Real:
    return (zkwe(X + 1) - zkwe(X)) / 2
@table(2, znJ, zkwB, zng)
def zkwx(t: Nat, j: Nat, X: Nat, i: Nat) -> Real:
    return zkwc(t, j, i) * exp(-zkwa(i) * zkwm(X))
@table(zkwB, zng)
def zkwy(X: Nat, i: Nat) -> Real:
    return -zkwa(i) * zkwh(X)
@table(2, znJ, zkwB, zkwD)
def zkwo(t: Nat, j: Nat, X: Nat, d: Nat) -> Real:
    return sum(zkwx(t, j, X, i) * (ec(zkwy(X, i), d) * (1 if 0 == 0 else zkwm(X) - d / zkwa(i))) for i in range(zng))
@table(2, znJ, zkwB)
def zkwr(t: Nat, j: Nat, X: Nat) -> Real:
    return sum(abs(zkwx(t, j, X, i)) * (pl(0, abs(zkwm(X)) + abs(zkwh(X) * 8)) * exp(abs(zkwy(X, i)) * 8)) for i in range(zng)) / real(8)**zkwD + sum(abs(zkwo(t, j, X, i)) * dl(2000, i) for i in range(zkwD))
@table(2001, zkwD)
def zkwu(k: Nat, i: Nat) -> Real:
    return nd(2000, k)**i
assert all(all(zng - 1 < zng and 0 == 0 and zkwe(0) <= 0 and 0 < zkwe(zkwB) and all(i == zng - 1 or zkwa(zng - 1) + 1 / zkwe(zkwB) <= zkwa(i) and 0 < zkwa(i) for i in range(zng)) and sum(abs(zkwc(t, j, i)) * (exp(-zkwa(i) * zkwe(zkwB)) * pl(0, zkwe(zkwB))) for i in range(zng)) <= 2 * (zkwc(t, j, zng - 1) * exp(-zkwa(zng - 1) * zkwe(zkwB))) and all(all(zkwr(t, j, X) <= sum(zkwo(t, j, X, i) * zkwu(k, i) for i in range(zkwD)) for k in range(2001)) for X in range(zkwB)) for j in range(znJ)) for t in range(2))
def zkrB_() -> Nat: ...
zkrB = zkrB_()
def zkrD_() -> Nat: ...
zkrD = zkrD_()
def zkre(X: Nat) -> Real: ...
@table(znr)
def zkra(i: Nat) -> Real:
    return pi**2 / zgr(i)
@table(2, znr)
def zkrc(t: Nat, i: Nat) -> Real:
    return zrc(t, i) * nrm(zgr(i))
@table(zkrB)
def zkrm(X: Nat) -> Real:
    return (zkre(X + 1) + zkre(X)) / 2
@table(zkrB)
def zkrh(X: Nat) -> Real:
    return (zkre(X + 1) - zkre(X)) / 2
@table(2, zkrB, znr)
def zkrx(t: Nat, X: Nat, i: Nat) -> Real:
    return zkrc(t, i) * exp(-zkra(i) * zkrm(X))
@table(zkrB, znr)
def zkry(X: Nat, i: Nat) -> Real:
    return -zkra(i) * zkrh(X)
@table(2, zkrB, zkrD)
def zkro(t: Nat, X: Nat, d: Nat) -> Real:
    return sum(zkrx(t, X, i) * (ec(zkry(X, i), d) * (1 if 0 == 0 else zkrm(X) - d / zkra(i))) for i in range(znr))
@table(2, zkrB)
def zkrr(t: Nat, X: Nat) -> Real:
    return sum(abs(zkrx(t, X, i)) * (pl(0, abs(zkrm(X)) + abs(zkrh(X) * 8)) * exp(abs(zkry(X, i)) * 8)) for i in range(znr)) / real(8)**zkrD + sum(abs(zkro(t, X, i)) * dl(2000, i) for i in range(zkrD))
@table(2001, zkrD)
def zkru(k: Nat, i: Nat) -> Real:
    return nd(2000, k)**i
assert all(znr - 1 < znr and 0 == 0 and zkre(0) <= 0 and 0 < zkre(zkrB) and all(i == znr - 1 or zkra(znr - 1) + 1 / zkre(zkrB) <= zkra(i) and 0 < zkra(i) for i in range(znr)) and sum(abs(zkrc(t, i)) * (exp(-zkra(i) * zkre(zkrB)) * pl(0, zkre(zkrB))) for i in range(znr)) <= 2 * (zkrc(t, znr - 1) * exp(-zkra(znr - 1) * zkre(zkrB))) and all(all(zkrr(t, X) <= sum(zkro(t, X, i) * zkru(k, i) for i in range(zkrD)) for k in range(2001)) for X in range(zkrB)) for t in range(2))
def zkMB_() -> Nat: ...
zkMB = zkMB_()
def zkMD_() -> Nat: ...
zkMD = zkMD_()
def zkMe(X: Nat) -> Real: ...
@table(zlMn)
def zkMa(i: Nat) -> Real:
    return zlM(i, 1)
@table(zlMn)
def zkMc(i: Nat) -> Real:
    return -1 * zlM(i, 0)
@table(zkMB)
def zkMm(X: Nat) -> Real:
    return (zkMe(X + 1) + zkMe(X)) / 2
@table(zkMB)
def zkMh(X: Nat) -> Real:
    return (zkMe(X + 1) - zkMe(X)) / 2
@table(zkMB, zlMn)
def zkMx(X: Nat, i: Nat) -> Real:
    return zkMc(i) * exp(-zkMa(i) * zkMm(X))
@table(zkMB, zlMn)
def zkMy(X: Nat, i: Nat) -> Real:
    return -zkMa(i) * zkMh(X)
@table(zkMB, zkMD)
def zkMo(X: Nat, d: Nat) -> Real:
    return sum(zkMx(X, i) * (ec(zkMy(X, i), d) * (1 if 0 == 0 else zkMm(X) - d / zkMa(i))) for i in range(zlMn))
@table(zkMB)
def zkMr(X: Nat) -> Real:
    return sum(abs(zkMx(X, i)) * (pl(0, abs(zkMm(X)) + abs(zkMh(X) * 8)) * exp(abs(zkMy(X, i)) * 8)) for i in range(zlMn)) / real(8)**zkMD + sum(abs(zkMo(X, i)) * dl(2000, i) for i in range(zkMD))
@table(2001, zkMD)
def zkMu(k: Nat, i: Nat) -> Real:
    return nd(2000, k)**i
assert 0 < zlMn and 0 == 0 and zkMe(0) <= 0 and 0 < zkMe(zkMB) and all(i == 0 or zkMa(0) + 1 / zkMe(zkMB) <= zkMa(i) and 0 < zkMa(i) for i in range(zlMn)) and sum(abs(zkMc(i)) * (exp(-zkMa(i) * zkMe(zkMB)) * pl(0, zkMe(zkMB))) for i in range(zlMn)) <= 2 * (zkMc(0) * exp(-zkMa(0) * zkMe(zkMB))) and all(all(zkMr(X) <= sum(zkMo(X, i) * zkMu(k, i) for i in range(zkMD)) for k in range(2001)) for X in range(zkMB))
def zkPB_() -> Nat: ...
zkPB = zkPB_()
def zkPD_() -> Nat: ...
zkPD = zkPD_()
def zkPe(X: Nat) -> Real: ...
@table(zlPn + 1)
def zkPa(i: Nat) -> Real:
    return (za0 if i == 0 else zlP(i - 1, 1))
@table(zlPn + 1)
def zkPc(i: Nat) -> Real:
    return (1 / (2 * pi) if i == 0 else -zlP(i - 1, 0))
@table(zkPB)
def zkPm(X: Nat) -> Real:
    return (zkPe(X + 1) + zkPe(X)) / 2
@table(zkPB)
def zkPh(X: Nat) -> Real:
    return (zkPe(X + 1) - zkPe(X)) / 2
@table(zkPB, zlPn + 1)
def zkPx(X: Nat, i: Nat) -> Real:
    return zkPc(i) * exp(-zkPa(i) * zkPm(X))
@table(zkPB, zlPn + 1)
def zkPy(X: Nat, i: Nat) -> Real:
    return -zkPa(i) * zkPh(X)
@table(zkPB, zkPD)
def zkPo(X: Nat, d: Nat) -> Real:
    return sum(zkPx(X, i) * (ec(zkPy(X, i), d) * (1 if i == 0 else zkPm(X) - d / zkPa(i))) for i in range(zlPn + 1))
@table(zkPB)
def zkPr(X: Nat) -> Real:
    return sum(abs(zkPx(X, i)) * (pl(i, abs(zkPm(X)) + abs(zkPh(X) * 8)) * exp(abs(zkPy(X, i)) * 8)) for i in range(zlPn + 1)) / real(8)**zkPD + sum(abs(zkPo(X, i)) * dl(2000, i) for i in range(zkPD))
@table(2001, zkPD)
def zkPu(k: Nat, i: Nat) -> Real:
    return nd(2000, k)**i
assert 0 < zlPn + 1 and 0 == 0 and zkPe(0) <= 0 and 0 < zkPe(zkPB) and all(i == 0 or zkPa(0) + 1 / zkPe(zkPB) <= zkPa(i) and 0 < zkPa(i) for i in range(zlPn + 1)) and sum(abs(zkPc(i)) * (exp(-zkPa(i) * zkPe(zkPB)) * pl(i, zkPe(zkPB))) for i in range(zlPn + 1)) <= 2 * (zkPc(0) * exp(-zkPa(0) * zkPe(zkPB))) and all(all(zkPr(X) <= sum(zkPo(X, i) * zkPu(k, i) for i in range(zkPD)) for k in range(2001)) for X in range(zkPB))
zlRn = (((zns * znb) * znff) + ((znb * znA) + ((znm * zng) + (((znm * znm) * zng) + (znZ + znZ)))))
@table(zlRn, 5)
def zlR(i: Nat, z: Nat) -> Real:
    return (((-2 * nrm(zs(((i // znff) // znb))) * zff(0, z, ((i // znff) // znb), ((i // znff) % znb), (i % znff)) if ((i // znff) % znb) < zN(z) else 0) * (nrm(zs(((i // znff) % znb))) * nrm(zA(((i // znff) // znb), ((i // znff) % znb), (i % znff)))) if z < 2 else v3(1 / zs(((i // znff) // znb)) + (1 - zl(((i // znff) // znb)))**2 / (zA(((i // znff) // znb), ((i // znff) % znb), (i % znff))), (1 - zl(((i // znff) // znb))) * (zl(((i // znff) % znb))) / (zA(((i // znff) // znb), ((i // znff) % znb), (i % znff))), 1 / (zs(((i // znff) % znb))) + (zl(((i // znff) % znb)))**2 / (zA(((i // znff)  … (5658 more characters)
@table(zlRn)
def zlC(i: Nat) -> Real:
    return zlR(i, 4) - 1 / zkp / 2
def zgm(i: Nat, j: Nat) -> Real:
    B = zlR(i, 3) + zlR(j, 3)
    D = (zlR(i, 2) + zlR(j, 2)) * (zlC(i) + zlC(j)) - B * B
    return (zlR(i, 0) * zlR(j, 0) + zlR(i, 1) * zlR(j, 1)) / (D * sqrt(D))
assert all(0 < zlR(i, 2) and zlR(i, 3)**2 / zlR(i, 2) < zlC(i) for i in range(zlRn))
@table(zlRn)
def zrow(i: Nat) -> Real:
    return 2 * sum(zgm(i, j) for j in range(i)) + zgm(i, i)
assert show(sum(zrow(i) for i in range(zlRn))) <= zgram
def zn_() -> Nat: ...
zn = zn_()
def znX_() -> Nat: ...
znX = znX_()
def znY_() -> Nat: ...
znY = znY_()
def zDX_() -> Nat: ...
zDX = zDX_()
def zDP_() -> Nat: ...
zDP = zDP_()
def zSM_() -> Nat: ...
zSM = zSM_()
def zeP(Y: Nat) -> Real: ...
def zS(Y: Nat) -> Nat: ...
def zdx(m: Nat, i: Nat, Y: Nat) -> Nat: ...
def zdp(m: Nat, i: Nat, Y: Nat) -> Nat: ...
def zrx_(i: Nat, w: Nat) -> Real: ...
@table(zn)
def zrx(i: Nat) -> Real:
    return max(1, sum(zrx_(i, w) for w in range(5)))
def zrp_(i: Nat, w: Nat) -> Real: ...
@table(znY)
def zrp(i: Nat) -> Real:
    return max(1, sum(zrp_(i, w) for w in range(5)))
zh = qq / (2 * real(znX))
zR = (zn / 2 - 2) * qq
@table(zn, znX)
def zxc(i: Nat, X: Nat) -> Real:
    return (i - zn / 2) * qq + (2 * real(X) + 1) * zh
@table(znY)
def zPm(Y: Nat) -> Real:
    return (zeP(Y + 1) + zeP(Y)) / 2
@table(znY)
def zPh(Y: Nat) -> Real:
    return (zeP(Y + 1) - zeP(Y)) / 2
zB = sum(abs(zc0(m)) + sum(sum(abs(zc(m, g, j)) * exp(zt(g, j)**2 / (4 * za(g)) - za(g) * max(0, zR - abs(zt(g, j) / (2 * za(g))))**2) for j in range(znt)) for g in range(zgn)) for m in range(5))
zK = 2 * pi**2 * zR**2 - zB - 1
assert 0 < znX and zeP(0) == 0 and 0 <= zK and 0 <= zR and zR**2 <= zeP(znY) and zK + zB <= 2 * pi**2 * zR**2 and all(0 < za(g) for g in range(zgn)) and all(0 < zS(Y) and 0 <= zeP(Y) and 0 < zPh(Y) for Y in range(znY))
@table(zn, znX, zgn, znt)
def zex(i: Nat, X: Nat, g: Nat, j: Nat) -> Real:
    return exp((zt(g, j) - za(g) * zxc(i, X)) * zxc(i, X))
@table(5, zn, znX, zgn, znt)
def zce(m: Nat, i: Nat, X: Nat, g: Nat, j: Nat) -> Real:
    return zc(m, g, j) * zex(i, X, g, j)
@table(zgn, zDX, znt)
def ztp(g: Nat, u: Nat, j: Nat) -> Real:
    return ec(zt(g, j) * zh, u)
@table(zn, zgn, znt)
def zeb(i: Nat, g: Nat, j: Nat) -> Real:
    return exp(abs(zt(g, j) * zh) * zrx(i))
@table(zn, znX, zgn, zDX)
def zg1(i: Nat, X: Nat, g: Nat, u: Nat) -> Real:
    return ec(-2 * za(g) * zxc(i, X) * zh, u)
@table(zgn, zDX)
def zg2(g: Nat, u: Nat) -> Real:
    return (ec(-za(g) * zh**2, u // 2) if u % 2 == 0 else 0)
@table(zn, znX, zgn, zDX)
def zg3(i: Nat, X: Nat, g: Nat, u: Nat) -> Real:
    return sum(zg1(i, X, g, k) * zg2(g, u - k) for k in range(u + 1))
@table(5, zn, znX, zgn, zDX)
def zX1(m: Nat, i: Nat, X: Nat, g: Nat, u: Nat) -> Real:
    return sum(zce(m, i, X, g, j) * ztp(g, u, j) for j in range(znt))
@table(5, zn, znX, zDX, zgn)
def zXc(m: Nat, i: Nat, X: Nat, u: Nat, g: Nat) -> Real:
    return sum(zX1(m, i, X, g, k) * zg3(i, X, g, u - k) for k in range(u + 1))
@table(5, zn, znX, zgn)
def zXB(m: Nat, i: Nat, X: Nat, g: Nat) -> Real:
    return sum(abs(zce(m, i, X, g, j)) * zeb(i, g, j) for j in range(znt)) * (exp(abs(-2 * za(g) * zxc(i, X) * zh) * zrx(i)) * exp(abs(-za(g) * zh**2) * zrx(i)**2))
@table(znY, zDP, zgn)
def zPc(Y: Nat, v: Nat, g: Nat) -> Real:
    return exp(-za(g) * zPm(Y)) * ec(-za(g) * zPh(Y), v)
@table(znY, zgn)
def zPB(Y: Nat, g: Nat) -> Real:
    return abs(exp(-za(g) * zPm(Y))) * exp(abs(-za(g) * zPh(Y)) * zrp(Y))
@table(5, zn, znX, znY, zDP, zDX)
def zC(m: Nat, i: Nat, X: Nat, Y: Nat, v: Nat, u: Nat) -> Real:
    return (sum(zXc(m, i, X, u, g) * zPc(Y, v, g) for g in range(zgn)) if u < zdx(m, i, Y) and v < zdp(m, i, Y) else 0)
@table(znX, znY, 5, zn)
def zErr(X: Nat, Y: Nat, m: Nat, i: Nat) -> Real:
    return sum(zXB(m, i, X, g) * zPB(Y, g) for g in range(zgn)) * (1 / zrx(i)**zdx(m, i, Y) + 1 / zrp(Y)**zdp(m, i, Y)) + sum(sum(abs(zC(m, i, X, Y, v, u)) * (dl(zS(Y), u) + dl(zS(Y), v)) for u in range(zdx(m, i, Y))) for v in range(zdp(m, i, Y)))
@table(znX, znY, zn)
def zgsh(X: Nat, Y: Nat, i: Nat) -> Real:
    return sum(sum(((zErr(X, Y, m, i) if j + 2 == i + m else 0) + (zErr(X, Y, m, j) if i + 2 == j + m else 0)) / 2 for m in range(5)) for j in range(zn))
@table(znY, zSM, zDX)
def zpu(Y: Nat, k: Nat, u: Nat) -> Real:
    return nd(zS(Y), k)**u
@table(znY, zSM, zDP)
def zpv(Y: Nat, k: Nat, v: Nat) -> Real:
    return nd(zS(Y), k)**v
@table(znX, znY, zSM, 5, zn, zDP)
def zCx(X: Nat, Y: Nat, k: Nat, m: Nat, i: Nat, v: Nat) -> Real:
    return sum(zC(m, i, X, Y, v, u) * zpu(Y, k, u) for u in range(zdx(m, i, Y)))
def zrk_() -> Nat: ...
zrk = zrk_()
def zYC_() -> Nat: ...
zYC = zYC_()
def zSC_() -> Nat: ...
zSC = zSC_()
def zvec(X: Nat, Y: Nat, k: Nat, l: Nat, r: Nat, i: Nat) -> Real: ...
@table(znX, zYC, zSC, zSC, zn, zn)
def zGc(X: Nat, Y: Nat, k: Nat, l: Nat, i: Nat, j: Nat) -> Real:
    return sum(zvec(X, Y, k, l, r, i) * zvec(X, Y, k, l, r, j) for r in range(zrk)) + (1 / 17179869184 if i == j else 0)
def zGm(X: Nat, Y: Nat, k: Nat, l: Nat, i: Nat, j: Nat) -> Real:
    return ((4 - k % 4) * (4 - l % 4) * zGc(X, Y, k // 4, l // 4, i, j) + (4 - k % 4) * (l % 4) * zGc(X, Y, k // 4, (l + 3) // 4, i, j) + (k % 4) * (4 - l % 4) * zGc(X, Y, (k + 3) // 4, l // 4, i, j) + (k % 4) * (l % 4) * zGc(X, Y, (k + 3) // 4, (l + 3) // 4, i, j) if Y < zYC else (1 / 17179869184 if i == j else 0))
def zVal(X: Nat, Y: Nat, k: Nat, l: Nat, m: Nat, i: Nat) -> Real:
    return zc0(m) + sum(zCx(X, Y, k, m, i, v) * zpv(Y, l, v) for v in range(zdp(m, i, Y)))
def zkin(X: Nat, Y: Nat, k: Nat, l: Nat, i: Nat) -> Real:
    return min(2 * pi**2 * ((zxc(i, X) + zh * nd(zS(Y), k))**2 - (zh / zS(Y))**2 + (zPm(Y) + zPh(Y) * nd(zS(Y), l))), zK)
assert all(all(all(all(psd(zn, lambda i, j: zGm(X, Y, k, l, i, j)) and psd(zn, lambda i, j: zGm(X, Y, k, l, i, j) + (sum((zVal(X, Y, k, l, m, i) if j + 2 == i + m else 0) for m in range(5)) + (zkin(X, Y, k, l, i) - zgsh(X, Y, i) if i == j else 0))) for l in range(zS(Y) + 1)) for k in range(zS(Y) + 1)) for Y in range(znY)) for X in range(znX))
zT = sum(sum(sum(sum(sum(sum(sum(zGm(X, Y, k + a, l + b, i, i) for b in range(2)) for a in range(2)) for i in range(zn)) for l in range(zS(Y))) for k in range(zS(Y))) * (zh / zS(Y) * (pi * (zPh(Y) / zS(Y)))) for Y in range(znY)) for X in range(znX))
assert 0 < znt and 0.511504 < show(zval(zT))
assert zns <= znb

# Lower bound on the energy in the field 4.
def fnG_() -> Nat: ...
fnG = fnG_()
def fnA_() -> Nat: ...
fnA = fnA_()
def fns_() -> Nat: ...
fns = fns_()
def fnb_() -> Nat: ...
fnb = fnb_()
def fnh_() -> Nat: ...
fnh = fnh_()
def fnt_() -> Nat: ...
fnt = fnt_()
def fnJ_() -> Nat: ...
fnJ = fnJ_()
def fng_() -> Nat: ...
fng = fng_()
def fnm_() -> Nat: ...
fnm = fnm_()
def fnr_() -> Nat: ...
fnr = fnr_()
def fnZ_() -> Nat: ...
fnZ = fnZ_()
def fnE_() -> Nat: ...
fnE = fnE_()
def fnI_() -> Nat: ...
fnI = fnI_()
def fal_(w: Nat) -> Real: ...
fal = max(1 / 1000000000000, sum(fal_(w) for w in range(5)))
def feps_(w: Nat) -> Real: ...
feps = max(1 / 1000000000000, sum(feps_(w) for w in range(5)))
def fkp_(w: Nat) -> Real: ...
fkp = max(1 / 1000000000000, sum(fkp_(w) for w in range(5)))
def ftw_(w: Nat) -> Real: ...
ftw = max(1 / 1000000000000, sum(ftw_(w) for w in range(5)))
def fa0_(w: Nat) -> Real: ...
fa0 = max(1 / 1000000000000, sum(fa0_(w) for w in range(5)))
def fmu_(w: Nat) -> Real: ...
fmu = sum(fmu_(w) for w in range(5))
def fgram_(w: Nat) -> Real: ...
fgram = sum(fgram_(w) for w in range(5))
def fbe_(i: Nat, w: Nat) -> Real: ...
@table(fnm)
def fbe(i: Nat) -> Real:
    return max(1 / 1000000000000, sum(fbe_(i, w) for w in range(5)))
def fs_(i: Nat, w: Nat) -> Real: ...
@table(fnb)
def fs(i: Nat) -> Real:
    return max(1 / 1000000000000, sum(fs_(i, w) for w in range(5)))
def fo_(i: Nat, w: Nat) -> Real: ...
@table(fnb)
def fo(i: Nat) -> Real:
    return max(1 / 1000000000000, sum(fo_(i, w) for w in range(5)))
def fga_(i: Nat, w: Nat) -> Real: ...
@table(fng)
def fga(i: Nat) -> Real:
    return max(1 / 1000000000000, sum(fga_(i, w) for w in range(5)))
def fgr_(i: Nat, w: Nat) -> Real: ...
@table(fnr)
def fgr(i: Nat) -> Real:
    return max(1 / 1000000000000, sum(fgr_(i, w) for w in range(5)))
def faE_(i: Nat, w: Nat) -> Real: ...
@table(fnE)
def faE(i: Nat) -> Real:
    return max(1 / 1000000000000, sum(faE_(i, w) for w in range(5)))
def faI_(i: Nat, w: Nat) -> Real: ...
@table(fnI)
def faI(i: Nat) -> Real:
    return max(1 / 1000000000000, sum(faI_(i, w) for w in range(5)))
def fG_(i: Nat, w: Nat) -> Real: ...
@table(fnG)
def fG(i: Nat) -> Real:
    return sum(fG_(i, w) for w in range(5))
def fl_(i: Nat, w: Nat) -> Real: ...
@table(fnb)
def fl(i: Nat) -> Real:
    return sum(fl_(i, w) for w in range(5))
def ftl_(i: Nat, w: Nat) -> Real: ...
@table(fnt)
def ftl(i: Nat) -> Real:
    return sum(ftl_(i, w) for w in range(5))
def fcE_(i: Nat, w: Nat) -> Real: ...
@table(fnE)
def fcE(i: Nat) -> Real:
    return sum(fcE_(i, w) for w in range(5))
def fcI_(i: Nat, w: Nat) -> Real: ...
@table(fnI)
def fcI(i: Nat) -> Real:
    return sum(fcI_(i, w) for w in range(5))
def ffc_(i: Nat, j: Nat, k: Nat, w: Nat) -> Real: ...
@table(2, fnb, fnA)
def ffc(i: Nat, j: Nat, k: Nat) -> Real:
    return sum(ffc_(i, j, k, w) for w in range(5))
def fhc_(i: Nat, j: Nat, k: Nat, w: Nat) -> Real: ...
@table(5, fnt, fnh)
def fhc(i: Nat, j: Nat, k: Nat) -> Real:
    return sum(fhc_(i, j, k, w) for w in range(5))
def fwc_(i: Nat, j: Nat, k: Nat, w: Nat) -> Real: ...
@table(2, fnJ, fng)
def fwc(i: Nat, j: Nat, k: Nat) -> Real:
    return sum(fwc_(i, j, k, w) for w in range(5))
def fmc_(i: Nat, j: Nat, w: Nat) -> Real: ...
@table(fnJ, fnm)
def fmc(i: Nat, j: Nat) -> Real:
    return sum(fmc_(i, j, w) for w in range(5))
def frc_(i: Nat, j: Nat, w: Nat) -> Real: ...
@table(2, fnr)
def frc(i: Nat, j: Nat) -> Real:
    return sum(frc_(i, j, w) for w in range(5))
def fZ_(i: Nat, j: Nat, w: Nat) -> Real: ...
@table(fnZ, 5)
def fZ(i: Nat, j: Nat) -> Real:
    return sum(fZ_(i, j, w) for w in range(5))
def fN(t: Nat) -> Nat:
    return (fns if t == 0 else fnb)
fnff = fnG + (fnA + fnA - 1) - 1
@table(2, 2, fnb, fnb, (fnA + fnA - 1))
def fff1(a: Nat, b: Nat, c: Nat, d: Nat, k: Nat) -> Real:
    return sum(sum((ffc(a, c, i) * ffc(b, d, j) if i + j == k else 0) for j in range(fnA)) for i in range(fnA))
@table(2, 2, fnb, fnb, fnff)
def fff(a: Nat, b: Nat, c: Nat, d: Nat, k: Nat) -> Real:
    return sum(sum((fG(i) * fff1(a, b, c, d, j) if i + j == k else 0) for j in range((fnA + fnA - 1))) for i in range(fnG))
fnfh = fnG + (fnA + fnh - 1) - 1
@table(2, fnb, 5, fnt, (fnA + fnh - 1))
def ffh1(a: Nat, b: Nat, c: Nat, d: Nat, k: Nat) -> Real:
    return sum(sum((ffc(a, b, i) * fhc(c, d, j) if i + j == k else 0) for j in range(fnh)) for i in range(fnA))
@table(2, fnb, 5, fnt, fnfh)
def ffh(a: Nat, b: Nat, c: Nat, d: Nat, k: Nat) -> Real:
    return sum(sum((fG(i) * ffh1(a, b, c, d, j) if i + j == k else 0) for j in range((fnA + fnh - 1))) for i in range(fnG))
fnhh = fnG + (fnh + fnh - 1) - 1
@table(5, fnt, fnt, (fnh + fnh - 1))
def fhh1(a: Nat, b: Nat, c: Nat, k: Nat) -> Real:
    return sum(sum((fhc(a, b, i) * fhc(a, c, j) if i + j == k else 0) for j in range(fnh)) for i in range(fnh))
@table(5, fnt, fnt, fnhh)
def fhh(a: Nat, b: Nat, c: Nat, k: Nat) -> Real:
    return sum(sum((fG(i) * fhh1(a, b, c, j) if i + j == k else 0) for j in range((fnh + fnh - 1))) for i in range(fnG))
def fA(b: Nat, c: Nat, k: Nat) -> Real:
    return fal * k + (fo(b) + fo(c))
def fss(b: Nat, c: Nat) -> Real:
    return fs(b) * fs(c) / (fs(c) + fs(b))
def fcc(t: Nat, u: Nat, b: Nat, c: Nat, k: Nat) -> Real:
    return ((fff(t, u, b, c, k) if c < fN(u) else 0) if b < fN(t) else 0)
flSn = ((fns * fns) * fnff)
@table(flSn, 2)
def flS(i: Nat, z: Nat) -> Real:
    return gp(fff(0, 0, ((i // fnff) // fns), ((i // fnff) % fns), (i % fnff)) * nrm(fs(((i // fnff) % fns)) + fs(((i // fnff) // fns))), fss(((i // fnff) // fns), ((i // fnff) % fns)), fA(((i // fnff) // fns), ((i // fnff) % fns), (i % fnff)), 1 - fl(((i // fnff) // fns)) - fl(((i // fnff) % fns)), z)
flPn = (fnr + ((fnJ * fng) + (1 + ((fnb * fnb) * fnff))))
@table(flPn, 2)
def flP(i: Nat, z: Nat) -> Real:
    return (v3((frc(0, i) + 1 * frc(1, i)) / 2, fgr(i), 0, z) if i < fnr else (v3((fwc(0, ((i - fnr) // fng), ((i - fnr) % fng)) + 1 * fwc(1, ((i - fnr) // fng), ((i - fnr) % fng))) / 2, fga(((i - fnr) % fng)), 0, z) if (i - fnr) < (fnJ * fng) else (v3((ftw + 1 * ftw) / 2, fkp, 0, z) if ((i - fnr) - (fnJ * fng)) < 1 else gp((fcc(0, 0, (((((i - fnr) - (fnJ * fng)) - 1) // fnff) // fnb), (((((i - fnr) - (fnJ * fng)) - 1) // fnff) % fnb), ((((i - fnr) - (fnJ * fng)) - 1) % fnff)) + fcc(1, 1, (((((i - fnr) - (fnJ * fng)) - 1) // fnff) // fnb), (((((i - fnr) - (fnJ * fng)) - 1) // fnff) % fnb), ((((i - fnr) - (fnJ * fng)) - 1) % fnff)) + 1 * (fcc(0, 1, (((((i - fnr) - (fnJ * fng)) - 1) // fnff) // fnb), (((((i - fnr) - (fnJ * fng)) - 1) // fnff) % fnb), ((((i - fnr) - (fnJ * fng)) - 1) % fnff)) + fcc(1, 0, (((((i - fnr) - (fnJ * fng)) - 1) // fnff) // fnb), (((((i - fnr) - (fnJ * fng)) - 1) // fnff) % fnb), ((((i - fnr) - (fnJ * fng)) - 1) % fnff)))) / 2, fs((((((i - fnr) - (fnJ * fng)) - 1) // fnff) % fnb)) + fs((((((i - fnr) - (fnJ * fng)) - 1) // fnff) // fnb)), fA((((((i - fnr) - (fnJ * fng)) - 1) // fnff) // fnb), (((((i - fnr) - (fnJ * fng)) - 1) // fnff) % fnb), ((((i - fnr) - (fnJ * fng)) - 1) % fnff)) + (fl((((((i - fnr) - (fnJ * fng)) - 1) // fnff) % fnb)) - fl((((((i - fnr) - (fnJ * fng)) - 1) // fnff) // fnb)))**2 * fss((((((i - fnr) - (fnJ * fng)) - 1) // fnff) // fnb), (((((i - fnr) - (fnJ * fng)) - 1) // fnff) % fnb)), fl((((((i - fnr) - (fnJ * fng)) - 1) // fnff) % fnb)) - (fl((((((i - fnr) - (fnJ * fng)) - 1) // fnff) % fnb)) - fl((((((i - fnr) - (fnJ * fng)) - 1) // fnff) // fnb))) * (fs((((((i - fnr) - (fnJ * fng)) - 1) // fnff) // fnb)) / (fs((((((i - fnr) - (fnJ * fng)) - 1) // fnff) % fnb)) + fs((((((i - fnr) - (fnJ * fng)) - 1) // fnff) // fnb)))), z))))
flMn = (fnr + ((fnJ * fng) + (1 + ((fnb * fnb) * fnff))))
# Left out here: 3 repetitive lines, which define flM.

flEn = ((fnE * fnG) + 1)
@table(flEn, 2)
def flE(i: Nat, z: Nat) -> Real:
    return (v3(fcE((i // fnG)) * fG((i % fnG)), faE((i // fnG)) + fal * (i % fnG), 0, z) if i < (fnE * fnG) else v3(-1, feps + feps, 0, z))
flIn = (fnI + (fnE + flSn))
@table(flIn, 2)
def flI(i: Nat, z: Nat) -> Real:
    return (v3(-fcI(i), faI(i), 0, z) if i < fnI else (v3(-fcE((i - fnI)), faE((i - fnI)), 0, z) if (i - fnI) < fnE else flS(((i - fnI) - fnE), z)))
fHc = sum(sum(sum(sum(fhh(m, i, j, k) * (exp((ftl(i) + ftl(j))**2 / (4 * (fal * k + (fal + fal)))) * nrm(fal * k + (fal + fal))) for k in range(fnhh)) for j in range(fnt)) for i in range(fnt)) for m in range(5))
@table(2, 5)
def fvl(t: Nat, m: Nat) -> Real:
    return sum(sum(sum(gw(ffh(t, b, m, j, k), fs(b), fal * k + (fo(b) + fal), fl(b), ftl(j), 0) * exp(-gw(ffh(t, b, m, j, k), fs(b), fal * k + (fo(b) + fal), fl(b), ftl(j), 1) * ((real(m) - 2) * qq)**2 - gw(ffh(t, b, m, j, k), fs(b), fal * k + (fo(b) + fal), fl(b), ftl(j), 2) * ((real(m) - 2) * qq)) for k in range(fnfh)) for b in range(fN(t))) for j in range(fnt))
@table(5)
def fc0(m: Nat) -> Real:
    return (-4 / 4 if m % 2 == 1 else 0) - 2 * (fvl(0, m) + (-1)**m * fvl(1, m)) - (fmu if m == 2 else 0)
fgn = ((fns * fnfh) + (fnh + fnI))
def fgl(m: Nat, j: Nat, g: Nat, z: Nat) -> Real:
    return (gw(2 * ffh(0, (g // fnfh), m, j, (g % fnfh)), fs((g // fnfh)), fal * (g % fnfh) + (fo((g // fnfh)) + fal), 1 - fl((g // fnfh)), ftl(j), z) if g < (fns * fnfh) else (v3(-2 * fhc(m, j, (g - (fns * fnfh))), fal * (g - (fns * fnfh)) + (feps + fal), ftl(j), z) if (g - (fns * fnfh)) < fnh else v3(fcI(((g - (fns * fnfh)) - fnh)) if m == 2 and j == 0 else 0, faI(((g - (fns * fnfh)) - fnh)), 0, z)))
@table(fgn)
def fa(g: Nat) -> Real:
    return fgl(0, 0, g, 1)
@table(fgn, fnt)
def ft(g: Nat, j: Nat) -> Real:
    return fgl(0, j, g, 2)
@table(5, fgn, fnt)
def fc(m: Nat, g: Nat, j: Nat) -> Real:
    return fgl(m, j, g, 0)
fU0 = sum(frc(0, i) * nrm(fgr(i)) for i in range(fnr)) + (sum(sum(fwc(0, j, g) * nrm(fga(g)) for g in range(fng)) for j in range(fnJ)) + ftw * nrm(fkp))
def fval(T: Real) -> Real:
    return fmu + fU0 - 2 * (T + fHc) / rho - fgram / (pi**3 * (ftw * nrm(fkp))) / 4 - (rho * sum(flP(i, 0) for i in range(flPn)) + fa0 * (nrm(fa0) + rho) / pi)
def fkGB_() -> Nat: ...
fkGB = fkGB_()
def fkGD_() -> Nat: ...
fkGD = fkGD_()
def fkGe(X: Nat) -> Real: ...
@table(fnG)
def fkGa(i: Nat) -> Real:
    return fal * i
@table(fnG)
def fkGc(i: Nat) -> Real:
    return fG(i)
@table(fkGB)
def fkGm(X: Nat) -> Real:
    return (fkGe(X + 1) + fkGe(X)) / 2
@table(fkGB)
def fkGh(X: Nat) -> Real:
    return (fkGe(X + 1) - fkGe(X)) / 2
@table(fkGB, fnG)
def fkGx(X: Nat, i: Nat) -> Real:
    return fkGc(i) * exp(-fkGa(i) * fkGm(X))
@table(fkGB, fnG)
def fkGy(X: Nat, i: Nat) -> Real:
    return -fkGa(i) * fkGh(X)
@table(fkGB, fkGD)
def fkGo(X: Nat, d: Nat) -> Real:
    return sum(fkGx(X, i) * (ec(fkGy(X, i), d) * (1 if 0 == 0 else fkGm(X) - d / fkGa(i))) for i in range(fnG))
@table(fkGB)
def fkGr(X: Nat) -> Real:
    return sum(abs(fkGx(X, i)) * (pl(0, abs(fkGm(X)) + abs(fkGh(X) * 8)) * exp(abs(fkGy(X, i)) * 8)) for i in range(fnG)) / real(8)**fkGD + sum(abs(fkGo(X, i)) * dl(2000, i) for i in range(fkGD))
@table(2001, fkGD)
def fkGu(k: Nat, i: Nat) -> Real:
    return nd(2000, k)**i
assert 0 < fnG and 0 == 0 and fkGe(0) <= 0 and 0 < fkGe(fkGB) and all(i == 0 or fkGa(0) + 1 / fkGe(fkGB) <= fkGa(i) and 0 < fkGa(i) for i in range(fnG)) and sum(abs(fkGc(i)) * (exp(-fkGa(i) * fkGe(fkGB)) * pl(0, fkGe(fkGB))) for i in range(fnG)) <= 2 * (fkGc(0) * exp(-fkGa(0) * fkGe(fkGB))) and all(all(fkGr(X) <= sum(fkGo(X, i) * fkGu(k, i) for i in range(fkGD)) for k in range(2001)) for X in range(fkGB))
def fkEB_() -> Nat: ...
fkEB = fkEB_()
def fkED_() -> Nat: ...
fkED = fkED_()
def fkEe(X: Nat) -> Real: ...
@table(flEn)
def fkEa(i: Nat) -> Real:
    return flE(i, 1)
@table(flEn)
def fkEc(i: Nat) -> Real:
    return 1 * flE(i, 0)
@table(fkEB)
def fkEm(X: Nat) -> Real:
    return (fkEe(X + 1) + fkEe(X)) / 2
@table(fkEB)
def fkEh(X: Nat) -> Real:
    return (fkEe(X + 1) - fkEe(X)) / 2
@table(fkEB, flEn)
def fkEx(X: Nat, i: Nat) -> Real:
    return fkEc(i) * exp(-fkEa(i) * fkEm(X))
@table(fkEB, flEn)
def fkEy(X: Nat, i: Nat) -> Real:
    return -fkEa(i) * fkEh(X)
@table(fkEB, fkED)
def fkEo(X: Nat, d: Nat) -> Real:
    return sum(fkEx(X, i) * (ec(fkEy(X, i), d) * (1 if 0 == 0 else fkEm(X) - d / fkEa(i))) for i in range(flEn))
@table(fkEB)
def fkEr(X: Nat) -> Real:
    return sum(abs(fkEx(X, i)) * (pl(0, abs(fkEm(X)) + abs(fkEh(X) * 8)) * exp(abs(fkEy(X, i)) * 8)) for i in range(flEn)) / real(8)**fkED + sum(abs(fkEo(X, i)) * dl(2000, i) for i in range(fkED))
@table(2001, fkED)
def fkEu(k: Nat, i: Nat) -> Real:
    return nd(2000, k)**i
assert 0 < flEn and 0 == 0 and fkEe(0) <= 0 and 0 < fkEe(fkEB) and all(i == 0 or fkEa(0) + 1 / fkEe(fkEB) <= fkEa(i) and 0 < fkEa(i) for i in range(flEn)) and sum(abs(fkEc(i)) * (exp(-fkEa(i) * fkEe(fkEB)) * pl(0, fkEe(fkEB))) for i in range(flEn)) <= 2 * (fkEc(0) * exp(-fkEa(0) * fkEe(fkEB))) and all(all(fkEr(X) <= sum(fkEo(X, i) * fkEu(k, i) for i in range(fkED)) for k in range(2001)) for X in range(fkEB))
def fkIB_() -> Nat: ...
fkIB = fkIB_()
def fkID_() -> Nat: ...
fkID = fkID_()
def fkIe(X: Nat) -> Real: ...
@table(flIn)
def fkIa(i: Nat) -> Real:
    return flI(i, 1)
@table(flIn)
def fkIc(i: Nat) -> Real:
    return 1 * flI(i, 0)
@table(fkIB)
def fkIm(X: Nat) -> Real:
    return (fkIe(X + 1) + fkIe(X)) / 2
@table(fkIB)
def fkIh(X: Nat) -> Real:
    return (fkIe(X + 1) - fkIe(X)) / 2
@table(fkIB, flIn)
def fkIx(X: Nat, i: Nat) -> Real:
    return fkIc(i) * exp(-fkIa(i) * fkIm(X))
@table(fkIB, flIn)
def fkIy(X: Nat, i: Nat) -> Real:
    return -fkIa(i) * fkIh(X)
@table(fkIB, fkID)
def fkIo(X: Nat, d: Nat) -> Real:
    return sum(fkIx(X, i) * (ec(fkIy(X, i), d) * (1 if 0 == 0 else fkIm(X) - d / fkIa(i))) for i in range(flIn))
@table(fkIB)
def fkIr(X: Nat) -> Real:
    return sum(abs(fkIx(X, i)) * (pl(0, abs(fkIm(X)) + abs(fkIh(X) * 8)) * exp(abs(fkIy(X, i)) * 8)) for i in range(flIn)) / real(8)**fkID + sum(abs(fkIo(X, i)) * dl(2000, i) for i in range(fkID))
@table(2001, fkID)
def fkIu(k: Nat, i: Nat) -> Real:
    return nd(2000, k)**i
assert 0 < flIn and 0 == 0 and fkIe(0) <= 0 and 0 < fkIe(fkIB) and all(i == 0 or fkIa(0) + 1 / fkIe(fkIB) <= fkIa(i) and 0 < fkIa(i) for i in range(flIn)) and sum(abs(fkIc(i)) * (exp(-fkIa(i) * fkIe(fkIB)) * pl(0, fkIe(fkIB))) for i in range(flIn)) <= 2 * (fkIc(0) * exp(-fkIa(0) * fkIe(fkIB))) and all(all(fkIr(X) <= sum(fkIo(X, i) * fkIu(k, i) for i in range(fkID)) for k in range(2001)) for X in range(fkIB))
def fkwB_() -> Nat: ...
fkwB = fkwB_()
def fkwD_() -> Nat: ...
fkwD = fkwD_()
def fkwe(X: Nat) -> Real: ...
@table(fng)
def fkwa(i: Nat) -> Real:
    return pi**2 / fga(i)
@table(2, fnJ, fng)
def fkwc(t: Nat, j: Nat, i: Nat) -> Real:
    return fwc(t, j, i) * nrm(fga(i))
@table(fkwB)
def fkwm(X: Nat) -> Real:
    return (fkwe(X + 1) + fkwe(X)) / 2
@table(fkwB)
def fkwh(X: Nat) -> Real:
    return (fkwe(X + 1) - fkwe(X)) / 2
@table(2, fnJ, fkwB, fng)
def fkwx(t: Nat, j: Nat, X: Nat, i: Nat) -> Real:
    return fkwc(t, j, i) * exp(-fkwa(i) * fkwm(X))
@table(fkwB, fng)
def fkwy(X: Nat, i: Nat) -> Real:
    return -fkwa(i) * fkwh(X)
@table(2, fnJ, fkwB, fkwD)
def fkwo(t: Nat, j: Nat, X: Nat, d: Nat) -> Real:
    return sum(fkwx(t, j, X, i) * (ec(fkwy(X, i), d) * (1 if 0 == 0 else fkwm(X) - d / fkwa(i))) for i in range(fng))
@table(2, fnJ, fkwB)
def fkwr(t: Nat, j: Nat, X: Nat) -> Real:
    return sum(abs(fkwx(t, j, X, i)) * (pl(0, abs(fkwm(X)) + abs(fkwh(X) * 8)) * exp(abs(fkwy(X, i)) * 8)) for i in range(fng)) / real(8)**fkwD + sum(abs(fkwo(t, j, X, i)) * dl(2000, i) for i in range(fkwD))
@table(2001, fkwD)
def fkwu(k: Nat, i: Nat) -> Real:
    return nd(2000, k)**i
assert all(all(fng - 1 < fng and 0 == 0 and fkwe(0) <= 0 and 0 < fkwe(fkwB) and all(i == fng - 1 or fkwa(fng - 1) + 1 / fkwe(fkwB) <= fkwa(i) and 0 < fkwa(i) for i in range(fng)) and sum(abs(fkwc(t, j, i)) * (exp(-fkwa(i) * fkwe(fkwB)) * pl(0, fkwe(fkwB))) for i in range(fng)) <= 2 * (fkwc(t, j, fng - 1) * exp(-fkwa(fng - 1) * fkwe(fkwB))) and all(all(fkwr(t, j, X) <= sum(fkwo(t, j, X, i) * fkwu(k, i) for i in range(fkwD)) for k in range(2001)) for X in range(fkwB)) for j in range(fnJ)) for t in range(2))
def fkrB_() -> Nat: ...
fkrB = fkrB_()
def fkrD_() -> Nat: ...
fkrD = fkrD_()
def fkre(X: Nat) -> Real: ...
@table(fnr)
def fkra(i: Nat) -> Real:
    return pi**2 / fgr(i)
@table(2, fnr)
def fkrc(t: Nat, i: Nat) -> Real:
    return frc(t, i) * nrm(fgr(i))
@table(fkrB)
def fkrm(X: Nat) -> Real:
    return (fkre(X + 1) + fkre(X)) / 2
@table(fkrB)
def fkrh(X: Nat) -> Real:
    return (fkre(X + 1) - fkre(X)) / 2
@table(2, fkrB, fnr)
def fkrx(t: Nat, X: Nat, i: Nat) -> Real:
    return fkrc(t, i) * exp(-fkra(i) * fkrm(X))
@table(fkrB, fnr)
def fkry(X: Nat, i: Nat) -> Real:
    return -fkra(i) * fkrh(X)
@table(2, fkrB, fkrD)
def fkro(t: Nat, X: Nat, d: Nat) -> Real:
    return sum(fkrx(t, X, i) * (ec(fkry(X, i), d) * (1 if 0 == 0 else fkrm(X) - d / fkra(i))) for i in range(fnr))
@table(2, fkrB)
def fkrr(t: Nat, X: Nat) -> Real:
    return sum(abs(fkrx(t, X, i)) * (pl(0, abs(fkrm(X)) + abs(fkrh(X) * 8)) * exp(abs(fkry(X, i)) * 8)) for i in range(fnr)) / real(8)**fkrD + sum(abs(fkro(t, X, i)) * dl(2000, i) for i in range(fkrD))
@table(2001, fkrD)
def fkru(k: Nat, i: Nat) -> Real:
    return nd(2000, k)**i
assert all(fnr - 1 < fnr and 0 == 0 and fkre(0) <= 0 and 0 < fkre(fkrB) and all(i == fnr - 1 or fkra(fnr - 1) + 1 / fkre(fkrB) <= fkra(i) and 0 < fkra(i) for i in range(fnr)) and sum(abs(fkrc(t, i)) * (exp(-fkra(i) * fkre(fkrB)) * pl(0, fkre(fkrB))) for i in range(fnr)) <= 2 * (fkrc(t, fnr - 1) * exp(-fkra(fnr - 1) * fkre(fkrB))) and all(all(fkrr(t, X) <= sum(fkro(t, X, i) * fkru(k, i) for i in range(fkrD)) for k in range(2001)) for X in range(fkrB)) for t in range(2))
def fkMB_() -> Nat: ...
fkMB = fkMB_()
def fkMD_() -> Nat: ...
fkMD = fkMD_()
def fkMe(X: Nat) -> Real: ...
@table(flMn)
def fkMa(i: Nat) -> Real:
    return flM(i, 1)
@table(flMn)
def fkMc(i: Nat) -> Real:
    return -1 * flM(i, 0)
@table(fkMB)
def fkMm(X: Nat) -> Real:
    return (fkMe(X + 1) + fkMe(X)) / 2
@table(fkMB)
def fkMh(X: Nat) -> Real:
    return (fkMe(X + 1) - fkMe(X)) / 2
@table(fkMB, flMn)
def fkMx(X: Nat, i: Nat) -> Real:
    return fkMc(i) * exp(-fkMa(i) * fkMm(X))
@table(fkMB, flMn)
def fkMy(X: Nat, i: Nat) -> Real:
    return -fkMa(i) * fkMh(X)
@table(fkMB, fkMD)
def fkMo(X: Nat, d: Nat) -> Real:
    return sum(fkMx(X, i) * (ec(fkMy(X, i), d) * (1 if 0 == 0 else fkMm(X) - d / fkMa(i))) for i in range(flMn))
@table(fkMB)
def fkMr(X: Nat) -> Real:
    return sum(abs(fkMx(X, i)) * (pl(0, abs(fkMm(X)) + abs(fkMh(X) * 8)) * exp(abs(fkMy(X, i)) * 8)) for i in range(flMn)) / real(8)**fkMD + sum(abs(fkMo(X, i)) * dl(2000, i) for i in range(fkMD))
@table(2001, fkMD)
def fkMu(k: Nat, i: Nat) -> Real:
    return nd(2000, k)**i
assert 0 < flMn and 0 == 0 and fkMe(0) <= 0 and 0 < fkMe(fkMB) and all(i == 0 or fkMa(0) + 1 / fkMe(fkMB) <= fkMa(i) and 0 < fkMa(i) for i in range(flMn)) and sum(abs(fkMc(i)) * (exp(-fkMa(i) * fkMe(fkMB)) * pl(0, fkMe(fkMB))) for i in range(flMn)) <= 2 * (fkMc(0) * exp(-fkMa(0) * fkMe(fkMB))) and all(all(fkMr(X) <= sum(fkMo(X, i) * fkMu(k, i) for i in range(fkMD)) for k in range(2001)) for X in range(fkMB))
def fkPB_() -> Nat: ...
fkPB = fkPB_()
def fkPD_() -> Nat: ...
fkPD = fkPD_()
def fkPe(X: Nat) -> Real: ...
@table(flPn + 1)
def fkPa(i: Nat) -> Real:
    return (fa0 if i == 0 else flP(i - 1, 1))
@table(flPn + 1)
def fkPc(i: Nat) -> Real:
    return (1 / (2 * pi) if i == 0 else -flP(i - 1, 0))
@table(fkPB)
def fkPm(X: Nat) -> Real:
    return (fkPe(X + 1) + fkPe(X)) / 2
@table(fkPB)
def fkPh(X: Nat) -> Real:
    return (fkPe(X + 1) - fkPe(X)) / 2
@table(fkPB, flPn + 1)
def fkPx(X: Nat, i: Nat) -> Real:
    return fkPc(i) * exp(-fkPa(i) * fkPm(X))
@table(fkPB, flPn + 1)
def fkPy(X: Nat, i: Nat) -> Real:
    return -fkPa(i) * fkPh(X)
@table(fkPB, fkPD)
def fkPo(X: Nat, d: Nat) -> Real:
    return sum(fkPx(X, i) * (ec(fkPy(X, i), d) * (1 if i == 0 else fkPm(X) - d / fkPa(i))) for i in range(flPn + 1))
@table(fkPB)
def fkPr(X: Nat) -> Real:
    return sum(abs(fkPx(X, i)) * (pl(i, abs(fkPm(X)) + abs(fkPh(X) * 8)) * exp(abs(fkPy(X, i)) * 8)) for i in range(flPn + 1)) / real(8)**fkPD + sum(abs(fkPo(X, i)) * dl(2000, i) for i in range(fkPD))
@table(2001, fkPD)
def fkPu(k: Nat, i: Nat) -> Real:
    return nd(2000, k)**i
assert 0 < flPn + 1 and 0 == 0 and fkPe(0) <= 0 and 0 < fkPe(fkPB) and all(i == 0 or fkPa(0) + 1 / fkPe(fkPB) <= fkPa(i) and 0 < fkPa(i) for i in range(flPn + 1)) and sum(abs(fkPc(i)) * (exp(-fkPa(i) * fkPe(fkPB)) * pl(i, fkPe(fkPB))) for i in range(flPn + 1)) <= 2 * (fkPc(0) * exp(-fkPa(0) * fkPe(fkPB))) and all(all(fkPr(X) <= sum(fkPo(X, i) * fkPu(k, i) for i in range(fkPD)) for k in range(2001)) for X in range(fkPB))
flRn = (((fns * fnb) * fnff) + ((fnb * fnA) + ((fnm * fng) + (((fnm * fnm) * fng) + (fnZ + fnZ)))))
@table(flRn, 5)
def flR(i: Nat, z: Nat) -> Real:
    return (((-2 * nrm(fs(((i // fnff) // fnb))) * fff(0, z, ((i // fnff) // fnb), ((i // fnff) % fnb), (i % fnff)) if ((i // fnff) % fnb) < fN(z) else 0) * (nrm(fs(((i // fnff) % fnb))) * nrm(fA(((i // fnff) // fnb), ((i // fnff) % fnb), (i % fnff)))) if z < 2 else v3(1 / fs(((i // fnff) // fnb)) + (1 - fl(((i // fnff) // fnb)))**2 / (fA(((i // fnff) // fnb), ((i // fnff) % fnb), (i % fnff))), (1 - fl(((i // fnff) // fnb))) * (fl(((i // fnff) % fnb))) / (fA(((i // fnff) // fnb), ((i // fnff) % fnb), (i % fnff))), 1 / (fs(((i // fnff) % fnb))) + (fl(((i // fnff) % fnb)))**2 / (fA(((i // fnff)  … (5658 more characters)
@table(flRn)
def flC(i: Nat) -> Real:
    return flR(i, 4) - 1 / fkp / 2
def fgm(i: Nat, j: Nat) -> Real:
    B = flR(i, 3) + flR(j, 3)
    D = (flR(i, 2) + flR(j, 2)) * (flC(i) + flC(j)) - B * B
    return (flR(i, 0) * flR(j, 0) + flR(i, 1) * flR(j, 1)) / (D * sqrt(D))
assert all(0 < flR(i, 2) and flR(i, 3)**2 / flR(i, 2) < flC(i) for i in range(flRn))
@table(flRn)
def frow(i: Nat) -> Real:
    return 2 * sum(fgm(i, j) for j in range(i)) + fgm(i, i)
assert show(sum(frow(i) for i in range(flRn))) <= fgram
def fn_() -> Nat: ...
fn = fn_()
def fnX_() -> Nat: ...
fnX = fnX_()
def fnY_() -> Nat: ...
fnY = fnY_()
def fDX_() -> Nat: ...
fDX = fDX_()
def fDP_() -> Nat: ...
fDP = fDP_()
def fSM_() -> Nat: ...
fSM = fSM_()
def feP(Y: Nat) -> Real: ...
def fS(Y: Nat) -> Nat: ...
def fdx(m: Nat, i: Nat, Y: Nat) -> Nat: ...
def fdp(m: Nat, i: Nat, Y: Nat) -> Nat: ...
def frx_(i: Nat, w: Nat) -> Real: ...
@table(fn)
def frx(i: Nat) -> Real:
    return max(1, sum(frx_(i, w) for w in range(5)))
def frp_(i: Nat, w: Nat) -> Real: ...
@table(fnY)
def frp(i: Nat) -> Real:
    return max(1, sum(frp_(i, w) for w in range(5)))
fh = qq / (2 * real(fnX))
fR = (fn / 2 - 2) * qq
@table(fn, fnX)
def fxc(i: Nat, X: Nat) -> Real:
    return (i - fn / 2) * qq + (2 * real(X) + 1) * fh
@table(fnY)
def fPm(Y: Nat) -> Real:
    return (feP(Y + 1) + feP(Y)) / 2
@table(fnY)
def fPh(Y: Nat) -> Real:
    return (feP(Y + 1) - feP(Y)) / 2
fB = sum(abs(fc0(m)) + sum(sum(abs(fc(m, g, j)) * exp(ft(g, j)**2 / (4 * fa(g)) - fa(g) * max(0, fR - abs(ft(g, j) / (2 * fa(g))))**2) for j in range(fnt)) for g in range(fgn)) for m in range(5))
fK = 2 * pi**2 * fR**2 - fB - 1
assert 0 < fnX and feP(0) == 0 and 0 <= fK and 0 <= fR and fR**2 <= feP(fnY) and fK + fB <= 2 * pi**2 * fR**2 and all(0 < fa(g) for g in range(fgn)) and all(0 < fS(Y) and 0 <= feP(Y) and 0 < fPh(Y) for Y in range(fnY))
@table(fn, fnX, fgn, fnt)
def fex(i: Nat, X: Nat, g: Nat, j: Nat) -> Real:
    return exp((ft(g, j) - fa(g) * fxc(i, X)) * fxc(i, X))
@table(5, fn, fnX, fgn, fnt)
def fce(m: Nat, i: Nat, X: Nat, g: Nat, j: Nat) -> Real:
    return fc(m, g, j) * fex(i, X, g, j)
@table(fgn, fDX, fnt)
def ftp(g: Nat, u: Nat, j: Nat) -> Real:
    return ec(ft(g, j) * fh, u)
@table(fn, fgn, fnt)
def feb(i: Nat, g: Nat, j: Nat) -> Real:
    return exp(abs(ft(g, j) * fh) * frx(i))
@table(fn, fnX, fgn, fDX)
def fg1(i: Nat, X: Nat, g: Nat, u: Nat) -> Real:
    return ec(-2 * fa(g) * fxc(i, X) * fh, u)
@table(fgn, fDX)
def fg2(g: Nat, u: Nat) -> Real:
    return (ec(-fa(g) * fh**2, u // 2) if u % 2 == 0 else 0)
@table(fn, fnX, fgn, fDX)
def fg3(i: Nat, X: Nat, g: Nat, u: Nat) -> Real:
    return sum(fg1(i, X, g, k) * fg2(g, u - k) for k in range(u + 1))
@table(5, fn, fnX, fgn, fDX)
def fX1(m: Nat, i: Nat, X: Nat, g: Nat, u: Nat) -> Real:
    return sum(fce(m, i, X, g, j) * ftp(g, u, j) for j in range(fnt))
@table(5, fn, fnX, fDX, fgn)
def fXc(m: Nat, i: Nat, X: Nat, u: Nat, g: Nat) -> Real:
    return sum(fX1(m, i, X, g, k) * fg3(i, X, g, u - k) for k in range(u + 1))
@table(5, fn, fnX, fgn)
def fXB(m: Nat, i: Nat, X: Nat, g: Nat) -> Real:
    return sum(abs(fce(m, i, X, g, j)) * feb(i, g, j) for j in range(fnt)) * (exp(abs(-2 * fa(g) * fxc(i, X) * fh) * frx(i)) * exp(abs(-fa(g) * fh**2) * frx(i)**2))
@table(fnY, fDP, fgn)
def fPc(Y: Nat, v: Nat, g: Nat) -> Real:
    return exp(-fa(g) * fPm(Y)) * ec(-fa(g) * fPh(Y), v)
@table(fnY, fgn)
def fPB(Y: Nat, g: Nat) -> Real:
    return abs(exp(-fa(g) * fPm(Y))) * exp(abs(-fa(g) * fPh(Y)) * frp(Y))
@table(5, fn, fnX, fnY, fDP, fDX)
def fC(m: Nat, i: Nat, X: Nat, Y: Nat, v: Nat, u: Nat) -> Real:
    return (sum(fXc(m, i, X, u, g) * fPc(Y, v, g) for g in range(fgn)) if u < fdx(m, i, Y) and v < fdp(m, i, Y) else 0)
@table(fnX, fnY, 5, fn)
def fErr(X: Nat, Y: Nat, m: Nat, i: Nat) -> Real:
    return sum(fXB(m, i, X, g) * fPB(Y, g) for g in range(fgn)) * (1 / frx(i)**fdx(m, i, Y) + 1 / frp(Y)**fdp(m, i, Y)) + sum(sum(abs(fC(m, i, X, Y, v, u)) * (dl(fS(Y), u) + dl(fS(Y), v)) for u in range(fdx(m, i, Y))) for v in range(fdp(m, i, Y)))
@table(fnX, fnY, fn)
def fgsh(X: Nat, Y: Nat, i: Nat) -> Real:
    return sum(sum(((fErr(X, Y, m, i) if j + 2 == i + m else 0) + (fErr(X, Y, m, j) if i + 2 == j + m else 0)) / 2 for m in range(5)) for j in range(fn))
@table(fnY, fSM, fDX)
def fpu(Y: Nat, k: Nat, u: Nat) -> Real:
    return nd(fS(Y), k)**u
@table(fnY, fSM, fDP)
def fpv(Y: Nat, k: Nat, v: Nat) -> Real:
    return nd(fS(Y), k)**v
@table(fnX, fnY, fSM, 5, fn, fDP)
def fCx(X: Nat, Y: Nat, k: Nat, m: Nat, i: Nat, v: Nat) -> Real:
    return sum(fC(m, i, X, Y, v, u) * fpu(Y, k, u) for u in range(fdx(m, i, Y)))
def frk_() -> Nat: ...
frk = frk_()
def fYC_() -> Nat: ...
fYC = fYC_()
def fSC_() -> Nat: ...
fSC = fSC_()
def fvec(X: Nat, Y: Nat, k: Nat, l: Nat, r: Nat, i: Nat) -> Real: ...
@table(fnX, fYC, fSC, fSC, fn, fn)
def fGc(X: Nat, Y: Nat, k: Nat, l: Nat, i: Nat, j: Nat) -> Real:
    return sum(fvec(X, Y, k, l, r, i) * fvec(X, Y, k, l, r, j) for r in range(frk)) + (1 / 17179869184 if i == j else 0)
def fGm(X: Nat, Y: Nat, k: Nat, l: Nat, i: Nat, j: Nat) -> Real:
    return ((4 - k % 4) * (4 - l % 4) * fGc(X, Y, k // 4, l // 4, i, j) + (4 - k % 4) * (l % 4) * fGc(X, Y, k // 4, (l + 3) // 4, i, j) + (k % 4) * (4 - l % 4) * fGc(X, Y, (k + 3) // 4, l // 4, i, j) + (k % 4) * (l % 4) * fGc(X, Y, (k + 3) // 4, (l + 3) // 4, i, j) if Y < fYC else (1 / 17179869184 if i == j else 0))
def fVal(X: Nat, Y: Nat, k: Nat, l: Nat, m: Nat, i: Nat) -> Real:
    return fc0(m) + sum(fCx(X, Y, k, m, i, v) * fpv(Y, l, v) for v in range(fdp(m, i, Y)))
def fkin(X: Nat, Y: Nat, k: Nat, l: Nat, i: Nat) -> Real:
    return min(2 * pi**2 * ((fxc(i, X) + fh * nd(fS(Y), k))**2 - (fh / fS(Y))**2 + (fPm(Y) + fPh(Y) * nd(fS(Y), l))), fK)
assert all(all(all(all(psd(fn, lambda i, j: fGm(X, Y, k, l, i, j)) and psd(fn, lambda i, j: fGm(X, Y, k, l, i, j) + (sum((fVal(X, Y, k, l, m, i) if j + 2 == i + m else 0) for m in range(5)) + (fkin(X, Y, k, l, i) - fgsh(X, Y, i) if i == j else 0))) for l in range(fS(Y) + 1)) for k in range(fS(Y) + 1)) for Y in range(fnY)) for X in range(fnX))
fT = sum(sum(sum(sum(sum(sum(sum(fGm(X, Y, k + a, l + b, i, i) for b in range(2)) for a in range(2)) for i in range(fn)) for l in range(fS(Y))) for k in range(fS(Y))) * (fh / fS(Y) * (pi * (fPh(Y) / fS(Y)))) for Y in range(fnY)) for X in range(fnX))
assert 0 < fnt and 0.095024 < show(fval(fT))
assert fns <= fnb

# Upper bound on the energy in the field 0.
def UM_() -> Nat: ...
UM = UM_()
def UnG_() -> Nat: ...
UnG = UnG_()
def UG0_() -> Nat: ...
UG0 = UG0_()
def Ung_() -> Nat: ...
Ung = Ung_()
def Usea(x: Nat, y: Nat, z: Nat) -> Nat: ...
def Uraw(x: Nat, m: Nat) -> Real: ...
def Ub_(g: Nat, w: Nat) -> Real: ...
@table(Ung)
def Ub(g: Nat) -> Real:
    return max(1 / 1000000000000, sum(Ub_(g, w) for w in range(5)))
def Uc_(g: Nat, w: Nat) -> Real: ...
@table(Ung)
def Uc(g: Nat) -> Real:
    return max(1 / 1000000000000, sum(Uc_(g, w) for w in range(5)))
def Ua0_(w: Nat) -> Real: ...
Ua0 = max(1 / 1000000000000, sum(Ua0_(w) for w in range(5)))
def Unn(x: Nat) -> Real:
    return sum(Uraw(x, k)**2 for k in range(UnG))
@table(UM, UnG)
def Uu(x: Nat, m: Nat) -> Real:
    return Uraw(x, m) / sqrt(Unn(x))
assert 0 < UM and 1 < UnG and all(0 < Unn(x) for x in range(UM)) and 2 * sum(sum(sum((real(1) if Usea(x, y, z) == 1 else 0) for z in range(UM)) for y in range(UM)) for x in range(UM)) == real(UM)**3
def UkPB_() -> Nat: ...
UkPB = UkPB_()
def UkPD_() -> Nat: ...
UkPD = UkPD_()
def UkPe(X: Nat) -> Real: ...
@table(Ung + 1)
def UkPa(i: Nat) -> Real:
    return (Ua0 if i == 0 else (Ub(i - 1) / qq)**2)
@table(Ung + 1)
def UkPc(i: Nat) -> Real:
    return (1 if i == 0 else -Uc(i - 1))
@table(UkPB)
def UkPm(X: Nat) -> Real:
    return (UkPe(X + 1) + UkPe(X)) / 2
@table(UkPB)
def UkPh(X: Nat) -> Real:
    return (UkPe(X + 1) - UkPe(X)) / 2
@table(UkPB, Ung + 1)
def UkPx(X: Nat, i: Nat) -> Real:
    return UkPc(i) * exp(-UkPa(i) * UkPm(X))
@table(UkPB, Ung + 1)
def UkPy(X: Nat, i: Nat) -> Real:
    return -UkPa(i) * UkPh(X)
@table(UkPB, UkPD)
def UkPo(X: Nat, d: Nat) -> Real:
    return sum(UkPx(X, i) * (ec(UkPy(X, i), d) * (1 if i == 0 else UkPm(X) - d / UkPa(i))) for i in range(Ung + 1))
@table(UkPB)
def UkPr(X: Nat) -> Real:
    return sum(abs(UkPx(X, i)) * (pl(i, abs(UkPm(X)) + abs(UkPh(X) * 8)) * exp(abs(UkPy(X, i)) * 8)) for i in range(Ung + 1)) / real(8)**UkPD + sum(abs(UkPo(X, i)) * dl(2000, i) for i in range(UkPD))
@table(2001, UkPD)
def UkPu(k: Nat, i: Nat) -> Real:
    return nd(2000, k)**i
assert 0 < Ung + 1 and 0 == 0 and UkPe(0) <= 0 and 0 < UkPe(UkPB) and all(i == 0 or UkPa(0) + 1 / UkPe(UkPB) <= UkPa(i) and 0 < UkPa(i) for i in range(Ung + 1)) and sum(abs(UkPc(i)) * (exp(-UkPa(i) * UkPe(UkPB)) * pl(i, UkPe(UkPB))) for i in range(Ung + 1)) <= 2 * (UkPc(0) * exp(-UkPa(0) * UkPe(UkPB))) and all(all(UkPr(X) <= sum(UkPo(X, i) * UkPu(k, i) for i in range(UkPD)) for k in range(2001)) for X in range(UkPB))
@table(UM, UM, 2 * UnG)
def Ucor(x: Nat, y: Nat, m: Nat) -> Real:
    return sum(sum((Uu(x, a) * Uu(y, b) if b + UnG - a == m else 0) for b in range(UnG)) for a in range(UnG))
def Uk1(z: Real, c: Nat) -> Real:
    return ((real(c) + 1) / UM + (z - 1 / 2))**3 / 3 - (c / UM + (z - 1 / 2))**3 / 3
UKin = sum(sum(sum(sum((2 * (2 * pi * qq * Uu(x, m) / UM)**2 * (Uk1(real(m) - UG0, x) + Uk1(0, y) + Uk1(0, z)) if Usea(x, y, z) == 1 else 0) for z in range(UM)) for y in range(UM)) for x in range(UM)) for m in range(UnG))
@table(2 * UnG)
def Urr(m: Nat) -> Real:
    return sum(sum(sum((Ucor(x, x, m) if Usea(x, y, z) == 1 else 0) for z in range(UM)) for y in range(UM)) for x in range(UM)) / real(UM)**3
@table(Ung, UM, UM)
def UA0(g: Nat, x: Nat, X: Nat) -> Real:
    return AA(UM, Ub(g), 0, x, X)
@table(Ung, UM, UM)
def UA1(g: Nat, x: Nat, X: Nat) -> Real:
    return sum(Uc(g) * Ucor(x, X, m)**2 * AA(UM, Ub(g), real(m) - UnG, x, X) for m in range(2 * UnG))
def UXg(g: Nat, X: Nat) -> Real:
    @table(UM, UM)
    def t1(Y: Nat, z: Nat) -> Real:
        return sum((UA0(g, z, Z) if Usea(X, Y, Z) == 1 else 0) for Z in range(UM))
    @table(UM, UM)
    def t2(y: Nat, z: Nat) -> Real:
        return sum(UA0(g, y, Y) * t1(Y, z) for Y in range(UM))
    return sum(sum(sum((UA1(g, x, X) * t2(y, z) if Usea(x, y, z) == 1 else 0) for z in range(UM)) for y in range(UM)) for x in range(UM))
UXc = sum(sum(UXg(g, X) for X in range(UM)) for g in range(Ung))
Uval = 1 / 2 * UKin + ((Ua0 * (2 * (rho * (2 * real(UnG) * (real(UnG) * UnG)) + rho)) + (2 * (rho * sum((0 if m == UnG else abs((1 + (-1)**(m + UnG)) * Urr(m) / ((real(m) - UnG) * qq))) for m in range(2 * UnG))**2) - rho * (2 * UXc))) / (2 * pi) - 0 * ((Urr(UnG + 1) + Urr(UnG - 1)) / 2))
assert show(Uval) < 0.648028

# Upper bound on the energy in the field 4.
def VM_() -> Nat: ...
VM = VM_()
def VnG_() -> Nat: ...
VnG = VnG_()
def VG0_() -> Nat: ...
VG0 = VG0_()
def Vng_() -> Nat: ...
Vng = Vng_()
def Vsea(x: Nat, y: Nat, z: Nat) -> Nat: ...
def Vraw(x: Nat, m: Nat) -> Real: ...
def Vb_(g: Nat, w: Nat) -> Real: ...
@table(Vng)
def Vb(g: Nat) -> Real:
    return max(1 / 1000000000000, sum(Vb_(g, w) for w in range(5)))
def Vc_(g: Nat, w: Nat) -> Real: ...
@table(Vng)
def Vc(g: Nat) -> Real:
    return max(1 / 1000000000000, sum(Vc_(g, w) for w in range(5)))
def Va0_(w: Nat) -> Real: ...
Va0 = max(1 / 1000000000000, sum(Va0_(w) for w in range(5)))
def Vnn(x: Nat) -> Real:
    return sum(Vraw(x, k)**2 for k in range(VnG))
@table(VM, VnG)
def Vu(x: Nat, m: Nat) -> Real:
    return Vraw(x, m) / sqrt(Vnn(x))
assert 0 < VM and 1 < VnG and all(0 < Vnn(x) for x in range(VM)) and 2 * sum(sum(sum((real(1) if Vsea(x, y, z) == 1 else 0) for z in range(VM)) for y in range(VM)) for x in range(VM)) == real(VM)**3
def VkPB_() -> Nat: ...
VkPB = VkPB_()
def VkPD_() -> Nat: ...
VkPD = VkPD_()
def VkPe(X: Nat) -> Real: ...
@table(Vng + 1)
def VkPa(i: Nat) -> Real:
    return (Va0 if i == 0 else (Vb(i - 1) / qq)**2)
@table(Vng + 1)
def VkPc(i: Nat) -> Real:
    return (1 if i == 0 else -Vc(i - 1))
@table(VkPB)
def VkPm(X: Nat) -> Real:
    return (VkPe(X + 1) + VkPe(X)) / 2
@table(VkPB)
def VkPh(X: Nat) -> Real:
    return (VkPe(X + 1) - VkPe(X)) / 2
@table(VkPB, Vng + 1)
def VkPx(X: Nat, i: Nat) -> Real:
    return VkPc(i) * exp(-VkPa(i) * VkPm(X))
@table(VkPB, Vng + 1)
def VkPy(X: Nat, i: Nat) -> Real:
    return -VkPa(i) * VkPh(X)
@table(VkPB, VkPD)
def VkPo(X: Nat, d: Nat) -> Real:
    return sum(VkPx(X, i) * (ec(VkPy(X, i), d) * (1 if i == 0 else VkPm(X) - d / VkPa(i))) for i in range(Vng + 1))
@table(VkPB)
def VkPr(X: Nat) -> Real:
    return sum(abs(VkPx(X, i)) * (pl(i, abs(VkPm(X)) + abs(VkPh(X) * 8)) * exp(abs(VkPy(X, i)) * 8)) for i in range(Vng + 1)) / real(8)**VkPD + sum(abs(VkPo(X, i)) * dl(2000, i) for i in range(VkPD))
@table(2001, VkPD)
def VkPu(k: Nat, i: Nat) -> Real:
    return nd(2000, k)**i
assert 0 < Vng + 1 and 0 == 0 and VkPe(0) <= 0 and 0 < VkPe(VkPB) and all(i == 0 or VkPa(0) + 1 / VkPe(VkPB) <= VkPa(i) and 0 < VkPa(i) for i in range(Vng + 1)) and sum(abs(VkPc(i)) * (exp(-VkPa(i) * VkPe(VkPB)) * pl(i, VkPe(VkPB))) for i in range(Vng + 1)) <= 2 * (VkPc(0) * exp(-VkPa(0) * VkPe(VkPB))) and all(all(VkPr(X) <= sum(VkPo(X, i) * VkPu(k, i) for i in range(VkPD)) for k in range(2001)) for X in range(VkPB))
@table(VM, VM, 2 * VnG)
def Vcor(x: Nat, y: Nat, m: Nat) -> Real:
    return sum(sum((Vu(x, a) * Vu(y, b) if b + VnG - a == m else 0) for b in range(VnG)) for a in range(VnG))
def Vk1(z: Real, c: Nat) -> Real:
    return ((real(c) + 1) / VM + (z - 1 / 2))**3 / 3 - (c / VM + (z - 1 / 2))**3 / 3
VKin = sum(sum(sum(sum((2 * (2 * pi * qq * Vu(x, m) / VM)**2 * (Vk1(real(m) - VG0, x) + Vk1(0, y) + Vk1(0, z)) if Vsea(x, y, z) == 1 else 0) for z in range(VM)) for y in range(VM)) for x in range(VM)) for m in range(VnG))
@table(2 * VnG)
def Vrr(m: Nat) -> Real:
    return sum(sum(sum((Vcor(x, x, m) if Vsea(x, y, z) == 1 else 0) for z in range(VM)) for y in range(VM)) for x in range(VM)) / real(VM)**3
@table(Vng, VM, VM)
def VA0(g: Nat, x: Nat, X: Nat) -> Real:
    return AA(VM, Vb(g), 0, x, X)
@table(Vng, VM, VM)
def VA1(g: Nat, x: Nat, X: Nat) -> Real:
    return sum(Vc(g) * Vcor(x, X, m)**2 * AA(VM, Vb(g), real(m) - VnG, x, X) for m in range(2 * VnG))
def VXg(g: Nat, X: Nat) -> Real:
    @table(VM, VM)
    def t1(Y: Nat, z: Nat) -> Real:
        return sum((VA0(g, z, Z) if Vsea(X, Y, Z) == 1 else 0) for Z in range(VM))
    @table(VM, VM)
    def t2(y: Nat, z: Nat) -> Real:
        return sum(VA0(g, y, Y) * t1(Y, z) for Y in range(VM))
    return sum(sum(sum((VA1(g, x, X) * t2(y, z) if Vsea(x, y, z) == 1 else 0) for z in range(VM)) for y in range(VM)) for x in range(VM))
VXc = sum(sum(VXg(g, X) for X in range(VM)) for g in range(Vng))
Vval = 1 / 2 * VKin + ((Va0 * (2 * (rho * (2 * real(VnG) * (real(VnG) * VnG)) + rho)) + (2 * (rho * sum((0 if m == VnG else abs((1 + (-1)**(m + VnG)) * Vrr(m) / ((real(m) - VnG) * qq))) for m in range(2 * VnG))**2) - rho * (2 * VXc))) / (2 * pi) - 4 * ((Vrr(VnG + 1) + Vrr(VnG - 1)) / 2))
assert show(Vval) < 0.278001
```

The certificate's arrays, by value or by size: znG_ = 17; znA_ = 6; zns_ = 28; znb_ = 42; znh_ = 16; znt_ = 1; znJ_ = 7; zng_ = 7; znm_ = 5; znZ_ = 105; zal_ = [6.31654681669719, -4.385946603593758e-19, -4.016288328333105e-35, 8.548949305850659e-53, 9.240848720643179e-69]; zeps_ = [3.947841760435743e-05, 3.005143444371982e-21, 8.334052286474563e-38, -3.0180925946080854e-55, -3.7627267245086903e-72]; zkp_ = [49.348022005446786, 0.0, 0.0, 0.0, 0.0]; zs_: 42 × 5; zl_: 42 × 5; zbe_: 5 × 5; zo_: 42 × 5; zga_: 7 × 5; zG_: 17 × 5; ztl_ = [[0.0, 0.0, 0.0, 0.0, 0.0]]; zfc_: 2 × 42 × 6 × 5; zhc_: 5 × 1 × 16 × 5; zmc_: 7 × 5 × 5; zZ_: 105 × 5 × 5; zwc_: 2 × 7 × 7 × 5; ztw_ = [0.0019210280951317453, 0.0, 0.0, 0.0, 0.0]; zgram_ = [1.815601447951429e-06, 0.0, 0.0, 0.0, 0.0]; za0_ = [0.007895683520871487, 0.0, 0.0, 0.0, 0.0]; zgr_: 28 × 5; zrc_: 2 × 28 × 5; zmu_ = [9.935538170698113, 0.0, 0.0, 0.0, 0.0]; zaE_: 44 × 5; zcE_: 44 × 5; zaI_: 46 × 5; zcI_: 46 × 5; znr_ = 28; znE_ = 44; znI_ = 46; zkGe: 38; zkGB_ = 37; zkGD_ = 40; zkEe: 85; zkEB_ = 84; zkED_ = 64; zkIe: 73; zkIB_ = 72; zkID_ = 54; zkwe: 40; zkwB_ = 39; zkwD_ = 60; zkre: 72; zkrB_ = 71; zkrD_ = 60; zkMe: 56; zkMB_ = 55; zkMD_ = 48; zkPe: 50; zkPB_ = 49; zkPD_ = 48; zn_ = 12; znX_ = 8; znY_ = 20; zDX_ = 61; zDP_ = 48; zSM_ = 81; zeP: 21; zS = [80, 80, 80, 80, 80, 80, 80, 80, 80, 80, 32, 32, 32, 32, 32, 32, 12, 12, 12, 12]; zdx: 5 × 12 × 20; zdp: 5 × 12 × 20; zrx_: 12 × 5; zrp_: 20 × 5; zrk_ = 5; zYC_ = 19; zSC_ = 21; zvec: 8 × 19 × 21 × 21 × 5 × 12; fnG_ = 12; fnA_ = 6; fns_ = 33; fnb_ = 36; fnh_ = 14; ….

The calls to `show` printed:

```text
[1.815419905960832944940505e-6 +/- 1.13e-31]
[0.5115058923782661296040955 +/- 2.75e-26]
[1.406855249594998975244869e-6 +/- 3.40e-31]
[0.09502539054040851340248401 +/- 4.29e-27]
[0.6480272243432409351518496 +/- 8.06e-27]
[0.2780000297061323036796724 +/- 4.31e-26]
```

## Proof

Comments that start with `-->` or `/->` are Lean's own output: what is new in the first goal and its hypotheses before the next tactic, apart from very long entries. In them, … is a subterm that hasn't changed since that goal or hypothesis was last shown.

```lean
open MeasureTheory Real Finset Filter Topology
open scoped RealInnerProductSpace
noncomputable section
set_option maxHeartbeats 1000000
--B
def nrm (a : ℝ) : ℝ := √(π / a) ^ 3
def gs (a : ℝ) (x : Space) : ℝ := nrm a * rexp (-(π ^ 2 / a) * ‖x‖ ^ 2)
lemma nrm_nn (a) : 0 ≤ nrm a := by unfold nrm; positivity
lemma gs_nn (a x) : 0 ≤ gs a x := by unfold gs nrm; /-> ⊢ 0 ≤ √(π / a) ^ 3 * rexp (-(π ^ 2 / a) * ‖x‖ ^ 2) -/ positivity
@[fun_prop] lemma gs_cont (a) : Continuous (gs a) := by unfold gs; fun_prop
lemma gs_neg (a x) : gs a (-x) = gs a x := by simp [gs]
lemma gs_comm (a x y) : gs a (x - y) = gs a (y - x) := by rw [← gs_neg, neg_sub]
lemma gs_zero (a) : gs a 0 = nrm a := by simp [gs]
lemma ex_le {a K : ℝ} (h : 0 ≤ a) (hK : 0 ≤ K) : rexp (-a * K) ≤ 1 := by
  rw [exp_le_one_iff]; nlinarith
lemma gs_le {a} (h : 0 < a) (x) : gs a x ≤ nrm a :=
  mul_le_of_le_one_right (nrm_nn a) (ex_le (by positivity) (by positivity))
lemma nrm_mul {a b c d : ℝ} (ha : 0 < a) (hc : 0 < c) (h : a * b = c * d) :
    nrm a * nrm b = nrm c * nrm d := by
  unfold nrm
  --> ⊢ √(π / a) ^ 3 * √(π / b) ^ 3 = √(π / c) ^ 3 * √(π / d) ^ 3
  rw [← mul_pow, ← mul_pow, ← sqrt_mul (by positivity), ← sqrt_mul (by positivity),
    div_mul_div_comm, div_mul_div_comm, h]
lemma ex_int {a : ℝ} (h : 0 < a) : Integrable fun x : Space => rexp (-a * ‖x‖ ^ 2) := by
  have := (GaussianFourier.integrable_cexp_neg_mul_sq_norm_add (V := Space) (b := a) h 0 0).norm
  simpa [Complex.norm_exp, ← Complex.ofReal_pow] using this
lemma gs_int {a} (h : 0 < a) : Integrable (gs a) := (ex_int (by positivity)).const_mul _
lemma int_bdd {X} [MeasurableSpace X] [TopologicalSpace X] [OpensMeasurableSpace X] {μ : Measure X}
    {f g : X → ℝ} (h : Integrable f μ) (hg : Continuous g) (C) (hb : ∀ x, |g x| ≤ C) :
    Integrable (fun x => f x * g x) μ := h.mul_bdd hg.aestronglyMeasurable (.of_forall hb)
lemma int_cos {X} [MeasurableSpace X] [TopologicalSpace X] [OpensMeasurableSpace X] {μ : Measure X}
    {f g : X → ℝ} (h : Integrable f μ) (hg : Continuous g) :
    Integrable (fun x => f x * cos (g x)) μ := int_bdd h (by fun_prop) 1 fun _ => abs_cos_le_one _

lemma GI0 {a} (h : 0 < a) (y : Space) (φ) :
    ∫ x : Space, rexp (-a * ‖x‖ ^ 2) * cos (2 * π * ⟪x, y⟫ + φ) = gs a y * cos φ := by
  have h1 := GaussianFourier.integral_cexp_neg_mul_sq_norm_add (V := Space) (b := a) h (2 * π * Complex.I) y
  --> h1 : ∫ (v : Space), Complex.exp (-↑a * ↑‖v‖ ^ 2 + 2 * ↑π * Complex.I * ↑⟪y, v⟫) = (↑π / ↑a) ^ (↑(Module.finrank ℝ Space) / 2) * Complex.exp ((2 * ↑π * Complex.I) ^ 2 * ↑‖y‖ ^ 2 / (4 * ↑a))
  have h2 := (GaussianFourier.integrable_cexp_neg_mul_sq_norm_add (V := Space) (b := a) h (2 * π * Complex.I) y).mul_const (Complex.exp (φ * Complex.I))
  --> h2 : Integrable (fun x => Complex.exp (-↑a * ↑‖x‖ ^ 2 + 2 * ↑π * Complex.I * ↑⟪y, x⟫) * Complex.exp (↑φ * Complex.I)) volume
  have h3 := integral_re h2
  --> h3 : ∫ (x : Space), RCLike.re (Complex.exp (-↑a * ↑‖x‖ ^ 2 + 2 * ↑π * Complex.I * ↑⟪y, x⟫) * Complex.exp (↑φ * Complex.I)) = RCLike.re (∫ (x : Space), Complex.exp (-↑a * ↑‖x‖ ^ 2 + 2 * ↑π * Complex.I * ↑⟪y, x⟫) * Complex.exp (↑φ * Complex.I))
  have e1 : ((π : ℂ) / a) ^ ((Module.finrank ℝ Space : ℂ) / 2) = (nrm a : ℝ) := by
    rw [nrm, sqrt_eq_rpow, ← rpow_natCast, ← rpow_mul (by positivity), Complex.ofReal_cpow (by positivity)]
    --> ⊢ (↑π / ↑a) ^ (↑(Module.finrank ℝ Space) / 2) = ↑(π / a) ^ ↑(1 / 2 * ↑3)
    norm_num
  have e2 : (2 * π * Complex.I) ^ 2 * (‖y‖ : ℂ) ^ 2 / (4 * a) = (-(π ^ 2 / a) * ‖y‖ ^ 2 : ℝ) := by
    push_cast; rw [mul_pow, Complex.I_sq]; /-> ⊢ (2 * ↑π) ^ 2 * -1 * ↑‖y‖ ^ 2 / (4 * ↑a) = -(↑π ^ 2 / ↑a) * ↑‖y‖ ^ 2 -/ ring
  rw [integral_mul_const, h1, e1, e2, ← Complex.ofReal_exp, ← Complex.ofReal_mul] at h3
  --> h3 : … = RCLike.re (↑(nrm a * rexp (-(π ^ 2 / a) * ‖y‖ ^ 2)) * Complex.exp (↑φ * Complex.I))
  simp only [RCLike.re_to_complex, Complex.re_ofReal_mul, Complex.exp_ofReal_mul_I_re] at h3
  --> h3 : ∫ (x : Space), ….re = nrm a * rexp (-(π ^ 2 / a) * ‖y‖ ^ 2) * cos φ
  rw [gs, ← h3]; congr 1; ext x
  --> x : Space
  --> ⊢ … = (Complex.exp (-↑a * ↑‖x‖ ^ 2 + 2 * ↑π * Complex.I * ↑⟪y, x⟫) * Complex.exp (↑φ * Complex.I)).re
  rw [← Complex.exp_add, Complex.exp_re]; /-> ⊢ … = rexp (-↑a * ↑‖x‖ ^ 2 + 2 * ↑π * Complex.I * ↑⟪y, x⟫ + ↑φ * Complex.I).re * cos (-↑a * ↑‖x‖ ^ 2 + 2 * ↑π * Complex.I * ↑⟪y, x⟫ + ↑φ * Complex.I).im -/ simp [← Complex.ofReal_pow, real_inner_comm]

lemma GI1 {a} (h : 0 < a) (m y : Space) (φ) :
    ∫ x : Space, gs a (x - m) * cos (2 * π * ⟪x, y⟫ + φ) = rexp (-a * ‖y‖ ^ 2) * cos (2 * π * ⟪m, y⟫ + φ) := by
  rw [← integral_add_right_eq_self _ m]
  --> ⊢ ∫ (x : Space), gs a (x + m - m) * cos (2 * π * ⟪x + m, y⟫ + φ) ∂volume = …
  simp only [add_sub_cancel_right, gs, mul_assoc (nrm a), inner_add_left, mul_add, add_assoc]
  --> ⊢ ∫ (x : Space), nrm a * (rexp (-(π ^ 2 / a) * ‖x‖ ^ 2) * cos (2 * π * ⟪x, y⟫ + (2 * π * ⟪m, y⟫ + φ))) ∂volume = …
  rw [integral_const_mul, GI0 (by positivity), gs, ← mul_assoc, ← mul_assoc,
    nrm_mul h pi_pos (d := π) (by field_simp)]
  --> ⊢ nrm π * nrm π * rexp (-(π ^ 2 / (π ^ 2 / a)) * ‖y‖ ^ 2) * cos (2 * π * ⟪m, y⟫ + φ) = …
  simp [nrm]
lemma gs_one {a} (h : 0 < a) : ∫ x, gs a x = 1 := by simpa using GI1 h 0 0 0
lemma gs_one' {a} (h : 0 < a) (y) : ∫ x, gs a (y - x) = 1 := by
  rw [integral_sub_left_eq_self (gs a), gs_one h]

macro "vec" : tactic => `(tactic| simp only [norm_sub_sq_real, norm_add_sq_real, norm_smul, norm_neg, mul_pow,
  Real.norm_eq_abs, sq_abs, real_inner_smul_left, real_inner_smul_right, inner_add_left, inner_add_right,
  inner_sub_left, inner_sub_right, inner_neg_left, inner_neg_right, real_inner_self_eq_norm_sq])

lemma GP {s A} (hs : 0 < s) (hA : 0 < A) (l : ℝ) (x y) : gs s x * gs A (y - l • x) =
    gs (A + l ^ 2 * s) y * gs (s * A / (A + l ^ 2 * s)) (x - (l * s / (A + l ^ 2 * s)) • y) := by
  have hD : 0 < A + l ^ 2 * s := by positivity
  unfold gs
  --> ⊢ nrm s * rexp (-(π ^ 2 / s) * ‖x‖ ^ 2) * (nrm A * rexp (-(π ^ 2 / A) * ‖y - l • x‖ ^ 2)) = nrm (A + l ^ 2 * s) * rexp (-(π ^ 2 / (A + l ^ 2 * s)) * ‖y‖ ^ 2) * (nrm (s * A / (A + l ^ 2 * s)) * rexp (-(π ^ 2 / (s * A / (A + l ^ 2 * s))) * ‖x - (l * s / (A + l ^ 2 * s)) • y‖ ^ 2))
  rw [mul_mul_mul_comm, mul_mul_mul_comm (nrm (A + _)), ← exp_add, ← exp_add]
  --> ⊢ nrm s * nrm A * rexp (-(π ^ 2 / s) * ‖x‖ ^ 2 + -(π ^ 2 / A) * ‖y - l • x‖ ^ 2) = nrm (A + l ^ 2 * s) * nrm (s * A / (A + l ^ 2 * s)) * rexp (-(π ^ 2 / (A + l ^ 2 * s)) * ‖y‖ ^ 2 + … * …)
  congr 1
  --> ⊢ nrm s * nrm A = nrm (A + l ^ 2 * s) * nrm (s * A / (A + l ^ 2 * s))
  · exact nrm_mul hs hD (by field_simp)
  --> ⊢ rexp (-(π ^ 2 / s) * ‖x‖ ^ 2 + -(π ^ 2 / A) * ‖y - l • x‖ ^ 2) = rexp (-(π ^ 2 / (A + l ^ 2 * s)) * ‖y‖ ^ 2 + -(π ^ 2 / (s * A / (A + l ^ 2 * s))) * ‖x - (l * s / (A + l ^ 2 * s)) • y‖ ^ 2)
  · congr 1; vec; rw [real_inner_comm x y]; field_simp; /-> ⊢ (-(‖x‖ ^ 2 * A) + -(s * (‖y‖ ^ 2 - 2 * l * ⟪x, y⟫ + ‖x‖ ^ 2 * l ^ 2))) * (A + s * l ^ 2) = -(s * A * ‖y‖ ^ 2) + -((A + s * l ^ 2) * (‖x‖ ^ 2 * (A + s * l ^ 2) - s * 2 * l * ⟪x, y⟫) + s ^ 2 * ‖y‖ ^ 2 * l ^ 2) -/ ring
lemma GP0 {s A} (hs : 0 < s) (hA : 0 < A) (l : ℝ) (x) : gs s x * gs A (l • x) =
    nrm (A + l ^ 2 * s) * gs (s * A / (A + l ^ 2 * s)) x := by
  simpa [gs_neg, gs_zero] using GP hs hA l x 0
lemma GC {s A} (hs : 0 < s) (hA : 0 < A) (l : ℝ) (y) :
    ∫ x, gs s x * gs A (y - l • x) = gs (A + l ^ 2 * s) y := by
  simp_rw [GP hs hA]
  --> ⊢ ∫ (x : Space), gs (A + l ^ 2 * s) y * gs (s * A / (A + l ^ 2 * s)) (x - (l * s / (A + l ^ 2 * s)) • y) = gs (A + l ^ 2 * s) y
  rw [integral_const_mul, integral_sub_right_eq_self (gs _), gs_one (by positivity), mul_one]

/-- `f` is integrable, with integral `v`. -/
def HI {X} [MeasurableSpace X] (μ : Measure X) (f : X → ℝ) (v : ℝ) : Prop := Integrable f μ ∧ ∫ x, f x ∂μ = v
section
variable {X : Type*} [MeasurableSpace X] {μ : Measure X} {f g : X → ℝ} {v w : ℝ}
lemma MeasureTheory.Integrable.hi (h : Integrable f μ) : HI μ f (∫ x, f x ∂μ) := ⟨h, rfl⟩
lemma HI.add (h : HI μ f v) (k : HI μ g w) : HI μ (fun x => f x + g x) (v + w) :=
  ⟨h.1.add k.1, by rw [integral_add h.1 k.1, h.2, k.2]⟩
lemma HI.sub (h : HI μ f v) (k : HI μ g w) : HI μ (fun x => f x - g x) (v - w) :=
  ⟨h.1.sub k.1, by rw [integral_sub h.1 k.1, h.2, k.2]⟩
lemma HI.mul (c) (h : HI μ f v) : HI μ (fun x => c * f x) (c * v) :=
  ⟨h.1.const_mul c, by rw [integral_const_mul, h.2]⟩
lemma HI.mulr (c) (h : HI μ f v) : HI μ (fun x => f x * c) (v * c) :=
  ⟨h.1.mul_const c, by rw [integral_mul_const, h.2]⟩
lemma HI.sum {ι} {s : Finset ι} {f : ι → X → ℝ} {v : ι → ℝ} (h : ∀ i ∈ s, HI μ (f i) (v i)) :
    HI μ (fun x => ∑ i ∈ s, f i x) (∑ i ∈ s, v i) := …  -- left out, as it's much like another proof
lemma HI.le (h : HI μ f v) (k : HI μ g w) (e : ∀ x, f x ≤ g x) : v ≤ w := by
  rw [← h.2, ← k.2]; exact integral_mono h.1 k.1 e
lemma HI.eq (h : HI μ f v) (k : HI μ g w) (e : ∀ x, f x = g x) : v = w := by
  rw [← h.2, ← k.2]; simp only [e]
lemma HI.nn (h : HI μ f v) (e : ∀ x, 0 ≤ f x) : 0 ≤ v := by
  rw [← h.2]; exact integral_nonneg e
lemma HI.cg (h : HI μ f v) (e : ∀ x, g x = f x) : HI μ g v := by rwa [funext e]
lemma HI.val (h : HI μ f v) (e : w = v) : HI μ f w := by rwa [e]
lemma int_cg (e : ∀ x, f x = g x) : ∫ x, f x ∂μ = ∫ x, g x ∂μ := by simp only [e]
end
lemma gs_hi {a} (h : 0 < a) (y) : HI volume (fun x => gs a (y - x)) 1 :=
  ⟨(gs_int h).comp_sub_left y, gs_one' h y⟩
lemma ex_hi {a} (h : 0 < a) : HI volume (fun x : Space => rexp (-a * ‖x‖ ^ 2)) (nrm a) :=
  ⟨ex_int h, by simpa [gs_zero] using GI0 h 0 0⟩
lemma int_gs {f : Space → ℝ} {g : Space → Space} {a} (h : Integrable f) (ha : 0 < a) (hg : Continuous g) :
    Integrable fun x => f x * gs a (g x) :=
  int_bdd h (by fun_prop) (nrm a) fun x => by rw [abs_of_nonneg (gs_nn _ _)]; /-> ⊢ gs a (g x) ≤ nrm a -/ exact gs_le ha _

lemma G3 {s t A} (hs : 0 < s) (ht : 0 < t) (hA : 0 < A) (l : ℝ) (y z) :
    HI volume (fun x => gs s x * gs t (y - x) * gs A (z - l • x))
      (gs (t + s) y * gs (A + l ^ 2 * (s * t / (t + s))) (z - (l * (s / (t + s))) • y)) := by
  refine ⟨int_gs (int_gs (gs_int hs) ht (by fun_prop)) hA (by fun_prop), ?_⟩
  --> ⊢ ∫ (x : Space), … x = gs (t + s) y * …
  have := GP hs ht 1
  --> this : ∀ (x y : Space), gs s x * gs t (y - 1 • x) = gs (t + 1 ^ 2 * s) y * gs (s * t / (t + 1 ^ 2 * s)) (x - (1 * s / (t + 1 ^ 2 * s)) • y)
  simp only [one_smul, one_pow, one_mul] at this
  --> this : ∀ (x y : Space), gs s x * gs t (y - x) = gs (t + s) y * gs (s * t / (t + s)) (x - (s / (t + s)) • y)
  simp only [this, mul_assoc]
  --> ⊢ ∫ (x : Space), gs (t + s) y * (gs (s * t / (t + s)) (x - (s / (t + s)) • y) * gs A (z - l • x)) = …
  rw [integral_const_mul, ← integral_add_right_eq_self _ ((s / (t + s)) • y), ← GC (by positivity) hA]
  --> ⊢ gs (t + s) y * ∫ (x : Space), gs (s * t / (t + s)) (x + (s / (t + s)) • y - (s / (t + s)) • y) * gs A (z - l • (x + (s / (t + s)) • y)) ∂volume = gs (t + s) y * ∫ (x : Space), gs (s * t / (t + s)) x * gs A (z - (l * (s / (t + s))) • y - l • x)
  congr 2; ext x; /-> x : Space  ⊢ gs (s * t / (t + s)) (x + (s / (t + s)) • y - (s / (t + s)) • y) * gs A (z - l • (x + (s / (t + s)) • y)) = gs (s * t / (t + s)) x * gs A (z - (l * (s / (t + s))) • y - l • x) -/ congr 2 <;> module

def qf (A B C : ℝ) (u r : Space) : ℝ := rexp (-(π ^ 2) * (A * ‖u‖ ^ 2 - 2 * B * ⟪u, r⟫ + C * ‖r‖ ^ 2))
lemma qf_hi {A} (h : 0 < A) (B C r) : HI volume (fun u => qf A B C u r)
    (nrm (π ^ 2 * A) * rexp (-(π ^ 2 * ((A * C - B * B) / A)) * ‖r‖ ^ 2)) := by
  have k := ex_hi (a := π ^ 2 * A) (by positivity)
  --> k : HI volume (fun x => rexp (-(π ^ 2 * A) * ‖x‖ ^ 2)) (nrm (π ^ 2 * A))
  refine (HI.mulr _ ⟨k.1.comp_sub_right ((B / A) • r), (integral_sub_right_eq_self (fun x : Space => rexp (-(π ^ 2 * A) * ‖x‖ ^ 2)) _).trans k.2⟩).cg fun u => ?_
  --> u : Space
  --> ⊢ qf A B C u r = rexp (-(π ^ 2 * A) * ‖u - (B / A) • r‖ ^ 2) * rexp (-(π ^ 2 * ((A * C - B * B) / A)) * ‖r‖ ^ 2)
  rw [qf, ← exp_add]; congr 1; vec; field_simp; /-> ⊢ -(A * (A * ‖u‖ ^ 2 - 2 * B * ⟪u, r⟫ + C * ‖r‖ ^ 2)) = -(A * (A * ‖u‖ ^ 2 - 2 * B * ⟪u, r⟫) + B ^ 2 * ‖r‖ ^ 2) + -(‖r‖ ^ 2 * (A * C - B ^ 2)) -/ ring
lemma qf_hi2 {A D} (h : 0 < A) (hD : 0 < D) :
    HI volume (fun r : Space => nrm (π ^ 2 * A) * rexp (-(π ^ 2 * (D / A)) * ‖r‖ ^ 2)) (1 / (D * √D) / π ^ 3) := by
  refine ((ex_hi (by positivity)).mul _).val ?_
  --> ⊢ 1 / (D * √D) / π ^ 3 = nrm (π ^ 2 * A) * nrm (π ^ 2 * (D / A))
  rw [nrm, nrm, ← mul_pow, ← sqrt_mul (by positivity),
    show π / (π ^ 2 * A) * (π / (π ^ 2 * (D / A))) = (π ^ 2 * D)⁻¹ by field_simp, sqrt_inv, sqrt_mul (by positivity), sqrt_sq pi_pos.le]
  --> ⊢ 1 / (D * √D) / π ^ 3 = (π * √D)⁻¹ ^ 3
  field_simp; /-> ⊢ √D ^ 2 = D -/ rw [sq_sqrt hD.le]

def e0 : Space := EuclideanSpace.single 0 1
@[simp] lemma in_e0 (x : Space) : ⟪x, e0⟫ = x 0 := by simp [e0, EuclideanSpace.inner_single_right]
@[simp] lemma e0_in (x : Space) : ⟪e0, x⟫ = x 0 := by rw [real_inner_comm, in_e0]
@[simp] lemma e0_norm : ‖e0‖ = 1 := by simp [e0]
@[simp] lemma e0_0 : e0 0 = 1 := by simp [e0]
@[simp] lemma e0_1 : e0 1 = 0 := by simp [e0]
@[simp] lemma e0_2 : e0 2 = 0 := by simp [e0]
def tg (a t : ℝ) (ξ : Space) : ℝ := rexp (-a * ‖ξ‖ ^ 2 + t * ξ 0)
@[fun_prop] lemma tg_cont (a t) : Continuous (tg a t) := by unfold tg; /-> ⊢ Continuous fun ξ => rexp (-a * ‖ξ‖ ^ 2 + t * ξ.ofLp 0) -/ fun_prop
lemma tg_mul (a t b s ξ) : tg a t ξ * tg b s ξ = tg (a + b) (t + s) ξ := by
  unfold tg; rw [← exp_add]; /-> ⊢ rexp (-a * ‖ξ‖ ^ 2 + t * ξ.ofLp 0 + (-b * ‖ξ‖ ^ 2 + s * ξ.ofLp 0)) = rexp (-(a + b) * ‖ξ‖ ^ 2 + (t + s) * ξ.ofLp 0) -/ ring_nf
lemma tg_eq {a} (h : 0 < a) (t ξ) : tg a t ξ = rexp (t ^ 2 / (4 * a)) * rexp (-a * ‖ξ - (t / (2 * a)) • e0‖ ^ 2) := by
  rw [tg, ← exp_add]; congr 1; vec; rw [in_e0, e0_norm]; field_simp; /-> ⊢ a * (-(a * ‖ξ‖ ^ 2) + t * ξ.ofLp 0) * 4 * 2 ^ 2 = t ^ 2 * 2 ^ 2 + -(4 * (a * 2 ^ 2 * (a * ‖ξ‖ ^ 2 - t * ξ.ofLp 0) + t ^ 2)) -/ ring
lemma tg_int {a} (h : 0 < a) (t) : Integrable (tg a t) := by
  rw [funext (tg_eq h t)]; /-> ⊢ Integrable (fun x => rexp (t ^ 2 / (4 * a)) * rexp (-a * ‖x - (t / (2 * a)) • e0‖ ^ 2)) volume -/ exact ((ex_int h).comp_sub_right _).const_mul _
def WW (a t : ℝ) (u : Space) (φ : ℝ) : ℝ := rexp (t ^ 2 / (4 * a)) * (gs a u * cos (π * t / a * u 0 + φ))
lemma WW_hi {a} (h : 0 < a) (t u φ) : HI volume (fun ξ => tg a t ξ * cos (2 * π * ⟪ξ, u⟫ + φ)) (WW a t u φ) := by
  refine ⟨int_cos (tg_int h t) (by fun_prop), ?_⟩
  --> ⊢ ∫ (x : Space), (fun ξ => tg a t ξ * cos (2 * π * ⟪ξ, u⟫ + φ)) x = WW a t u φ
  rw [WW, ← GI0 h, ← integral_const_mul, ← integral_add_right_eq_self _ ((t / (2 * a)) • e0)]
  --> ⊢ ∫ (x : Space), tg a t (x + (t / (2 * a)) • e0) * cos (2 * π * ⟪x + (t / (2 * a)) • e0, u⟫ + φ) ∂volume = ∫ (a_1 : Space), rexp (t ^ 2 / (4 * a)) * (rexp (-a * ‖a_1‖ ^ 2) * cos (2 * π * ⟪a_1, u⟫ + (π * t / a * u.ofLp 0 + φ)))
  refine int_cg fun x => ?_
  --> x : Space
  --> ⊢ … = rexp (t ^ 2 / (4 * a)) * (rexp (-a * ‖x‖ ^ 2) * cos (2 * π * ⟪x, u⟫ + (π * t / a * u.ofLp 0 + φ)))
  beta_reduce
  rw [tg_eq h, add_sub_cancel_right, mul_assoc]; congr 3; vec; rw [e0_in]; /-> ⊢ 2 * π * (⟪x, u⟫ + t / (2 * a) * u.ofLp 0) + φ = 2 * π * ⟪x, u⟫ + (π * t / a * u.ofLp 0 + φ) -/ ring
lemma WW0 (a u) : WW a 0 u 0 = gs a u := by simp [WW]
lemma gs_WW {s A} (hs : 0 < s) (hA : 0 < A) (l t : ℝ) (u φ) : gs s u * WW A t (l • u) φ =
    nrm (A + l ^ 2 * s) * rexp (t ^ 2 / (4 * (A + l ^ 2 * s))) *
      WW (s * A / (A + l ^ 2 * s)) (l * s * t / (A + l ^ 2 * s)) u φ := by
  have e1 : π * (l * s * t / (A + l ^ 2 * s)) / (s * A / (A + l ^ 2 * s)) * u 0 = π * t / A * (l • u) 0 := by
    simp only [PiLp.smul_apply, smul_eq_mul]; /-> ⊢ π * (l * s * t / (A + l ^ 2 * s)) / (s * A / (A + l ^ 2 * s)) * u.ofLp 0 = π * t / A * (l * u.ofLp 0) -/ field_simp
  have e2 : t ^ 2 / (4 * A) = t ^ 2 / (4 * (A + l ^ 2 * s)) + (l * s * t / (A + l ^ 2 * s)) ^ 2 / (4 * (s * A / (A + l ^ 2 * s))) := by
    field_simp
  rw [WW, WW, e1, e2, exp_add, mul_left_comm, ← mul_assoc (gs s u), GP0 hs hA]; /-> ⊢ … * rexp ((l * s * t / (A + l ^ 2 * s)) ^ 2 / (4 * (s * A / (A + l ^ 2 * s)))) * (nrm (A + l ^ 2 * s) * gs (s * A / (A + l ^ 2 * s)) u * cos (π * t / A * (l • u).ofLp 0 + φ)) = nrm (A + l ^ 2 * s) * rexp (t ^ 2 / (4 * (A + l ^ 2 * s))) * (rexp ((l * s * t / (A + l ^ 2 * s)) ^ 2 / (4 * (s * A / (A + l ^ 2 * s)))) * (gs (s * A / (A + l ^ 2 * s)) u * cos (π * t / A * (l • u).ofLp 0 + φ))) -/ ring

lemma gs_coul (x : Space) : ∫ a in Set.Ioi 0, gs a x = π / ‖x‖ := by
  rw [← integral_comp_rpow_Ioi _ (p := -2) (by norm_num)]
  --> ⊢ ∫ (x_1 : ℝ) in Set.Ioi 0, (|(-2)| * x_1 ^ (-2 - 1)) • gs (x_1 ^ (-2)) x = π / ‖x‖
  rw [setIntegral_congr_fun (g := fun s => 2 * √π ^ 3 * rexp (-(π * ‖x‖) ^ 2 * s ^ 2)) measurableSet_Ioi]
  --> ⊢ ∫ (x_1 : ℝ) in Set.Ioi 0, 2 * √π ^ 3 * rexp (-(π * ‖x‖) ^ 2 * x_1 ^ 2) ∂volume = π / ‖x‖
  · rw [integral_const_mul, integral_gaussian_Ioi, sqrt_div pi_pos.le, sqrt_sq (by positivity)]
    --> ⊢ 2 * √π ^ 3 * (√π / (π * ‖x‖) / 2) = π / ‖x‖
    have : √π ^ 4 = π ^ 2 := by rw [show 4 = 2 * 2 from rfl, pow_mul, sq_sqrt pi_pos.le]
    field_simp; /-> ⊢ √π ^ 4 / ‖x‖ = π ^ 2 / ‖x‖ -/ rw [this]
  --> ⊢ Set.EqOn (fun x_1 => …) (fun s => 2 * √π ^ 3 * rexp (-(π * ‖x‖) ^ 2 * s ^ 2)) (Set.Ioi 0)
  · intro s (hs : 0 < s)
    --> s : ℝ;  hs : 0 < s
    --> ⊢ (fun x_1 => (|(-2)| * x_1 ^ (-2 - 1)) • gs (x_1 ^ (-2)) x) s = (fun s => 2 * √π ^ 3 * rexp (-(π * ‖x‖) ^ 2 * s ^ 2)) s
    norm_num [gs, nrm, rpow_neg hs.le, sqrt_mul pi_pos.le, sqrt_sq hs.le]
    --> ⊢ 2 * (s ^ 3)⁻¹ * ((√π * s) ^ 3 * rexp (-(π ^ 2 * s ^ 2 * ‖x‖ ^ 2))) = 2 * √π ^ 3 * rexp (-((π * ‖x‖) ^ 2 * s ^ 2))
    field_simp
lemma nrm_hi {a} (h : 0 < a) : HI (volume.restrict (Set.Ioi a)) nrm (2 * a * nrm a) := by
  have e : ∀ a, 0 < a → nrm a = √π ^ 3 * a ^ (-(3 / 2) : ℝ) := fun a h => by
    --> h✝ : 0 < a✝  ⊢ nrm a = √π ^ 3 * a ^ (-(3 / 2))
    rw [nrm, sqrt_div pi_pos.le, div_pow, rpow_neg h.le, sqrt_eq_rpow a, ← rpow_natCast (a ^ _), ← rpow_mul h.le]
    --> ⊢ √π ^ 3 / a ^ (1 / 2 * ↑3) = √π ^ 3 * (a ^ (3 / 2))⁻¹
    norm_num; /-> ⊢ √π ^ 3 / a ^ (3 / 2) = √π ^ 3 * (a ^ (3 / 2))⁻¹ -/ rfl
  have e' : Set.EqOn (fun a : ℝ => √π ^ 3 * a ^ (-(3 / 2) : ℝ)) nrm (Set.Ioi a) := fun b hb => (e b (h.trans hb)).symm
  refine ⟨IntegrableOn.congr_fun ((integrableOn_Ioi_rpow_of_lt (by norm_num) h).const_mul _) e' measurableSet_Ioi, ?_⟩
  --> ⊢ ∫ (x : ℝ) in Set.Ioi a, nrm x = 2 * a * nrm a
  rw [← setIntegral_congr_fun measurableSet_Ioi e', integral_const_mul, integral_Ioi_rpow_of_lt (by norm_num) h, e a h, rpow_add h, rpow_one]
  --> ⊢ √π ^ 3 * (-(a ^ (-(3 / 2)) * a) / (-(3 / 2) + 1)) = 2 * a * (√π ^ 3 * a ^ (-(3 / 2)))
  ring

lemma int_prod {𝕜} [RCLike 𝕜] (f : Fin 3 → ℝ → 𝕜) : ∫ x : Space, ∏ k, f k (x k) = ∏ k, ∫ x, f k x := …  -- left out, as it's much like another proof

/-- Continuous with compact support. -/
structure CC {X E} [TopologicalSpace X] [TopologicalSpace E] [Zero E] (f : X → E) : Prop where
  c : Continuous f
  s : HasCompactSupport f
section
variable {X Y E : Type*} [NormedAddCommGroup X] [ProperSpace X] [NormedAddCommGroup Y] [ProperSpace Y] [NormedAddCommGroup E]
lemma CC.of {f : X → E} (c : Continuous f) (R) (h : ∀ x, f x ≠ 0 → ‖x‖ ≤ R) : CC f :=
  ⟨c, .of_support_subset_isCompact (isCompact_closedBall 0 R) fun x hx => by simpa using h x hx⟩
lemma CC.rad {f : X → E} (h : CC f) : ∃ R, 0 < R ∧ ∀ x, f x ≠ 0 → ‖x‖ ≤ R := by
  obtain ⟨R, h0, k⟩ := h.s.isBounded.exists_pos_norm_le
  --> R : ℝ;  h0 : R > 0;  k : ∀ x ∈ tsupport f, ‖x‖ ≤ R
  exact ⟨R, h0, fun x hx => k x (subset_tsupport _ hx)⟩
lemma CC.mul {𝕜} [RCLike 𝕜] {f g : X → 𝕜} (h : CC f) (hg : Continuous g) : CC fun x => g x * f x := ⟨hg.mul h.c, h.s.mul_left⟩
lemma CC.mono {F} [NormedAddCommGroup F] {f : X → E} {g : X → F} (h : CC f) (hg : Continuous g) (k : ∀ x, f x = 0 → g x = 0) : CC g :=
  ⟨hg, h.s.mono fun x hx e => hx (k x e)⟩
lemma CC.sq {f : X → ℝ} (h : CC f) : CC fun x => f x ^ 2 := h.mono (h.c.pow 2) (by simp)
lemma CC.int [MeasurableSpace X] [OpensMeasurableSpace X] {μ : Measure X} [IsFiniteMeasureOnCompacts μ] {f : X → E} (h : CC f) : Integrable f μ :=
  h.c.integrable_of_hasCompactSupport h.s
lemma CC.sl {f : X × Y → E} (h : CC f) (x) : CC fun y => f (x, y) := by
  obtain ⟨R, -, k⟩ := h.rad
  --> R : ℝ;  k : ∀ (x : X × Y), f x ≠ 0 → ‖x‖ ≤ R
  exact .of (h.c.comp (by fun_prop)) R fun y hy => (norm_snd_le (x, y)).trans (k _ hy)
lemma CC.integ [NormedSpace ℝ E] [MeasureSpace Y] [BorelSpace Y] [IsFiniteMeasureOnCompacts (volume : Measure Y)] {f : X × Y → E} (h : CC f) :
    CC fun x => ∫ y, f (x, y) := by
  obtain ⟨R, -, k⟩ := h.rad
  --> R : ℝ;  k : ∀ (x : X × Y), f x ≠ 0 → ‖x‖ ≤ R
  refine .of ?_ R fun x hx => ?_
  --> ⊢ Continuous[PseudoMetricSpace.toUniformSpace.toTopologicalSpace, PseudoMetricSpace.toUniformSpace.toTopologicalSpace] fun x => ∫ (y : Y), f (x, y)
  · rw [← continuousOn_univ]
    --> ⊢ ContinuousOn (fun x => ∫ (y : Y), f (x, y)) Set.univ
    refine continuousOn_integral_of_compact_support (f := fun x y => f (x, y)) (isCompact_closedBall 0 R) h.c.continuousOn fun x y _ hy => ?_
    --> x : X;  y : Y;  x✝ : x ∈ Set.univ;  hy : y ∉ Metric.closedBall 0 R  ⊢ f (x, y) = 0
    contrapose! hy; /-> hy : f (x, y) ≠ 0  ⊢ y ∈ Metric.closedBall 0 R -/ simpa using (norm_snd_le (x, y)).trans (k _ hy)
  --> x : X;  hx : ∫ (y : Y), f (x, y) ≠ 0  ⊢ ‖x‖ ≤ R
  · obtain ⟨y, hy⟩ : ∃ y, f (x, y) ≠ 0 := by contrapose! hx; /-> hx : ∀ (y : Y), f (x, y) = 0  ⊢ ∫ (y : Y), f (x, y) = 0 -/ simp [hx]
    exact (norm_fst_le (x, y)).trans (k _ hy)
lemma CC.par {Z} [TopologicalSpace Z] [NormedSpace ℝ E] {F} [NormedAddCommGroup F] [MeasureSpace Y] [OpensMeasurableSpace Y] [IsFiniteMeasureOnCompacts (volume : Measure Y)] {g : Y → F} (h : CC g)
    {f : Z → Y → E} (c : Continuous fun p : Z × Y => f p.1 p.2) (k : ∀ x y, g y = 0 → f x y = 0) : Continuous fun x => ∫ y, f x y := by
  rw [← continuousOn_univ]
  --> ⊢ ContinuousOn (fun x => ∫ (y : Y), f x y) Set.univ
  exact continuousOn_integral_of_compact_support h.s c.continuousOn fun x y _ hy => k _ _ (image_eq_zero_of_notMem_tsupport hy)
end

abbrev Cf (N : ℕ) := Fin N → Space
def Anti {N} (S : Finset (Fin N)) (ψ : Cf N → ℝ) : Prop :=
  ∀ i ∈ S, ∀ j ∈ S, i ≠ j → ∀ X, ψ (X ∘ Equiv.swap i j) = -ψ X
def Ex {N} (ψ F : Cf N → ℝ) : ℝ := ∫ X, F X * ψ X ^ 2
def JJ {N} (ψ : Cf N → ℝ) (i : Fin N) (κ : Space → Cf N → ℝ) : ℝ :=
  ∫ p : Cf N × Space, κ p.2 p.1 * (ψ p.1 * ψ (Function.update p.1 i p.2))
instance {N} : IsFiniteMeasureOnCompacts (volume : Measure (Cf N × Space)) := by
  rw [Measure.volume_eq_prod]; /-> ⊢ IsFiniteMeasureOnCompacts (volume.prod volume) -/ infer_instance
section
open Function (update)
variable {N : ℕ} {ψ : Cf N → ℝ} {H : Type} [NormedAddCommGroup H] [InnerProductSpace ℝ H]
lemma CC.two (h : CC ψ) (i) : CC fun p : Cf N × Space => ψ p.1 * ψ (update p.1 i p.2) := by
  obtain ⟨R, -, k⟩ := h.rad
  --> R : ℝ;  k : ∀ (x : Cf N), ψ x ≠ 0 → ‖x‖ ≤ R
  have := h.c
  --> this : Continuous ψ
  refine .of (by fun_prop) R fun p hp => max_le (k _ (left_ne_zero_of_mul hp)) ?_
  --> p : Cf N × Space;  hp : ψ p.1 * ψ (update p.1 i p.2) ≠ 0  ⊢ ‖p.2‖ ≤ R
  simpa using (norm_le_pi_norm _ i).trans (k _ (right_ne_zero_of_mul hp))
lemma CC.upd (h : CC ψ) (X i) : CC fun x => ψ (update X i x) := by
  obtain ⟨R, -, k⟩ := h.rad
  --> R : ℝ;  k : ∀ (x : Cf N), ψ x ≠ 0 → ‖x‖ ≤ R
  have := h.c
  --> this : Continuous ψ
  refine .of (by fun_prop) R fun p hp => ?_
  --> p : Space;  hp : ψ (update X i p) ≠ 0  ⊢ ‖p‖ ≤ R
  simpa using (norm_le_pi_norm _ i).trans (k _ hp)
lemma CC.J (h : CC ψ) (i) (κ : Space → Cf N → ℝ) (c : Continuous fun p : Cf N × Space => κ p.2 p.1 := by fun_prop) :
    HI volume (fun p : Cf N × Space => κ p.2 p.1 * (ψ p.1 * ψ (update p.1 i p.2))) (JJ ψ i κ) := ⟨((h.two i).mul c).int, rfl⟩
lemma CC.E (h : CC ψ) (F : Cf N → ℝ) (c : Continuous F := by fun_prop) :
    HI volume (fun X => F X * ψ X ^ 2) (Ex ψ F) := ⟨(h.sq.mul c).int, rfl⟩

/-- `v` is the integral of a function whose integrals along particle `i` are `w`. -/
def Sl (i : Fin N) (w : Cf N → ℝ) (v : ℝ) : Prop :=
  ∃ G : Cf N → ℝ, CC G ∧ ∫ X, G X = v ∧ ∀ X, ∫ x, G (update X i x) = w X
lemma Sl.add {i : Fin N} {w v w' v'} (h : Sl i w v) (k : Sl i w' v') : Sl i (fun X => w X + w' X) (v + v') := by
  obtain ⟨G, a, rfl, b⟩ := h
  --> G : Cf N → ℝ;  a : CC G;  b : ∀ (X : Fin N → Space), ∫ (x : Space), G (update X i x) = w X
  --> ⊢ Sl i (fun X => w X + w' X) ((∫ (X : Cf N), G X) + v')
  obtain ⟨F, c, rfl, d⟩ := k
  --> F : Cf N → ℝ;  c : CC F;  d : ∀ (X : Fin N → Space), ∫ (x : Space), F (update X i x) = w' X
  --> ⊢ Sl i (fun X => w X + w' X) ((∫ (X : Cf N), G X) + ∫ (X : Cf N), F X)
  exact ⟨fun X => G X + F X, ⟨a.c.add c.c, a.s.add c.s⟩, integral_add a.int c.int, fun X => by
    --> X : Fin N → Space  ⊢ ∫ (x : Space), (fun X => G X + F X) (update X i x) = (fun X => w X + w' X) X
    rw [integral_add (a.upd X i).int (c.upd X i).int, b, d]⟩
lemma Sl.mul {i : Fin N} {w v} (h : Sl i w v) (c) : Sl i (fun X => c * w X) (c * v) := by
  obtain ⟨G, a, rfl, b⟩ := h
  --> G : Cf N → ℝ;  a : CC G;  b : ∀ (X : Fin N → Space), ∫ (x : Space), G (update X i x) = w X
  --> ⊢ Sl i (fun X => c * w X) (c * ∫ (X : Cf N), G X)
  exact ⟨fun X => c * G X, a.mul continuous_const, integral_const_mul _ _, fun X => by rw [integral_const_mul, b]⟩
lemma int_ins (i : Fin (N + 1)) (G : Cf (N + 1) → ℝ) : ∫ X, G X = ∫ p : Cf N × Space, G (i.insertNth p.2 p.1) := by
  rw [← (volume_preserving_piFinSuccAbove (fun _ => Space) i).symm.integral_comp', Measure.volume_eq_prod, ← integral_prod_swap]; /-> ⊢ ∫ (z : (Fin N → Space) × Space), G ((MeasurableEquiv.piFinSuccAbove (fun x => Space) i).symm z.swap) ∂volume.prod volume = … -/ rfl
lemma CC.ins {G : Cf (N + 1) → ℝ} (h : CC G) (i : Fin (N + 1)) : CC fun p : Cf N × Space => G (i.insertNth p.2 p.1) := by
  obtain ⟨R, h0, k⟩ := h.rad
  --> R : ℝ;  h0 : 0 < R;  k : ∀ (x : Cf (N + 1)), G x ≠ 0 → ‖x‖ ≤ R
  refine .of (h.c.comp (by fun_prop)) R fun p hp => max_le ((pi_norm_le_iff_of_nonneg h0.le).2 fun j => ?_) ?_
  --> p : Cf N × Space;  hp : G (i.insertNth p.2 p.1) ≠ 0;  j : Fin N  ⊢ ‖p.1 j‖ ≤ R
  · simpa using (norm_le_pi_norm _ (i.succAbove j)).trans (k _ hp)
  --> p : Cf N × Space;  hp : G (i.insertNth p.2 p.1) ≠ 0  ⊢ ‖p.2‖ ≤ R
  · simpa using (norm_le_pi_norm _ i).trans (k _ hp)
lemma Sl.nn {i : Fin N} {w v} (h : Sl i w v) (k : ∀ X, 0 ≤ w X) : 0 ≤ v := by
  obtain ⟨G, a, rfl, b⟩ := h
  --> G : Cf N → ℝ;  a : CC G;  b : ∀ (X : Fin N → Space), ∫ (x : Space), G (update X i x) = w X
  --> ⊢ 0 ≤ ∫ (X : Cf N), G X
  cases N with
  --> i : Fin 0;  w : Cf 0 → ℝ;  k : ∀ (X : Cf 0), 0 ≤ w X;  G : Cf 0 → ℝ
  --> b : ∀ (X : Fin 0 → Space), ∫ (x : Space), G (update X i x) = w X  ⊢ 0 ≤ ∫ (X : Cf 0), G X
  | zero => exact i.elim0
  | succ N =>
    --> i : Fin (N + 1);  w : Cf (N + 1) → ℝ;  k : ∀ (X : Cf (N + 1)), 0 ≤ w X;  G : Cf (N + 1) → ℝ
    --> b : ∀ (X : Fin (N + 1) → Space), ∫ (x : Space), G (update X i x) = w X  ⊢ 0 ≤ ∫ (X : Cf (N + 1)), G X
    rw [int_ins i, Measure.volume_eq_prod, integral_prod _ (a.ins i).int]
    --> ⊢ 0 ≤ ∫ (x : Cf N), ∫ (y : Space), G (i.insertNth (x, y).2 (x, y).1) ∂volume ∂volume
    refine integral_nonneg fun ω => ?_
    --> ω : Cf N  ⊢ 0 ω ≤ ∫ (y : Space), G (i.insertNth (ω, y).2 (ω, y).1) ∂volume
    simpa [← b] using k (i.insertNth 0 ω)
lemma CC.SE (h : CC ψ) (i) (F : Cf N → ℝ) (c : Continuous F := by fun_prop) :
    Sl i (fun X => ∫ x, F (update X i x) * ψ (update X i x) ^ 2) (Ex ψ F) := ⟨_, h.sq.mul c, rfl, fun _ => rfl⟩
lemma CC.SJ (h : CC ψ) (i) (κ : Space → Cf N → ℝ) (c : Continuous fun p : Cf N × Space => κ p.2 p.1 := by fun_prop) :
    Sl i (fun X => ∫ x, ∫ y, κ y (update X i x) * (ψ (update X i x) * ψ (update X i y))) (JJ ψ i κ) :=
  ⟨_, ((h.two i).mul c).integ, (integral_prod _ ((h.two i).mul c).int).symm, fun _ => by simp⟩

lemma int_perm (σ : Equiv.Perm (Fin N)) (G : Cf N → ℝ) : ∫ X : Cf N, G (X ∘ σ) = ∫ X, G X :=
  (volume_measurePreserving_piCongrLeft (fun _ => Space) σ).symm.integral_comp' G

lemma pauli0 {Θ : Cf N → H} (h : CC Θ) (S : Finset (Fin N)) (o) (ho : o ∉ S)
    (a : ∀ i ∈ S, ∀ j ∈ S, i ≠ j → ∀ X, Θ (X ∘ Equiv.swap i j) = -Θ X) :
    ∑ j ∈ S, ∫ X, ⟪Θ X, Θ (X ∘ Equiv.swap o j)⟫ ≤ ∫ X, ⟪Θ X, Θ X⟫ := by
  have c (j) : CC fun X : Cf N => Θ (X ∘ Equiv.swap o j) :=
    ⟨h.c.comp (by fun_prop), h.s.comp_homeomorph (Homeomorph.piCongrLeft (Y := fun _ => Space) (Equiv.swap o j)).symm⟩
  have I {f g : Cf N → H} (a : CC f) (b : CC g) := (a.mono (a.c.inner (𝕜 := ℝ) b.c) (by simp +contextual)).int.hi (μ := volume)
  --> I : ∀ {f g : Cf N → H}, CC f → CC g → HI volume (fun t => ⟪f t, g t⟫) (∫ (x : Cf N), ⟪f x, g x⟫)
  have := (((I h h).sub (.mul 2 (.sum (s := S) fun j _ => I h (c j)))).add
    (.sum (s := S) fun i _ => .sum (s := S) fun j _ => I (c j) (c i))).nn fun X => by
      --> X : Cf N
      --> ⊢ 0 ≤ ⟪Θ X, Θ X⟫ - 2 * ∑ i ∈ S, ⟪Θ X, Θ (X ∘ ⇑(Equiv.swap o i))⟫ + ∑ i ∈ S, ∑ i_1 ∈ S, ⟪Θ (X ∘ ⇑(Equiv.swap o i_1)), Θ (X ∘ ⇑(Equiv.swap o i))⟫
      simp only [← inner_sum, ← sum_inner, ← real_inner_sub_sub_self]; /-> ⊢ 0 ≤ ⟪Θ X - ∑ i ∈ S, Θ (X ∘ ⇑(Equiv.swap o i)), Θ X - ∑ i ∈ S, Θ (X ∘ ⇑(Equiv.swap o i))⟫ -/ exact real_inner_self_nonneg
  --> this : 0 ≤ ((∫ (x : Cf N), ⟪Θ x, Θ x⟫) - 2 * ∑ i ∈ S, ∫ (x : Cf N), ⟪Θ x, Θ (x ∘ ⇑(Equiv.swap o i))⟫) + ∑ i ∈ S, ∑ i_1 ∈ S, ∫ (x : Cf N), ⟪Θ (x ∘ ⇑(Equiv.swap o i_1)), Θ (x ∘ ⇑(Equiv.swap o i))⟫
  set A := ∫ X, ⟪Θ X, Θ X⟫
  --> ⊢ ∑ j ∈ S, ∫ (X : Cf N), ⟪Θ X, Θ (X ∘ ⇑(Equiv.swap o j))⟫ ≤ A
  let b j := ∫ X, ⟪Θ X, Θ (X ∘ Equiv.swap o j)⟫
  have e : ∀ i ∈ S, ∀ j ∈ S, ∫ X : Cf N, ⟪Θ (X ∘ Equiv.swap o j), Θ (X ∘ Equiv.swap o i)⟫ = (if i = j then A + b i else 0) - b i := by
    intro i hi j hj
    --> i : Fin N;  hi : i ∈ S;  j : Fin N;  hj : j ∈ S
    split_ifs with k
    --> k : i = j  ⊢ ∫ (X : Cf N), ⟪Θ (X ∘ ⇑(Equiv.swap o j)), Θ (X ∘ ⇑(Equiv.swap o i))⟫ = A + b i - b i
    · subst k; rw [int_perm _ fun X => ⟪Θ X, Θ X⟫]; /-> hj : i ∈ S  ⊢ ∫ (X : Cf N), ⟪Θ X, Θ X⟫ = A + b i - b i -/ simp [A]
    --> k : ¬i = j  ⊢ ∫ (X : Cf N), ⟪Θ (X ∘ ⇑(Equiv.swap o j)), Θ (X ∘ ⇑(Equiv.swap o i))⟫ = 0 - b i
    · rw [zero_sub, ← integral_neg, ← int_perm (Equiv.swap o j)]
      --> ⊢ ∫ (X : Cf N), ⟪Θ ((X ∘ ⇑(Equiv.swap o j)) ∘ ⇑(Equiv.swap o j)), Θ ((X ∘ ⇑(Equiv.swap o j)) ∘ ⇑(Equiv.swap o i))⟫ = ∫ (a : Cf N), -⟪Θ a, Θ (a ∘ ⇑(Equiv.swap o i))⟫
      refine int_cg fun X => ?_
      --> X : Cf N  ⊢ … = -⟪Θ X, Θ (X ∘ ⇑(Equiv.swap o i))⟫
      rw [← inner_neg_right, ← a i hi j hj k]
      --> ⊢ … = ⟪Θ X, Θ ((X ∘ ⇑(Equiv.swap o i)) ∘ ⇑(Equiv.swap i j))⟫
      have : i ≠ o := by rintro rfl; /-> ho : i ∉ S;  c : ∀ (j : Fin N), CC fun X => Θ (X ∘ ⇑(Equiv.swap i j));  this : 0 ≤ (A - 2 * ∑ i_1 ∈ S, ∫ (x : Cf N), ⟪Θ x, Θ (x ∘ ⇑(Equiv.swap i i_1))⟫) + ∑ i_1 ∈ S, ∑ i_2 ∈ S, ∫ (x : Cf N), ⟪Θ (x ∘ ⇑(Equiv.swap i i_2)), Θ (x ∘ ⇑(Equiv.swap i i_1))⟫  ⊢ False -/ exact ho hi
      have : j ≠ o := by rintro rfl; /-> ho : j ∉ S;  c : ∀ (j_1 : Fin N), CC fun X => Θ (X ∘ ⇑(Equiv.swap j j_1));  this✝ : 0 ≤ (A - 2 * ∑ i ∈ S, ∫ (x : Cf N), ⟪Θ x, Θ (x ∘ ⇑(Equiv.swap j i))⟫) + ∑ i ∈ S, ∑ i_1 ∈ S, ∫ (x : Cf N), ⟪Θ (x ∘ ⇑(Equiv.swap j i_1)), Θ (x ∘ ⇑(Equiv.swap j i))⟫;  this : i ≠ j  ⊢ False -/ exact ho hj
      congr 2 <;> ext1 l <;> simp only [Function.comp] <;> congr 1 <;> grind
  rw [sum_congr rfl fun i hi => sum_congr rfl (e i hi)] at this
  --> this : 0 ≤ … + ∑ i ∈ S, ∑ x ∈ S, ((if i = x then A + b i else 0) - b i)
  simp +contextual [sum_add_distrib, ← mul_sum] at this
  --> this : 0 ≤ … + (↑(#S) * A + ∑ x ∈ S, b x - ↑(#S) * ∑ x ∈ S, b x)
  change ∑ j ∈ S, b j ≤ A
  have h0 : (0 : ℝ) ≤ #S := by positivity
  change 0 ≤ A - 2 * ∑ j ∈ S, b j + _ at this
  --> this : 0 ≤ A - 2 * ∑ j ∈ S, b j + (↑(#S) * A + ∑ x ∈ S, b x - ↑(#S) * ∑ x ∈ S, b x)
  nlinarith

lemma ex_cut (R : ℝ) (h : 0 < R) : ∃ c : Space → ℝ, CC c ∧ (∀ x, c x ^ 2 ≤ 1) ∧ ∀ x, ‖x‖ ≤ R → c x = 1 := by
  let b : ContDiffBump (0 : Space) := ⟨R, R + 1, h, by linarith⟩
  exact ⟨b, ⟨b.continuous, b.hasCompactSupport⟩, fun x => pow_le_one₀ b.nonneg b.le_one, fun x hx => b.one_of_mem_closedBall (by simpa)⟩

lemma pauli (h : CC ψ) {S} (a : Anti S ψ) (F : Space → Cf N → H) (c : Continuous fun p : Cf N × Space => F p.2 p.1)
    (s : ∀ i ∈ S, ∀ j ∈ S, ∀ x X, F x (X ∘ Equiv.swap i j) = F x X) (D : Cf N → ℝ) (cD : Continuous D)
    (hD : ∀ X, ∃ v, HI volume (fun x => ⟪F x X, F x X⟫) v ∧ v ≤ D X) :
    ∑ i ∈ S, JJ ψ i (fun y X => ⟪F y X, F (X i) (update X i y)⟫) ≤ Ex ψ D := by
  obtain ⟨R, R0, k⟩ := h.rad
  --> R : ℝ;  R0 : 0 < R;  k : ∀ (x : Cf N), ψ x ≠ 0 → ‖x‖ ≤ R
  obtain ⟨b, cb, b1, b2⟩ := ex_cut R R0
  --> b : Space → ℝ;  cb : CC b;  b1 : ∀ (x : Space), b x ^ 2 ≤ 1;  b2 : ∀ (x : Space), ‖x‖ ≤ R → b x = 1
  obtain ⟨R', R1, k'⟩ := cb.rad
  --> R' : ℝ;  R1 : 0 < R';  k' : ∀ (x : Space), b x ≠ 0 → ‖x‖ ≤ R'
  let Θ (Y : Cf (N + 1)) := (b (Y 0) * ψ fun i => Y i.succ) • F (Y 0) fun i => Y i.succ
  have cΘ : CC Θ := by
    have := h.c; have := cb.c
    --> this✝ : Continuous ψ;  this : Continuous b
    refine .of (.smul (f := fun Y : Cf (N + 1) => b (Y 0) * ψ fun i => Y i.succ) (by fun_prop) (c.comp (f := fun Y : Cf (N + 1) => (fun i : Fin N => Y i.succ, Y 0)) (by fun_prop) :)) (R + R') fun Y hY => ?_
    --> Y : Cf (N + 1);  hY : Θ Y ≠ 0  ⊢ ‖Y‖ ≤ R + R'
    have := left_ne_zero_of_smul hY
    --> this : (b (Y 0) * ψ fun i => Y i.succ) ≠ 0
    refine (pi_norm_le_iff_of_nonneg (by positivity)).2 (Fin.cases ?_ fun i => ?_)
    --> ⊢ ‖Y 0‖ ≤ R + R'
    · linarith [k' _ (left_ne_zero_of_mul this)]
    --> i : Fin N  ⊢ ‖Y i.succ‖ ≤ R + R'
    · linarith [(norm_le_pi_norm _ i).trans (k _ (right_ne_zero_of_mul this))]
  have := pauli0 cΘ (S.map (Fin.succEmb N)) 0 (by simp) (by
    --> ⊢ ∀ i ∈ Finset.map (Fin.succEmb N) S, ∀ j ∈ Finset.map (Fin.succEmb N) S, i ≠ j → ∀ (X : Fin (N + 1) → Space), Θ (X ∘ ⇑(Equiv.swap i j)) = -Θ X
    simp only [forall_mem_map, Fin.coe_succEmb, ne_eq, Fin.succ_inj]
    --> ⊢ ∀ x ∈ S, ∀ x_1 ∈ S, ¬x = x_1 → ∀ (X : Fin (N + 1) → Space), Θ (X ∘ ⇑(Equiv.swap x.succ x_1.succ)) = -Θ X
    intro i hi j hj n Y
    --> i : Fin N;  hi : i ∈ S;  j : Fin N;  hj : j ∈ S;  n : ¬i = j;  Y : Fin (N + 1) → Space
    --> ⊢ Θ (Y ∘ ⇑(Equiv.swap i.succ j.succ)) = -Θ Y
    have e : (fun l : Fin N => (Y ∘ Equiv.swap i.succ j.succ) l.succ) = (fun l : Fin N => Y l.succ) ∘ Equiv.swap i j := by
      ext1 l; /-> l : Fin N  ⊢ (Y ∘ ⇑(Equiv.swap i.succ j.succ)) l.succ = ((fun l => Y l.succ) ∘ ⇑(Equiv.swap i j)) l -/ simp [(Fin.succ_injective N).swap_apply]
    simp only [Θ, e, s i hi j hj, a i hi j hj n]
    --> ⊢ ((b ((Y ∘ ⇑(Equiv.swap i.succ j.succ)) 0) * -ψ fun l => Y l.succ) • F ((Y ∘ ⇑(Equiv.swap i.succ j.succ)) 0) fun l => Y l.succ) = -((b (Y 0) * ψ fun l => Y l.succ) • F (Y 0) fun l => Y l.succ)
    simp [Equiv.swap_apply_of_ne_of_ne i.succ_ne_zero.symm j.succ_ne_zero.symm])
  --> this : ∑ j ∈ Finset.map (Fin.succEmb N) S, ∫ (X : Cf (N + 1)), ⟪Θ X, Θ (X ∘ ⇑(Equiv.swap 0 j))⟫ ≤ ∫ (X : Cf (N + 1)), ⟪Θ X, Θ X⟫
  rw [sum_map] at this
  --> this : ∑ x ∈ S, ∫ (X : Cf (N + 1)), ⟪Θ X, Θ (X ∘ ⇑(Equiv.swap 0 ((Fin.succEmb N) x)))⟫ ≤ ∫ (X : Cf (N + 1)), ⟪Θ X, Θ X⟫
  refine le_trans (sum_congr rfl fun i _ => ?_).le (this.trans ?_)
  --> i : Fin N;  x✝ : i ∈ S
  --> ⊢ (JJ ψ i …) = ∫ (X : Cf (N + 1)), ⟪Θ X, Θ (X ∘ ⇑(Equiv.swap 0 ((Fin.succEmb N) i)))⟫
  · rw [int_ins 0]
    --> ⊢ … = ∫ (p : Cf N × Space), ⟪Θ (Fin.insertNth 0 p.2 p.1), Θ (Fin.insertNth 0 p.2 p.1 ∘ ⇑(Equiv.swap 0 ((Fin.succEmb N) i)))⟫
    refine int_cg fun ⟨X, x⟩ => ?_
    --> x✝ : Cf N × Space;  X : Cf N;  x : Space
    --> ⊢ (fun y X => ⟪F y X, F (X i) (update X i y)⟫) (X, x).2 (X, x).1 * (ψ (X, x).1 * ψ (update (X, x).1 i (X, x).2)) = ⟪Θ (Fin.insertNth 0 (X, x).2 (X, x).1), Θ (Fin.insertNth 0 (X, x).2 (X, x).1 ∘ ⇑(Equiv.swap 0 ((Fin.succEmb N) i)))⟫
    have e : (fun l : Fin N => (Fin.cons x X : Cf (N + 1)) (Equiv.swap 0 i.succ l.succ)) = update X i x := by
      ext1 l; /-> l : Fin N  ⊢ Fin.cons x X ((Equiv.swap 0 i.succ) l.succ) = update X i x l -/ by_cases e : l = i <;> simp [e, Equiv.swap_apply_def]
    simp [Θ, e, real_inner_smul_left, real_inner_smul_right]
    --> ⊢ ⟪F x X, F (X i) (update X i x)⟫ * (ψ X * ψ (update X i x)) = b (X i) * ψ (update X i x) * ((b x * ψ fun i => X i) * ⟪F x fun i => X i, F (X i) (update X i x)⟫)
    by_cases h1 : ψ X = 0; /-> h1 : ψ X = 0 -/ simp [h1]
    --> h1 : ¬ψ X = 0
    by_cases h2 : ψ (update X i x) = 0; /-> h2 : ψ (update X i x) = 0 -/ simp [h2]
    --> h2 : ¬ψ (update X i x) = 0
    rw [b2 _ ((norm_le_pi_norm _ i).trans (k _ h1)), b2 x (by simpa using (norm_le_pi_norm _ i).trans (k _ h2))]; /-> ⊢ … = 1 * ψ (update X i x) * ((1 * ψ fun i => X i) * …) -/ ring
  --> ⊢ ∫ (X : Cf (N + 1)), ⟪Θ X, Θ X⟫ ≤ Ex ψ D
  · have c2 := (cΘ.mono (cΘ.c.inner (𝕜 := ℝ) cΘ.c) (by simp +contextual)).ins 0
    --> c2 : CC fun p => ⟪Θ (Fin.insertNth 0 p.2 p.1), Θ (Fin.insertNth 0 p.2 p.1)⟫
    rw [int_ins 0, Measure.volume_eq_prod, integral_prod _ c2.int]
    --> ⊢ ∫ (x : Cf N), ∫ (y : Space), ⟪Θ (Fin.insertNth 0 (x, y).2 (x, y).1), Θ (Fin.insertNth 0 (x, y).2 (x, y).1)⟫ ∂volume ∂volume ≤ Ex ψ D
    refine c2.integ.int.hi.le (h.E D) fun X => ?_
    --> X : Cf N
    --> ⊢ ∫ (y : Space), ⟪Θ (Fin.insertNth 0 (X, y).2 (X, y).1), Θ (Fin.insertNth 0 (X, y).2 (X, y).1)⟫ ≤ D X * ψ X ^ 2
    obtain ⟨v, h1, h2⟩ := hD X
    --> v : ℝ;  h1 : HI volume (fun x => ⟪F x X, F x X⟫) v;  h2 : v ≤ D X
    refine ((c2.sl X).int.hi.le (h1.mulr (ψ X ^ 2)) fun x => ?_).trans (by gcongr)
    --> x : Space
    --> ⊢ ⟪Θ (Fin.insertNth 0 (X, x).2 (X, x).1), Θ (Fin.insertNth 0 (X, x).2 (X, x).1)⟫ ≤ ⟪F x X, F x X⟫ * ψ X ^ 2
    simp [Θ, norm_smul, mul_pow]
    --> ⊢ b x ^ 2 * (ψ fun i => X i) ^ 2 * ‖F x fun i => X i‖ ^ 2 ≤ ‖F x X‖ ^ 2 * ψ X ^ 2
    nlinarith [mul_nonneg (sq_nonneg (ψ X)) (sq_nonneg ‖F x X‖), b1 x]

lemma sl_pos [CompleteSpace H] {φ : Space → ℝ} (h : CC φ) (ζ : H) (k : Space → H) (c : Continuous k) :
    2 * ∫ y, φ y * ⟪ζ, k y⟫ ≤ ⟪ζ, ζ⟫ + ∫ x, ∫ y, ⟪k y, k x⟫ * (φ x * φ y) := by
  have I : Integrable fun y => φ y • k y := (h.mono (h.c.smul c) (by simp +contextual)).int
  have e (ζ : H) : ∫ y, φ y * ⟪ζ, k y⟫ = ⟪ζ, ∫ y, φ y • k y⟫ := by
    rw [← integral_inner I]; /-> ⊢ ∫ (y : Space), φ y * ⟪ζ, k y⟫ = ∫ (x : Space), ⟪ζ, φ x • k x⟫ -/ simp only [real_inner_smul_right]
  set v := ∫ y, φ y • k y
  have : ∫ x, ∫ y, ⟪k y, k x⟫ * (φ x * φ y) = ⟪v, v⟫ := by
    rw [← e]; refine int_cg fun x => ?_
    --> x : Space  ⊢ ∫ (y : Space), ⟪k y, k x⟫ * (φ x * φ y) = φ x * ⟪v, k x⟫
    rw [real_inner_comm _ v, ← e, ← integral_const_mul]; refine int_cg fun y => ?_
    --> y : Space  ⊢ ⟪k y, k x⟫ * (φ x * φ y) = φ x * (φ y * ⟪k x, k y⟫)
    rw [real_inner_comm]; /-> ⊢ ⟪k x, k y⟫ * (φ x * φ y) = φ x * (φ y * ⟪k x, k y⟫) -/ ring
  rw [this, e]; /-> ⊢ 2 * ⟪ζ, v⟫ ≤ ⟪ζ, ζ⟫ + ⟪v, v⟫ -/ linarith [real_inner_sub_sub_self ζ v, real_inner_self_nonneg (x := ζ - v)]

lemma JJ_swap (ψ : Cf N → ℝ) (i κ) : JJ ψ i κ = JJ ψ i fun y X => κ (X i) (update X i y) := by
  have := int_perm (Equiv.swap 0 i.succ) fun Y => κ (Y 0) (fun i => Y i.succ) * (ψ (fun i => Y i.succ) * ψ (update (fun i => Y i.succ) i (Y 0)))
  --> this : ∫ (X : Cf (N + 1)), (κ ((X ∘ ⇑(Equiv.swap 0 i.succ)) 0) fun i_1 => (X ∘ ⇑(Equiv.swap 0 i.succ)) i_1.succ) * ((ψ fun i_1 => (X ∘ ⇑(Equiv.swap 0 i.succ)) i_1.succ) * ψ (update (fun i_1 => (X ∘ ⇑(Equiv.swap 0 i.succ)) i_1.succ) i ((X ∘ ⇑(Equiv.swap 0 i.succ)) 0))) = ∫ (X : Cf (N + 1)), (κ (X 0) fun i => X i.succ) * ((ψ fun i => X i.succ) * ψ (update (fun i => X i.succ) i (X 0)))
  rw [int_ins 0, int_ins 0] at this
  have e (x) (X : Cf N) : (fun l : Fin N => (Fin.cons x X : Cf (N + 1)) (Equiv.swap 0 i.succ l.succ)) = update X i x := by
    ext1 l; by_cases e : l = i <;> simp [e, Equiv.swap_apply_def]
  simpa [e, JJ, mul_comm] using this.symm

lemma T2 [CompleteSpace H] (h : CC ψ) {S} (an : Anti S ψ) (a b : Space → H) (f : Fin N → Space × Space → H)
    (fs : Space × Space → H) (ca : Continuous a) (cb : Continuous b) (cf : ∀ j, Continuous (f j))
    (hs : ∀ i ∈ S, f i = fs) (D : Cf N → ℝ) (cD : Continuous D)
    (hD : ∀ X, ∃ v, HI volume (fun x => ⟪b x + ∑ j, f j (x, X j), b x + ∑ j, f j (x, X j)⟫) v ∧ v ≤ D X) :
    0 ≤ Ex ψ D + ∑ i ∈ S, (JJ ψ i (fun y X => ⟪a y, a (X i)⟫ - ⟪fs (y, X i), fs (X i, y)⟫ + 2 * ⟪a y - fs (y, X i), b (X i)⟫) +
      ∑ j ∈ univ.erase i, 2 * JJ ψ i fun y X => ⟪a y - fs (y, X i), f j (X i, X j)⟫) := by
  have := pauli h an (fun x X => b x + ∑ j, f j (x, X j)) (by fun_prop) (fun i hi j hj x X => by
    --> i : Fin N;  hi : i ∈ S;  j : Fin N;  hj : j ∈ S;  x : Space;  X : Fin N → Space
    --> ⊢ b x + ∑ j_1, f j_1 (x, (X ∘ ⇑(Equiv.swap i j)) j_1) = b x + ∑ j, f j (x, X j)
    congr 1
    --> ⊢ ∑ j_1, f j_1 (x, (X ∘ ⇑(Equiv.swap i j)) j_1) = ∑ j, f j (x, X j)
    refine Fintype.sum_equiv (Equiv.swap i j) _ _ fun l => ?_
    --> l : Fin N  ⊢ f l (x, (X ∘ ⇑(Equiv.swap i j)) l) = f ((Equiv.swap i j) l) (x, X ((Equiv.swap i j) l))
    simp only [Function.comp, Equiv.swap_apply_def]; split_ifs <;> simp [*]) D cD hD
  --> this : (∑ i ∈ S, JJ ψ i fun y X => ⟪b y + ∑ j, f j (y, X j), b (X i) + ∑ j, f j (X i, update X i y j)⟫) ≤ Ex ψ D
  grw [← this]
  --> ⊢ 0 ≤ (∑ i ∈ S, JJ ψ i fun y X => ⟪b y + ∑ j, f j (y, X j), b (X i) + ∑ j, f j (X i, update X i y j)⟫) + …
  rw [← sum_add_distrib]
  --> ⊢ 0 ≤ ∑ x ∈ S, ((JJ ψ x fun y X => ⟪b y + ∑ j, f j (y, X j), b (X x) + ∑ j, f j (X x, update X x y j)⟫) + ((JJ ψ x fun y X => ⟪a y, a (X x)⟫ - ⟪fs (y, X x), fs (X x, y)⟫ + 2 * ⟪a y - fs (y, X x), b (X x)⟫) + ∑ j ∈ univ.erase x, 2 * JJ ψ x fun y X => ⟪a y - fs (y, X x), f j (X x, X j)⟫))
  refine sum_nonneg fun i hi => ?_
  --> i : Fin N;  hi : i ∈ S
  --> ⊢ 0 ≤ (JJ ψ i fun y X => ⟪b y + ∑ j, f j (y, X j), b (X i) + ∑ j, f j (X i, update X i y j)⟫) + ((JJ ψ i fun y X => ⟪a y, a (X i)⟫ - ⟪fs (y, X i), fs (X i, y)⟫ + 2 * ⟪a y - fs (y, X i), b (X i)⟫) + ∑ j ∈ univ.erase i, 2 * JJ ψ i fun y X => ⟪a y - fs (y, X i), f j (X i, X j)⟫)
  obtain rfl := hs i hi
  --> hs : ∀ i_1 ∈ S, f i_1 = f i
  --> ⊢ 0 ≤ … + ((JJ ψ i fun y X => ⟪a y, a (X i)⟫ - ⟪f i (y, X i), f i (X i, y)⟫ + 2 * ⟪a y - f i (y, X i), b (X i)⟫) + ∑ j ∈ univ.erase i, 2 * JJ ψ i fun y X => ⟪a y - f i (y, X i), f j (X i, X j)⟫)
  have e (z y X) : ∑ j ∈ univ.erase i, f j (z, update X i y j) = ∑ j ∈ univ.erase i, f j (z, X j) :=
    sum_congr rfl fun j hj => by rw [Function.update_of_ne (ne_of_mem_erase hj)]
  refine le_trans ((h.SJ i fun y X => ⟪a y + b y + ∑ j ∈ univ.erase i, f j (y, X j), a (X i) + b (X i) + ∑ j ∈ univ.erase i, f j (X i, X j)⟫).nn fun X => ?_) ?_
  --> X : Cf N
  --> ⊢ 0 ≤ ∫ (x : Space) (y : Space), ⟪a y + b y + ∑ j ∈ univ.erase i, f j (y, update X i x j), a (update X i x i) + b (update X i x i) + ∑ j ∈ univ.erase i, f j (update X i x i, update X i x j)⟫ * (ψ (update X i x) * ψ (update X i y))
  · simpa only [e, Function.update_self, inner_zero_left, mul_zero, integral_zero, zero_add] using sl_pos (h.upd X i) 0 (fun y => a y + b y + ∑ j ∈ univ.erase i, f j (y, X j)) (by fun_prop)
  --> ⊢ (JJ ψ i fun y X => ⟪a y + b y + ∑ j ∈ univ.erase i, f j (y, X j), a (X i) + b (X i) + ∑ j ∈ univ.erase i, f j (X i, X j)⟫) ≤ …
  · refine (fun a b c d (h : c = d) (k : a + c ≤ b + d) => by linarith : ∀ a b c d : ℝ, c = d → a + c ≤ b + d → a ≤ b) _ _ _ _
      (JJ_swap ψ i fun y X => ⟪a y - f i (y, X i), b (X i) + ∑ j ∈ univ.erase i, f j (X i, X j)⟫) ?_
    --> ⊢ (… + JJ ψ i fun y X => ⟪a y - f i (y, X i), b (X i) + ∑ j ∈ univ.erase i, f j (X i, X j)⟫) ≤ … + JJ ψ i fun y X => ⟪a (X i) - f i (X i, update X i y i), b (update X i y i) + ∑ j ∈ univ.erase i, f j (update X i y i, update X i y j)⟫
    refine ((h.J _ _).add (h.J _ _)).le (((h.J _ _).add ((h.J _ _).add (.sum fun j _ => .mul 2 (h.J _ _)))).add (h.J _ _)) fun p => le_of_eq ?_
    --> p : Cf N × Space  ⊢ (long)
    simp only [← add_sum_erase univ _ (mem_univ i), e, ← mul_sum, ← sum_mul, sum_sub_distrib, ← inner_sum, Function.update_self, inner_add_left, inner_add_right, inner_sub_left]
    simp only [real_inner_comm]; ring
end

section
open Function (update)
variable {N : ℕ} {ψ : Cf N → ℝ}
lemma cont_of_inner {X H} [TopologicalSpace X] [NormedAddCommGroup H] [InnerProductSpace ℝ H] (k : X → H)
    (c : Continuous fun p : X × X => ⟪k p.1, k p.2⟫) : Continuous k := by
  refine continuous_iff_continuousAt.2 fun x => tendsto_iff_norm_sub_tendsto_zero.2 ?_
  --> x : X  ⊢ Tendsto (fun e => ‖k e - k x‖) (𝓝 x) (𝓝 0)
  have : Continuous fun y => √(⟪k y, k y⟫ - 2 * ⟪k y, k x⟫ + ⟪k x, k x⟫) :=
    (((c.comp (continuous_id.prodMk continuous_id)).sub (continuous_const.mul (c.comp (continuous_id.prodMk continuous_const)))).add continuous_const).sqrt
  simp only [← real_inner_sub_sub_self, ← norm_eq_sqrt_real_inner] at this
  --> this : Continuous[inst✝², _] fun y => ‖k y - k x‖
  simpa using this.tendsto x
lemma ex_feat {X : Type} (E : Type) [NormedAddCommGroup E] [InnerProductSpace ℝ E] (m : X → Space → E) (c : ∀ x, Continuous (m x))
    (I : ∀ x, Integrable fun z => ⟪m x z, m x z⟫) :
    ∃ k : X → Lp E 2 (volume : Measure Space), ∀ x y, ⟪k x, k y⟫ = ∫ z, ⟪m x z, m y z⟫ := by
  have M (x) : MemLp (m x) 2 := (memLp_two_iff_integrable_sq_norm (c x).aestronglyMeasurable).2 (by simpa only [real_inner_self_eq_norm_sq] using I x)
  refine ⟨fun x => (M x).toLp, fun x y => integral_congr_ae ?_⟩
  --> x y : X
  --> ⊢ (fun a => ⟪↑↑((fun x => MemLp.toLp (m x) ⋯) x) a, ↑↑((fun x => MemLp.toLp (m x) ⋯) y) a⟫) =ᵐ[volume] fun z => ⟪m x z, m y z⟫
  filter_upwards [(M x).coeFn_toLp, (M y).coeFn_toLp] with z a b
  --> z : Space;  a : ↑↑(MemLp.toLp (m x) ⋯) z = m x z;  b : ↑↑(MemLp.toLp (m y) ⋯) z = m y z
  --> ⊢ ⟪↑↑(MemLp.toLp (m x) ⋯) z, ↑↑(MemLp.toLp (m y) ⋯) z⟫ = ⟪m x z, m y z⟫
  rw [a, b]
lemma rin (a b : ℝ) : ⟪a, b⟫ = a * b := by simp [mul_comm]

lemma PL (h : CC ψ) (m : Space × Space → Space → ℝ) (w : Space → ℝ) (cw : Continuous w)
    (cm : Continuous ↿m) (K : Space → Space → Space → ℝ) (cK : Continuous ↿K)
    (I : ∀ y x v, HI volume (fun z => m (y, v) z * m (x, v) z) (K y x v)) {i j} (n : j ≠ i) :
    2 * JJ ψ i (fun y X => w (X j - X i) * m (y, X j) (X i)) ≤
      Ex ψ (fun X => w (X j - X i) ^ 2) + JJ ψ i fun y X => K y (X i) (X j) := by
  have := (((h.SE i fun X => w (X j - X i) ^ 2).add (h.SJ i fun y X => K y (X i) (X j))).add
    ((h.SJ i fun y X => w (X j - X i) * m (y, X j) (X i)).mul (-2))).nn ?_
  --> this : 0 ≤ ((Ex ψ fun X => w (X j - X i) ^ 2) + JJ ψ i fun y X => K y (X i) (X j)) + -2 * JJ ψ i fun y X => w (X j - X i) * m (y, X j) (X i)
  · linarith
  --> ⊢ ∀ (X : Cf N), 0 ≤ ((∫ (x : Space), w (update X i x j - update X i x i) ^ 2 * ψ (update X i x) ^ 2) + ∫ (x : Space) (y : Space), K y (update X i x i) (update X i x j) * (ψ (update X i x) * ψ (update X i y))) + -2 * ∫ (x : Space) (y : Space), w (update X i x j - update X i x i) * m (y, update X i x j) (update X i x i) * (ψ (update X i x) * ψ (update X i y))
  intro X
  --> X : Cf N
  simp only [Function.update_self, Function.update_of_ne n]
  --> ⊢ 0 ≤ ((∫ (x : Space), w (X j - x) ^ 2 * ψ (update X i x) ^ 2) + ∫ (x : Space) (y : Space), K y x (X j) * …) + -2 * ∫ (x : Space) (y : Space), w (X j - x) * m (y, X j) x * …
  obtain ⟨φ, c, e⟩ : ∃ φ, CC φ ∧ ∀ x, ψ (update X i x) = φ x := ⟨_, h.upd X i, fun _ => rfl⟩
  simp only [e]
  --> ⊢ 0 ≤ ((∫ (x : Space), w (X j - x) ^ 2 * φ x ^ 2) + ∫ (x : Space) (y : Space), K y x (X j) * (φ x * φ y)) + -2 * ∫ (x : Space) (y : Space), w (X j - x) * m (y, X j) x * (φ x * φ y)
  have := c.c
  --> this : Continuous φ
  obtain ⟨k, hk⟩ := ex_feat ℝ (fun o : Option Space => o.elim (fun z => w (X j - z) * φ z) fun y => m (y, X j))
    (by rintro (_ | y) <;> dsimp <;> fun_prop) (by
      --> ⊢ ∀ (x : Option Space), Integrable (fun z => ⟪x.elim (fun z => w (X j - z) * φ z) (fun y => m (y, X j)) z, x.elim (fun z => w (X j - z) * φ z) (fun y => m (y, X j)) z⟫) volume
      rintro (_ | y) <;> simp only [rin, Option.elim]
      --> ⊢ Integrable (fun z => w (X j - z) * φ z * (w (X j - z) * φ z)) volume
      exacts [((c.mul (by fun_prop)).mul (by fun_prop)).int, (I _ _ _).1])
  --> k : Option Space → ↥(Lp ℝ 2 volume)
  --> hk : ∀ (x y : Option Space), ⟪k x, k y⟫ = ∫ (z : Space), ⟪x.elim (fun z => w (X j - z) * φ z) (fun y => m (y, X j)) z, y.elim (fun z => w (X j - z) * φ z) (fun y => m (y, X j)) z⟫
  have := sl_pos c (k none) (fun y => k (some y)) (cont_of_inner _ (by simp only [hk, rin, Option.elim, (I _ _ _).2]; /-> ⊢ Continuous fun p => K p.1 p.2 (X j) -/ fun_prop))
  --> this : 2 * ∫ (y : Space), φ y * ⟪k none, k (some y)⟫ ≤ ⟪k none, k none⟫ + ∫ (x : Space) (y : Space), ⟪k (some y), k (some x)⟫ * (φ x * φ y)
  simp only [hk, rin, Option.elim, (I _ _ _).2] at this
  --> this : 2 * ∫ (y : Space), φ y * ∫ (z : Space), w (X j - z) * φ z * m (y, X j) z ≤ (∫ (z : Space), w (X j - z) * φ z * (w (X j - z) * φ z)) + ∫ (x : Space) (y : Space), K y x (X j) * (φ x * φ y)
  have e1 : ∫ x, ∫ y, w (X j - x) * m (y, X j) x * (φ x * φ y) = ∫ y, φ y * ∫ z, w (X j - z) * φ z * m (y, X j) z := by
    rw [integral_integral_swap]
    --> ⊢ ∫ (y : Space) (x : Space), … = …
    · refine int_cg fun y => ?_
      --> y : Space  ⊢ ∫ (x : Space), … = …
      rw [← integral_const_mul]; /-> ⊢ … = ∫ (a : Space), φ y * (w (X j - a) * φ a * m (y, X j) a) -/ exact int_cg fun x => by ring
    --> ⊢ Integrable (Function.uncurry fun x y => w (X j - x) * m (y, X j) x * (φ x * φ y)) (volume.prod volume)
    · obtain ⟨R, -, r⟩ := c.rad
      --> R : ℝ;  r : ∀ (x : Space), φ x ≠ 0 → ‖x‖ ≤ R
      exact ((CC.of (f := fun p : Space × Space => φ p.1 * φ p.2) (by fun_prop) R fun p hp => max_le (r _ (left_ne_zero_of_mul hp)) (r _ (right_ne_zero_of_mul hp))).mul (by fun_prop)).int
  have e2 : ∫ x, w (X j - x) ^ 2 * φ x ^ 2 = ∫ z, w (X j - z) * φ z * (w (X j - z) * φ z) := int_cg fun x => by ring
  linarith

lemma Pterm (h : CC ψ) (m w : Space → ℝ) (cw : Continuous w) (w0 : ∀ x, 0 ≤ w x)
    (cm : Continuous m) (K : Space → Space → ℝ) (cK : Continuous ↿K)
    (I : ∀ y x v, HI volume (fun z => w (v - z) * m (y - z) * m (x - z)) (K (y - x) (v - x))) {i j} (n : j ≠ i) :
    2 * JJ ψ i (fun y X => w (X j - X i) * m (y - X i)) ≤
      Ex ψ (fun X => w (X j - X i)) + JJ ψ i fun y X => K (y - X i) (X j - X i) := by
  simpa only [← mul_assoc, mul_self_sqrt (w0 _), sq] using PL h (fun p z => √(w (p.2 - z)) * m (p.1 - z)) (fun x => √(w x)) (by fun_prop) (by fun_prop)
    (fun y x v => K (y - x) (v - x)) (by fun_prop) (fun y x v => (I y x v).cg fun z => by
      --> y x v z : Space
      --> ⊢ √(w ((y, v).2 - z)) * m ((y, v).1 - z) * (√(w ((x, v).2 - z)) * m ((x, v).1 - z)) = w (v - z) * m (y - z) * m (x - z)
      rw [mul_mul_mul_comm, mul_self_sqrt (w0 _), mul_assoc]) n

lemma Rterm (h : CC ψ) {S} (an : Anti S ψ) (R : Space → Space → ℝ) (w : Space → ℝ) (cw : Continuous w) (w0 : ∀ x, 0 < w x)
    (cR : Continuous ↿R) (D : Space → ℝ) (d) (I : ∀ r, HI volume (fun u => R u r ^ 2 / w r) (D r)) (I2 : HI volume D d) (j) :
    ∑ i ∈ S.erase j, (2 * JJ ψ i (fun y X => R (y - X i) (X j - X i)) - Ex ψ fun X => w (X j - X i)) ≤ Ex ψ fun _ => d := by
  obtain ⟨r, r0, hr⟩ := h.rad
  --> r : ℝ;  r0 : 0 < r;  hr : ∀ (x : Cf N), ψ x ≠ 0 → ‖x‖ ≤ r
  obtain ⟨b, cb, b1, b2⟩ := ex_cut r r0
  --> b : Space → ℝ;  cb : CC b;  b1 : ∀ (x : Space), b x ^ 2 ≤ 1;  b2 : ∀ (x : Space), ‖x‖ ≤ r → b x = 1
  have := cb.c
  --> this : Continuous b
  have s0 (x) : √(w x) ≠ 0 := (sqrt_pos.2 (w0 x)).ne'
  obtain ⟨m, cm, em⟩ : ∃ m : Space × Space → Space → ℝ, Continuous ↿m ∧ ∀ p z, m p z = R (p.1 - z) (p.2 - z) / √(w (p.2 - z)) * b z :=
    ⟨fun p z => R (p.1 - z) (p.2 - z) / √(w (p.2 - z)) * b z, by fun_prop (disch := exact fun _ => s0 _), fun _ _ => rfl⟩
  have Im (p q) : Integrable fun z => m p z * m q z := (cb.mono (by fun_prop) (by simp +contextual [em])).int
  obtain ⟨k, hk⟩ := ex_feat ℝ m (by fun_prop) fun p => by simpa only [rin] using Im p p
  --> k : Space × Space → ↥(Lp ℝ 2 volume)
  --> hk : ∀ (x y : Space × Space), ⟪k x, k y⟫ = ∫ (z : Space), ⟪m x z, m y z⟫
  simp only [rin] at hk
  --> hk : ∀ (x y : Space × Space), ⟪k x, k y⟫ = ∫ (z : Space), m x z * m y z
  have ck : Continuous k := cont_of_inner _ (by simp only [hk]; /-> ⊢ Continuous fun p => ∫ (z : Space), m p.1 z * m p.2 z -/ exact cb.par (by fun_prop) (by simp +contextual [em]))
  refine le_trans (sum_le_sum fun i hi => ?_) (pauli h (S := S.erase j) (fun a ha b hb => an a (mem_of_mem_erase ha) b (mem_of_mem_erase hb))
    (fun x X => k (x, X j)) (by fun_prop) (fun a ha b hb x X => ?_) _ (by fun_prop) fun X => ?_)
  --> i : Fin N;  hi : i ∈ S.erase j  ⊢ … ≤ JJ ψ i fun y X => ⟪k (y, X j), k (X i, update X i y j)⟫
  · have n := (ne_of_mem_erase hi).symm
    --> n : j ≠ i
    have := PL h m (fun x => √(w x)) (by fun_prop) cm (fun y x v => ⟪k (y, v), k (x, v)⟫) (by fun_prop) (fun _ _ _ => ⟨Im _ _, (hk _ _).symm⟩) n
    --> this : (2 * JJ ψ i fun y X => √(w (X j - X i)) * m (y, X j) (X i)) ≤ (Ex ψ fun X => √(w (X j - X i)) ^ 2) + JJ ψ i fun y X => ⟪k (y, X j), k (X i, X j)⟫
    simp only [sq_sqrt (w0 _).le] at this
    --> this : … ≤ (Ex ψ fun X => w (X j - X i)) + …
    simp only [Function.update_of_ne n]
    --> ⊢ … ≤ JJ ψ i fun y X => ⟪k (y, X j), k (X i, X j)⟫
    rw [sub_le_iff_le_add']
    --> ⊢ … ≤ (Ex ψ fun X => w (X j - X i)) + …
    refine le_of_eq_of_le (congrArg _ (int_cg fun p => ?_)) this
    --> p : Cf N × Space
    --> ⊢ (fun y X => R (y - X i) (X j - X i)) p.2 p.1 * (ψ p.1 * ψ (update p.1 i p.2)) = (fun y X => √(w (X j - X i)) * m (y, X j) (X i)) p.2 p.1 * (ψ p.1 * ψ (update p.1 i p.2))
    by_cases h1 : ψ p.1 = 0; /-> h1 : ψ p.1 = 0 -/ simp [h1]
    --> h1 : ¬ψ p.1 = 0
    simp only [em, b2 _ ((norm_le_pi_norm _ i).trans (hr _ h1)), mul_one, mul_div_cancel₀ _ (s0 _)]
  --> cb : CC b✝;  b1 : ∀ (x : Space), b✝ x ^ 2 ≤ 1;  b2 : ∀ (x : Space), ‖x‖ ≤ r → b✝ x = 1
  --> this : Continuous b✝
  --> em : ∀ (p : Space × Space) (z : Space), m p z = R (p.1 - z) (p.2 - z) / √(w (p.2 - z)) * b✝ z
  --> a : Fin N;  ha : a ∈ S.erase j;  b : Fin N;  hb : b ∈ S.erase j;  x : Space;  X : Fin N → Space
  --> ⊢ k (x, (X ∘ ⇑(Equiv.swap a b)) j) = k (x, X j)
  · simp [Equiv.swap_apply_of_ne_of_ne (ne_of_mem_erase ha).symm (ne_of_mem_erase hb).symm]
  --> X : Cf N  ⊢ ∃ v, HI volume (fun x => ⟪k (x, X j), k (x, X j)⟫) v ∧ v ≤ d
  · have e (x z) : m (x, X j) z * m (x, X j) z = R (x - z) (X j - z) ^ 2 / w (X j - z) * b z ^ 2 := by
      rw [← sq, em, mul_pow, div_pow, sq_sqrt (w0 _).le]
    have J (z) : HI volume (fun x => m (x, X j) z * m (x, X j) z) (D (X j - z) * b z ^ 2) :=
      (HI.mulr _ ⟨(I (X j - z)).1.comp_sub_right z, (integral_sub_right_eq_self (fun u => R u (X j - z) ^ 2 / w (X j - z)) z).trans (I _).2⟩).cg (e · z)
    have J2 : Integrable fun z => D (X j - z) * b z ^ 2 := int_bdd (I2.1.comp_sub_left _) (by fun_prop) 1 fun x => by rw [abs_sq]; /-> x : Space  ⊢ b x ^ 2 ≤ 1 -/ exact b1 x
    have J3 : Integrable (fun p : Space × Space => m (p.1, X j) p.2 * m (p.1, X j) p.2) (volume.prod volume) :=
      (integrable_prod_iff' (Continuous.aestronglyMeasurable (by fun_prop))).2 ⟨.of_forall fun z => (J z).1, by
        --> ⊢ Integrable (fun y => ∫ (x : Space), ‖m ((x, y).1, X j) (x, y).2 * m ((x, y).1, X j) (x, y).2‖) volume
        simpa only [norm_eq_abs, abs_mul_self, (J _).2] using J2⟩
    simp only [hk]
    --> ⊢ ∃ v, HI volume (fun x => ∫ (z : Space), m (x, X j) z * m (x, X j) z) v ∧ v ≤ d
    refine ⟨_, J3.integral_prod_left.hi, ?_⟩
    --> ⊢ ∫ (x : Space) (y : Space), m ((x, y).1, X j) (x, y).2 * m ((x, y).1, X j) (x, y).2 ≤ d
    rw [integral_integral_swap J3, ← I2.2, ← integral_sub_left_eq_self D _ (X j)]
    --> ⊢ ∫ (y : Space) (x : Space), … ≤ ∫ (x : Space), D (X j - x) ∂volume
    simp only [(J _).2]
    --> ⊢ ∫ (y : Space), D (X j - y) * b y ^ 2 ≤ ∫ (x : Space), D (X j - x) ∂volume
    exact integral_mono J2 (I2.1.comp_sub_left _) fun z => mul_le_of_le_one_right ((I _).nn fun _ => div_nonneg (sq_nonneg _) (w0 _).le) (b1 z)
end

def ell : ℝ := 1.612
def qq : ℝ := 1 / ell
def rho : ℝ := 1 / ell ^ 3
lemma ell0 : 0 < ell := by norm_num [ell]
lemma qq0 : 0 < qq := by norm_num [qq, ell]
lemma rho0 : 0 < rho := by norm_num [rho, ell]
def cube (a b : ℝ) : Set Space := {x | ∀ k, x k ∈ Set.Icc a b}
def ind (a b : ℝ) : Space → ℝ := (cube a b).indicator 1
lemma cube_eq (a b) : cube a b = WithLp.ofLp ⁻¹' Set.Icc (fun _ => a) fun _ => b := by
  ext x; simp [cube, Pi.le_def, forall_and]
lemma cube_cp (a b) : IsCompact (cube a b) := by
  rw [cube_eq]; exact (EuclideanSpace.equiv (Fin 3) ℝ).toHomeomorph.isCompact_preimage.2 isCompact_Icc
@[fun_prop] lemma ind_m (a b) : Measurable (ind a b) := measurable_const.indicator (cube_cp a b).measurableSet
lemma ind_cases (a b x) : x ∈ cube a b ∧ ind a b x = 1 ∨ x ∉ cube a b ∧ ind a b x = 0 := by
  by_cases h : x ∈ cube a b <;> simp [ind, h]
lemma ind_nn (a b x) : 0 ≤ ind a b x := by rcases ind_cases a b x with h | h <;> simp [h.2]
lemma ind_le (a b x) : ind a b x ≤ 1 := by rcases ind_cases a b x with h | h <;> simp [h.2]
lemma ind_prod (a b x) : ind a b x = ∏ k, (Set.Icc a b).indicator 1 (x k) := by
  simp [ind, Set.indicator_apply, prod_boole, cube]
lemma ind_int (a b) {f : Space → ℝ} (c : Continuous f) : Integrable fun x => f x * ind a b x := by
  refine ((c.continuousOn.integrableOn_compact (μ := volume) (cube_cp a b)).integrable_indicator (cube_cp a b).measurableSet).congr (.of_forall fun x => ?_)
  --> x : Space  ⊢ (cube a b).indicator f x = (fun x => f x * ind a b x) x
  by_cases h : x ∈ cube a b <;> simp [ind, h]
lemma ind1 {a b : ℝ} (h : a ≤ b) (f : ℝ → ℝ) : ∫ x, f x * (Set.Icc a b).indicator 1 x = ∫ x in a..b, f x := by
  rw [intervalIntegral.integral_of_le h, ← integral_Icc_eq_integral_Ioc, ← integral_indicator measurableSet_Icc]
  --> ⊢ ∫ (x : ℝ), f x * (Set.Icc a b).indicator 1 x = ∫ (x : ℝ), (Set.Icc a b).indicator f x ∂volume
  simp [Set.indicator_apply]
lemma ind_f {a b} (h : a ≤ b) {f : ℝ → ℝ} (c : Continuous f) :
    HI volume (fun x : Space => f (x 0) * ind a b x) ((∫ x in a..b, f x) * (b - a) * (b - a)) := by
  refine ⟨ind_int a b (by fun_prop), ?_⟩
  --> ⊢ ∫ (x : Space), (fun x => f (x.ofLp 0) * ind a b x) x = (∫ (x : ℝ) in a..b, f x) * (b - a) * (b - a)
  have := int_prod fun k x => ![f x, 1, 1] k * (Set.Icc a b).indicator 1 x
  --> this : ∫ (x : Space), ∏ k, ![f (x.ofLp k), 1, 1] k * (Set.Icc a b).indicator 1 (x.ofLp k) = ∏ k, ∫ (x : ℝ), ![f x, 1, 1] k * (Set.Icc a b).indicator 1 x
  simp only [ind1 h, prod_mul_distrib, ← ind_prod] at this
  --> this : ∫ (x : Space), (∏ x_1, ![f (x.ofLp x_1), 1, 1] x_1) * ind a b x = ∏ x, ∫ (x_1 : ℝ) in a..b, ![f x_1, 1, 1] x
  simpa [Fin.prod_univ_three] using this
lemma ind_hi {a b} (h : a ≤ b) : HI volume (ind a b) ((b - a) ^ 3) := by
  simpa [pow_succ] using ind_f h (f := fun _ => 1) continuous_const
def bg (n : ℕ) (x : Space) : ℝ := rho * ind 0 (n * ell) x
lemma L0 (n : ℕ) : 0 ≤ n * ell := by have := ell0; /-> this : 0 < ell -/ positivity
lemma bg_hi (n) : HI volume (bg n) (n ^ 3) := ((ind_hi (L0 n)).mul rho).val (by have := ell0; rw [rho, sub_zero]; /-> this : 0 < ell  ⊢ ↑n ^ 3 = 1 / ell ^ 3 * (↑n * ell) ^ 3 -/ field_simp)
lemma bg_nn (n x) : 0 ≤ bg n x := mul_nonneg rho0.le (ind_nn ..)
lemma bg_le (n x) : bg n x ≤ rho := mul_le_of_le_one_right rho0.le (ind_le ..)
@[fun_prop] lemma bg_m (n) : Measurable (bg n) := by unfold bg; /-> ⊢ Measurable fun x => rho * ind 0 (↑n * ell) x -/ fun_prop
def pot (b k : Space → ℝ) (x : Space) : ℝ := ∫ y, k (x - y) * b y
def ir (x : Space) : ℝ := 1 / ‖x‖
def cs (ξ x : Space) : ℝ := cos (2 * π * ⟪ξ, x⟫)
def sn (ξ x : Space) : ℝ := sin (2 * π * ⟪ξ, x⟫)
lemma cs_sub (ξ x y) : cs ξ (x - y) = cs ξ x * cs ξ y + sn ξ x * sn ξ y := by
  simp [cs, sn, inner_sub_right, mul_sub, cos_sub]
lemma bg_int (n : ℕ) (f : Space → ℝ) : ∫ t in Set.Icc (0 : Fin 3 → ℝ) (fun _ => n), f (∑ k, t k • edge k) = ∫ y, f y * bg n y := by
  have := Measure.integral_comp_smul volume (fun y : Space => f y * ind 0 (n * ell) y) ell
  --> this : ∫ (x : Space), f (ell • x) * ind 0 (↑n * ell) (ell • x) = |(ell ^ Module.finrank ℝ Space)⁻¹| • ∫ (x : Space), f x * ind 0 (↑n * ell) x
  simp only [bg, mul_left_comm _ rho, integral_const_mul]
  --> ⊢ … = rho * ∫ (a : Space), f a * ind 0 (↑n * ell) a
  simp [abs_of_pos ell0] at this
  --> this : … = (ell ^ 3)⁻¹ * …
  rw [rho, one_div, ← this, ← (PiLp.volume_preserving_toLp (Fin 3)).integral_comp (MeasurableEquiv.toLp 2 _).measurableEmbedding, ← integral_indicator measurableSet_Icc]
  --> ⊢ ∫ (x : Fin 3 → ℝ), (Set.Icc 0 fun x => ↑n).indicator (fun t => f (∑ k, t k • edge k)) x = ∫ (x : Fin 3 → ℝ), f (ell • WithLp.toLp 2 x) * ind 0 (↑n * ell) (ell • WithLp.toLp 2 x) ∂volume
  refine int_cg fun t => ?_
  --> t : Fin 3 → ℝ
  --> ⊢ (Set.Icc 0 fun x => ↑n).indicator (fun t => f (∑ k, t k • edge k)) t = f (ell • WithLp.toLp 2 t) * ind 0 (↑n * ell) (ell • WithLp.toLp 2 t)
  have : ∑ k, t k • edge k = ell • WithLp.toLp 2 t := by
    ext k; /-> k : Fin 3  ⊢ (∑ k, t k • edge k).ofLp k = (ell • WithLp.toLp 2 t).ofLp k -/ fin_cases k <;> simp [edge, ell, Fin.sum_univ_three, mul_comm]
  simp [Set.indicator, this, ind, cube, Pi.le_def, forall_and, mul_comm ell, ell0]
lemma coulomb_eq {N} (n) (X : Cf N) : coulomb n X = (∑ i, ∑ j ∈ Iio i, ir (X i - X j)) - (∑ i, pot (bg n) ir (X i)) + 2⁻¹ * ∫ x, pot (bg n) ir x * bg n x := by
  have : background n = pot (bg n) ir := funext fun x => bg_int n fun y => ir (x - y)
  rw [coulomb, bg_int, this, inv_mul_eq_div]; /-> ⊢ ∑ i, ∑ j < i, 1 / ‖X i - X j‖ - ∑ i, pot (bg n) ir (X i) + (∫ (y : Space), pot (bg n) ir y * bg n y) / 2 = … + (∫ (x : Space), pot (bg n) ir x * bg n x) / 2 -/ rfl

structure BC (k : Space → ℝ) : Prop where
  c : Continuous k
  b : ∃ C, ∀ x, |k x| ≤ C
lemma gs_bc {a} (h : 0 < a) : BC (gs a) := ⟨gs_cont a, nrm a, fun x => by rw [abs_of_nonneg (gs_nn _ _)]; /-> ⊢ gs a x ≤ nrm a -/ exact gs_le h _⟩
lemma cs_bc (ξ) : BC (cs ξ) := ⟨by unfold cs; fun_prop, 1, fun _ => abs_cos_le_one _⟩
lemma sn_bc (ξ) : BC (sn ξ) := ⟨by unfold sn; fun_prop, 1, fun _ => abs_sin_le_one _⟩
structure FM (S : Space → ℝ) (Q : ℝ → ℝ) : Prop where
  bc : BC S
  h : ∀ a, 0 < a → HI volume (fun ξ => rexp (-a * ‖ξ‖ ^ 2) * S ξ) (Q a)
lemma BC.const (c) : BC fun _ => c := ⟨continuous_const, _, fun _ => le_rfl⟩
lemma BC.add {f g} (h : BC f) (k : BC g) : BC fun x => f x + g x := …  -- left out, as it's much like another proof
lemma BC.mul {f} (c) (h : BC f) : BC fun x => c * f x :=
  ⟨continuous_const.mul h.c, |c| * h.b.choose, fun x => by grw [abs_mul, h.b.choose_spec x]⟩
lemma sum_ind2 {ι X Y} [AddCommMonoid X] [AddCommMonoid Y] (P : X → Y → Prop) (z : P 0 0)
    (a : ∀ {a b c d}, P a b → P c d → P (a + c) (b + d)) {s : Finset ι} {f : ι → X} {g : ι → Y} (h : ∀ i ∈ s, P (f i) (g i)) :
    P (∑ i ∈ s, f i) (∑ i ∈ s, g i) := by
  simpa [Prod.fst_sum, Prod.snd_sum] using sum_induction (fun i => (f i, g i)) (fun p => P p.1 p.2) (fun _ _ => a) z h
lemma FM.add {f g F G} (h : FM f F) (k : FM g G) : FM (fun x => f x + g x) fun a => F a + G a :=
  ⟨h.bc.add k.bc, fun a p => ((h.h a p).add (k.h a p)).cg fun _ => by ring⟩
lemma FM.mul {f F} (c) (h : FM f F) : FM (fun x => c * f x) fun a => c * F a :=
  ⟨h.bc.mul c, fun a p => ((h.h a p).mul c).cg fun _ => by ring⟩
lemma FM.sum {ι} {s : Finset ι} {f : ι → Space → ℝ} {F : ι → ℝ → ℝ} (h : ∀ i ∈ s, FM (f i) (F i)) :
    FM (fun x => ∑ i ∈ s, f i x) fun a => ∑ i ∈ s, F i a := by
  simpa only [Finset.sum_fn] using sum_ind2 FM ⟨.const 0, by simp [HI]⟩ FM.add h
lemma FM.tail {S Q a} (h : FM S Q) (p : 0 < a) : ∃ T, HI (volume.restrict (Set.Ioi a)) Q T ∧
    HI volume (fun ξ => rexp (-a * ‖ξ‖ ^ 2) / ‖ξ‖ ^ 2 * S ξ) T := by
  obtain ⟨c, C, b⟩ := h.bc
  --> c : Continuous S;  C : ℝ;  b : ∀ (x : Space), |S x| ≤ C
  have m : AEStronglyMeasurable (fun p : ℝ × Space => rexp (-p.1 * ‖p.2‖ ^ 2) * S p.2) ((volume.restrict (Set.Ioi a)).prod volume) :=
    Continuous.aestronglyMeasurable (by fun_prop)
  have ae : ∀ᵐ x ∂volume.restrict (Set.Ioi a), 0 < x := (ae_restrict_mem measurableSet_Ioi).mono fun x hx => p.trans hx
  have I := (integrable_prod_iff m).2 ⟨ae.mono fun x hx => (h.h x hx).1, ((nrm_hi p).mulr C).1.mono' m.norm.integral_prod_right' (ae.mono fun x hx =>
    (norm_integral_le_of_norm_le ((ex_hi hx).mulr C).1 (.of_forall fun ξ => by simpa [exp_pos] using b ξ)).trans ((ex_hi hx).mulr C).2.le)⟩
  --> I : Integrable (fun p => rexp (-p.1 * ‖p.2‖ ^ 2) * S p.2) ((volume.restrict (Set.Ioi a)).prod volume)
  have e1 : (fun x => ∫ ξ, rexp (-x * ‖ξ‖ ^ 2) * S ξ) =ᵐ[volume.restrict (Set.Ioi a)] Q := ae.mono fun x hx => (h.h x hx).2
  have e2 (ξ) : rexp (-a * ‖ξ‖ ^ 2) / ‖ξ‖ ^ 2 * S ξ = ∫ x in Set.Ioi a, rexp (-x * ‖ξ‖ ^ 2) * S ξ := by
    by_cases z : ξ = 0; /-> z : ξ = 0 -/ simp [z, Measure.real]
    --> z : ¬ξ = 0
    simp only [integral_mul_const, show ∀ x : ℝ, -x * ‖ξ‖ ^ 2 = -‖ξ‖ ^ 2 * x from fun _ => by ring]
    --> ⊢ rexp (-‖ξ‖ ^ 2 * a) / ‖ξ‖ ^ 2 * S ξ = (∫ (a : ℝ) in Set.Ioi a, rexp (-‖ξ‖ ^ 2 * a)) * S ξ
    rw [integral_exp_mul_Ioi (neg_neg_of_pos (by positivity)), neg_div_neg_eq]
  exact ⟨_, ⟨I.integral_prod_left.congr e1, (integral_congr_ae e1).symm⟩, HI.cg ⟨I.integral_prod_right, (integral_integral_swap I).symm⟩ e2⟩

section
variable {Ω : Type} [MeasureSpace Ω] [SigmaFinite (volume : Measure Ω)] {w : Ω → ℝ} {D : Ω → Space} {b k : Space → ℝ}
lemma BC.int (h : BC k) (I : Integrable w) (D : Ω → Space) (m : Measurable D := by fun_prop) : Integrable fun x => k (D x) * w x :=
  I.bdd_mul (h.c.measurable.comp m).aestronglyMeasurable (.of_forall fun _ => h.b.choose_spec _)
lemma BC.phi (h : BC k) (I : Integrable b) (x) : HI volume (fun y => k (x - y) * b y) (pot b k x) := (h.int I (x - ·)).hi
lemma FM.one (I : Integrable w) (D : Ω → Space) (m : Measurable D := by fun_prop) : FM (fun ξ => ∫ x, cs ξ (D x) * w x) fun a => ∫ x, gs a (D x) * w x := by
  have B (ξ) : ∀ᵐ x, ‖cs ξ (D x) * w x‖ ≤ ‖w x‖ := .of_forall fun x => by
    --> ξ : Space;  x : Ω  ⊢ ‖cs ξ (D x) * w x‖ ≤ ‖w x‖
    rw [norm_mul]; /-> ⊢ ‖cs ξ (D x)‖ * ‖w x‖ ≤ ‖w x‖ -/ exact mul_le_of_le_one_left (norm_nonneg _) (abs_cos_le_one _)
  refine ⟨⟨continuous_of_dominated (fun ξ => ((cs_bc ξ).int I D).1) B I.norm (.of_forall fun x => by unfold cs; fun_prop), _, fun ξ => norm_integral_le_of_norm_le I.norm (B ξ)⟩, fun a p => ?_⟩
  --> a : ℝ;  p : 0 < a
  --> ⊢ HI volume (fun ξ => rexp (-a * ‖ξ‖ ^ 2) * ∫ (x : Ω), cs ξ (D x) * w x) (∫ (x : Ω), gs a (D x) * w x)
  have J : Integrable (fun p : Space × Ω => cs p.1 (D p.2) * (rexp (-a * ‖p.1‖ ^ 2) * w p.2)) (volume.prod volume) :=
    ((ex_int p).mul_prod I).bdd_mul (Measurable.aestronglyMeasurable (by unfold cs; fun_prop)) (.of_forall fun _ => abs_cos_le_one _)
  refine HI.cg ⟨J.integral_prod_left, (integral_integral_swap J).trans (int_cg fun x => ?_)⟩ fun ξ => ?_
  --> x : Ω
  --> ⊢ ∫ (x_1 : Space), cs (x_1, x).1 (D (x_1, x).2) * (rexp (-a * ‖(x_1, x).1‖ ^ 2) * w (x_1, x).2) = gs a (D x) * w x
  · have := GI0 p (D x) 0
    --> this : ∫ (x_1 : Space), rexp (-a * ‖x_1‖ ^ 2) * cos (2 * π * ⟪x_1, D x⟫ + 0) = gs a (D x) * cos 0
    simp only [add_zero, cos_zero, mul_one] at this
    --> this : ∫ (x_1 : Space), rexp (-a * ‖x_1‖ ^ 2) * cos (2 * π * ⟪x_1, D x⟫) = gs a (D x)
    rw [← this, ← integral_mul_const]; /-> ⊢ … = ∫ (a_1 : Space), rexp (-a * ‖a_1‖ ^ 2) * cos (2 * π * ⟪a_1, D x⟫) * w x -/ exact int_cg fun _ => by simp only [cs]; /-> x✝ : Space  ⊢ cos (2 * π * ⟪x✝, D x⟫) * (rexp (-a * ‖x✝‖ ^ 2) * w x) = rexp (-a * ‖x✝‖ ^ 2) * cos (2 * π * ⟪x✝, D x⟫) * w x -/ ring
  --> ξ : Space  ⊢ … = ∫ (y : Ω), cs (ξ, y).1 (D (ξ, y).2) * (rexp (-a * ‖(ξ, y).1‖ ^ 2) * w (ξ, y).2)
  · rw [← integral_const_mul]; /-> ⊢ ∫ (a_1 : Ω), rexp (-a * ‖ξ‖ ^ 2) * (cs ξ (D a_1) * w a_1) = … -/ exact int_cg fun _ => by ring
lemma BC.pot2 (h : BC k) (I : Integrable w) (J : Integrable b) (m : Measurable D) :
    HI volume (fun x => pot b k (D x) * w x) (∫ p : Ω × Space, k (D p.1 - p.2) * (w p.1 * b p.2)) := by
  have := h.int (Ω := Ω × Space) (I.mul_prod J) fun p => D p.1 - p.2
  --> this : Integrable (fun x => k (D x.1 - x.2) * (w x.1 * b x.2)) volume
  refine HI.cg ⟨this.integral_prod_left, (integral_prod _ this).symm⟩ fun x => ?_
  --> x : Ω  ⊢ pot b k (D x) * w x = ∫ (y : Space), k (D (x, y).1 - (x, y).2) * (w (x, y).1 * b (x, y).2)
  rw [pot, ← integral_mul_const]; /-> ⊢ ∫ (a : Space), k (D x - a) * b a * w x = ∫ (y : Space), k (D (x, y).1 - (x, y).2) * (w (x, y).1 * b (x, y).2) -/ exact int_cg fun _ => by ring
lemma FM.two (I : Integrable w) (J : Integrable b) (D : Ω → Space) (m : Measurable D := by fun_prop) :
    FM (fun ξ => ∫ x, pot b (cs ξ) (D x) * w x) fun a => ∫ x, pot b (gs a) (D x) * w x := by
  have : SigmaFinite (volume : Measure (Ω × Space)) := by rw [Measure.volume_eq_prod]; /-> ⊢ SigmaFinite (volume.prod volume) -/ infer_instance
  have := FM.one (Ω := Ω × Space) (I.mul_prod J) fun p => D p.1 - p.2
  --> this : FM (fun ξ => ∫ (x : Ω × Space), cs ξ (D x.1 - x.2) * (w x.1 * b x.2)) fun a => ∫ (x : Ω × Space), gs a (D x.1 - x.2) * (w x.1 * b x.2)
  simp only [((cs_bc _).pot2 I J m).2]
  --> ⊢ FM (fun ξ => ∫ (p : Ω × Space), cs ξ (D p.1 - p.2) * (w p.1 * b p.2)) …
  exact ⟨this.bc, fun a p => (this.h a p).val ((gs_bc p).pot2 I J m).2⟩
lemma pot_cs (J : Integrable b) (ξ x) : pot b (cs ξ) x = cs ξ x * (∫ y, cs ξ y * b y) + sn ξ x * ∫ y, sn ξ y * b y :=
  (((((cs_bc ξ).int J fun y => y).hi.mul _).add (((sn_bc ξ).int J fun y => y).hi.mul _)).cg fun y => by rw [cs_sub]; ring).2
lemma subord {F : ℝ → Ω → ℝ} {f : Ω → ℝ} (m : Measurable fun p : ℝ × Ω => F p.1 p.2 * w p.2) (nn : ∀ a x, 0 ≤ F a x * w x) (A B)
    (h : ∀ a, 0 < a → Integrable (fun x => F a x * w x) ∧ ∫ x, F a x * w x ≤ A ∧ ∫ x, F a x * w x ≤ nrm a * B)
    (e : ∀ x, ∫ a in Set.Ioi 0, F a x = π * f x) :
    Integrable (fun x => f x * w x) ∧ HI (volume.restrict (Set.Ioi 0)) (fun a => ∫ x, F a x * w x) (π * ∫ x, f x * w x) := by
  have m2 := m.stronglyMeasurable.integral_prod_right' (ν := volume)
  --> m2 : StronglyMeasurable fun x => ∫ (y : Ω), F (x, y).1 (x, y).2 * w (x, y).2
  have n2 (a) := norm_of_nonneg (integral_nonneg (μ := volume) (nn a))
  --> n2 : ∀ (a : ℝ), ‖∫ (x : Ω), F a x * w x‖ = ∫ (x : Ω), F a x * w x
  have I := (integrable_prod_iff (μ := volume.restrict (Set.Ioi 0)) (ν := volume) m.aestronglyMeasurable).2 ⟨(ae_restrict_mem measurableSet_Ioi).mono fun a p => (h a p).1, by
    --> ⊢ Integrable (fun x => ∫ (y : Ω), ‖F (x, y).1 (x, y).2 * w (x, y).2‖) (volume.restrict (Set.Ioi 0))
    simp only [norm_of_nonneg (nn _ _)]
    --> ⊢ Integrable (fun x => ∫ (y : Ω), F x y * w y) (volume.restrict (Set.Ioi 0))
    rw [← Set.Ioc_union_Ioi_eq_Ioi zero_le_one]
    --> ⊢ Integrable (fun x => ∫ (y : Ω), F x y * w y) (volume.restrict (Set.Ioc 0 1 ∪ Set.Ioi 1))
    exact IntegrableOn.union ((integrable_const A).mono' m2.aestronglyMeasurable ((ae_restrict_mem measurableSet_Ioc).mono fun a p => (n2 a).le.trans (h a p.1).2.1))
      (((nrm_hi one_pos).mulr B).1.mono' m2.aestronglyMeasurable ((ae_restrict_mem measurableSet_Ioi).mono fun a p => (n2 a).le.trans (h a (one_pos.trans p)).2.2))⟩
  --> I : Integrable (fun p => F p.1 p.2 * w p.2) ((volume.restrict (Set.Ioi 0)).prod volume)
  refine ⟨by simpa [integral_mul_const, e, mul_assoc] using I.integral_prod_right.const_mul π⁻¹, I.integral_prod_left, (integral_integral_swap I).trans ?_⟩
  --> ⊢ ∫ (y : Ω), ∫ (x : ℝ) in Set.Ioi 0, F x y * w y = π * ∫ (x : Ω), f x * w x
  simp only [integral_mul_const, e, mul_assoc, integral_const_mul]
end
lemma gs_m : Measurable fun p : ℝ × Space => gs p.1 p.2 := by unfold gs nrm; /-> ⊢ Measurable fun p => √(π / p.1) ^ 3 * rexp (-(π ^ 2 / p.1) * ‖p.2‖ ^ 2) -/ fun_prop
lemma pot_m (n) : Measurable fun p : ℝ × Space => pot (bg n) (gs p.1) p.2 :=
  (StronglyMeasurable.integral_prod_right' (f := fun p : (ℝ × Space) × Space => gs p.1.1 (p.1.2 - p.2) * bg n p.2) (Measurable.stronglyMeasurable (by unfold gs nrm; fun_prop))).measurable
lemma pot_nn (n a x) : 0 ≤ pot (bg n) (gs a) x := integral_nonneg fun _ => mul_nonneg (gs_nn ..) (bg_nn ..)
lemma pot_le (n) {a} (p : 0 < a) (x) : pot (bg n) (gs a) x ≤ rho := by
  simpa using ((gs_bc p).phi (bg_hi n).1 x).le ((gs_hi p x).mulr rho) fun y => mul_le_mul_of_nonneg_left (bg_le ..) (gs_nn ..)
lemma pot_le2 (n) {a} (p : 0 < a) (x) : pot (bg n) (gs a) x ≤ nrm a * n ^ 3 :=
  ((gs_bc p).phi (bg_hi n).1 x).le ((bg_hi n).mul _) fun y => mul_le_mul_of_nonneg_right (gs_le p _) (bg_nn ..)
lemma gs_ir (x : Space) : ∫ a in Set.Ioi 0, gs a x = π * ir x := by rw [gs_coul, ir]; /-> ⊢ π / ‖x‖ = π * (1 / ‖x‖) -/ ring
lemma sub_pot {Ω : Type} [MeasureSpace Ω] [SigmaFinite (volume : Measure Ω)] {w : Ω → ℝ} (n) (I : Integrable w) (mw : Measurable w) (nn : ∀ x, 0 ≤ w x)
    (D : Ω → Space) (m : Measurable D := by fun_prop) : Integrable (fun x => pot (bg n) ir (D x) * w x) ∧
    HI (volume.restrict (Set.Ioi 0)) (fun a => ∫ x, pot (bg n) (gs a) (D x) * w x) (π * ∫ x, pot (bg n) ir (D x) * w x) := by
  refine subord (.mul ((pot_m n).comp (f := fun p : ℝ × Ω => (p.1, D p.2)) (by fun_prop) :) (by fun_prop)) (fun a x => mul_nonneg (pot_nn ..) (nn x)) (rho * ∫ x, w x) (n ^ 3 * ∫ x, w x) (fun a p => ?_) fun x => ?_
  --> a : ℝ;  p : 0 < a
  --> ⊢ Integrable (fun x => pot (bg n) (gs a) (D x) * w x) volume ∧ … ≤ rho * ∫ (x : Ω), w x ∧ ∫ (x : Ω), pot (bg n) (gs a) (D x) * w x ≤ nrm a * (↑n ^ 3 * ∫ (x : Ω), w x)
  · have := ((gs_bc p).pot2 I (bg_hi n).1 m).1
    --> this : Integrable (fun x => pot (bg n) (gs a) (D x) * w x) volume
    rw [← mul_assoc]
    --> ⊢ … ∧ … ∧ … ≤ nrm a * ↑n ^ 3 * ∫ (x : Ω), w x
    exact ⟨this, this.hi.le (I.hi.mul _) fun x => mul_le_mul_of_nonneg_right (pot_le n p _) (nn x), this.hi.le (I.hi.mul _) fun x => mul_le_mul_of_nonneg_right (pot_le2 n p _) (nn x)⟩
  --> x : Ω  ⊢ ∫ (a : ℝ) in Set.Ioi 0, pot (bg n) (gs a) (D x) = π * pot (bg n) ir (D x)
  · exact (subord (F := fun a y => gs a (D x - y)) (w := bg n) (by unfold gs nrm; fun_prop) (fun _ _ => mul_nonneg (gs_nn ..) (bg_nn ..)) _ _
      (fun a p => ⟨((gs_bc p).phi (bg_hi n).1 _).1, pot_le n p _, pot_le2 n p _⟩) fun _ => gs_ir _).2.2

section
variable {N : ℕ} {ψ : Cf N → ℝ}
lemma pair_bd (h : CC ψ) {i j : Fin N} (n : j ≠ i) : ∃ C, ∀ a, 0 < a → Ex ψ (fun X => gs a (X i - X j)) ≤ C := by
  cases N with
  --> ψ : Cf 0 → ℝ;  i j : Fin 0
  | zero => exact i.elim0
  | succ N =>
  --> ψ : Cf (N + 1) → ℝ;  i j : Fin (N + 1)
  obtain ⟨j, rfl⟩ := Fin.exists_succAbove_eq n
  --> j : Fin N;  n : i.succAbove j ≠ i
  --> ⊢ ∃ C, ∀ (a : ℝ), 0 < a → (Ex ψ fun X => gs a (X i - X (i.succAbove j))) ≤ C
  obtain ⟨R, -, r⟩ := (h.ins i).rad
  --> R : ℝ;  r : ∀ (x : Cf N × Space), ψ (i.insertNth x.2 x.1) ≠ 0 → ‖x‖ ≤ R
  obtain ⟨C, c⟩ := h.sq.s.exists_bound_of_continuous h.sq.c
  --> C : ℝ;  c : ∀ (x : Cf (N + 1)), ‖ψ x ^ 2‖ ≤ C
  have I : Integrable ((Metric.closedBall (0 : Cf N) R).indicator fun _ => C) :=
    (continuousOn_const.integrableOn_compact (isCompact_closedBall _ _)).integrable_indicator measurableSet_closedBall
  --> I : Integrable ((Metric.closedBall 0 R).indicator fun x => C) volume
  refine ⟨∫ x, (Metric.closedBall (0 : Cf N) R).indicator (fun _ => C) x, fun a p => ?_⟩
  --> a : ℝ;  p : 0 < a  ⊢ … ≤ ∫ (x : Cf N), (Metric.closedBall 0 R).indicator (fun x => C) x
  have c2 := (h.sq.mul (g := fun X => gs a (X i - X (i.succAbove j))) (by fun_prop)).ins i
  --> c2 : CC fun p => gs a (i.insertNth p.2 p.1 i - i.insertNth p.2 p.1 (i.succAbove j)) * ψ (i.insertNth p.2 p.1) ^ 2
  rw [Ex, int_ins i, Measure.volume_eq_prod, integral_prod _ c2.int]
  --> ⊢ ∫ (x : Cf N), ∫ (y : Space), gs a (i.insertNth (x, y).2 (x, y).1 i - i.insertNth (x, y).2 (x, y).1 (i.succAbove j)) * ψ (i.insertNth (x, y).2 (x, y).1) ^ 2 ∂volume ∂volume ≤ …
  refine integral_mono c2.integ.int I fun ω => ((c2.sl ω).int.hi.le ((gs_hi p (ω j)).mulr _) fun x => ?_).trans (one_mul _).le
  --> ω : Cf N;  x : Space
  --> ⊢ gs a (i.insertNth (ω, x).2 (ω, x).1 i - i.insertNth (ω, x).2 (ω, x).1 (i.succAbove j)) * ψ (i.insertNth (ω, x).2 (ω, x).1) ^ 2 ≤ gs a (ω j - x) * (Metric.closedBall 0 R).indicator (fun x => C) ω
  simp only [Fin.insertNth_apply_same, Fin.insertNth_apply_succAbove, gs_comm a x]
  --> ⊢ gs a (ω j - x) * ψ (i.insertNth x ω) ^ 2 ≤ gs a (ω j - x) * (Metric.closedBall 0 R).indicator (fun x => C) ω
  refine mul_le_mul_of_nonneg_left ?_ (gs_nn ..)
  --> ⊢ ψ (i.insertNth x ω) ^ 2 ≤ (Metric.closedBall 0 R).indicator (fun x => C) ω
  by_cases z : ‖ω‖ ≤ R
  --> z : ‖ω‖ ≤ R
  · simpa [z] using c (i.insertNth x ω)
  --> z : ¬‖ω‖ ≤ R
  · simp [z]; contrapose z; /-> z : ¬ψ (i.insertNth x ω) = 0  ⊢ ‖ω‖ ≤ R -/ exact (norm_fst_le (ω, x)).trans (r _ z)
lemma sub_pair (h : CC ψ) {i j : Fin N} (n : j ≠ i) : Integrable (fun X => ir (X i - X j) * ψ X ^ 2) ∧
    HI (volume.restrict (Set.Ioi 0)) (fun a => Ex ψ fun X => gs a (X i - X j)) (π * Ex ψ fun X => ir (X i - X j)) := by
  obtain ⟨C, c⟩ := pair_bd h n
  --> C : ℝ;  c : ∀ (a : ℝ), 0 < a → (Ex ψ fun X => gs a (X i - X j)) ≤ C
  have := h.c.measurable
  --> this : Measurable ψ
  exact subord (by unfold gs nrm; fun_prop) (fun _ _ => mul_nonneg (gs_nn ..) (sq_nonneg _)) C _
    (fun a p => ⟨(h.E _).1, c a p, (h.E _).le (h.sq.int.hi.mul _) fun _ => by grw [gs_le p]⟩) fun _ => gs_ir _
def QQ (n : ℕ) (ψ : Cf N → ℝ) (c : Fin N → ℝ) (t : ℝ) (k : Space → ℝ) : ℝ :=
  (∑ i, ∑ j, c i * c j * Ex ψ fun X => k (X i - X j)) + (∑ i, -2 * t * c i * Ex ψ fun X => pot (bg n) k (X i)) + t ^ 2 * ∫ x, pot (bg n) k x * bg n x
lemma QQ_fm (h : CC ψ) (n c t) : FM (fun ξ => QQ n ψ c t (cs ξ)) fun a => QQ n ψ c t (gs a) :=
  ((FM.sum fun i _ => .sum fun j _ => .mul _ (.one h.sq.int fun X => X i - X j)).add
    (.sum fun i _ => .mul _ (.two h.sq.int (bg_hi n).1 fun X => X i))).add (.mul _ (.two (bg_hi n).1 (bg_hi n).1 fun x => x))
lemma QQ_cs (h : CC ψ) (h1 : ∫ X, ψ X ^ 2 = 1) (n c t ξ) : QQ n ψ c t (cs ξ) = Ex ψ fun X =>
    (∑ i, c i * cs ξ (X i) - t * ∫ y, cs ξ y * bg n y) ^ 2 + (∑ i, c i * sn ξ (X i) - t * ∫ y, sn ξ y * bg n y) ^ 2 := by
  have J := (bg_hi n).1
  --> J : Integrable (bg n) volume
  have := (cs_bc ξ).c; have := (sn_bc ξ).c
  --> this✝ : Continuous (cs ξ);  this : Continuous (sn ξ)
  have e : ∫ x, pot (bg n) (cs ξ) x * bg n x = _ := (((((cs_bc ξ).int J fun y => y).hi.mul (∫ y, cs ξ y * bg n y)).add (((sn_bc ξ).int J fun y => y).hi.mul (∫ y, sn ξ y * bg n y))).cg fun y => by rw [pot_cs J]; ring).2
  --> e : ∫ (x : Space), pot (bg n) (cs ξ) x * bg n x = ((∫ (y : Space), cs ξ y * bg n y) * ∫ (x : Space), cs ξ x * bg n x) + (∫ (y : Space), sn ξ y * bg n y) * ∫ (x : Space), sn ξ x * bg n x
  rw [QQ, e, ← mul_one (t ^ 2 * _), ← h1]
  --> ⊢ ((∑ i, ∑ j, c i * c j * Ex ψ fun X => cs ξ (X i - X j)) + ∑ i, -2 * t * c i * Ex ψ fun X => pot (bg n) (cs ξ) (X i)) + t ^ 2 * (((∫ (y : Space), cs ξ y * bg n y) * ∫ (x : Space), cs ξ x * bg n x) + (∫ (y : Space), sn ξ y * bg n y) * ∫ (x : Space), sn ξ x * bg n x) * ∫ (X : Cf N), ψ X ^ 2 = …
  simp only [pot_cs J]
  --> ⊢ (… + ∑ x, -2 * t * c x * Ex ψ fun X => (cs ξ (X x) * ∫ (y : Space), cs ξ y * bg n y) + sn ξ (X x) * ∫ (y : Space), sn ξ y * bg n y) + t ^ 2 * (((∫ (y : Space), cs ξ y * bg n y) * ∫ (y : Space), cs ξ y * bg n y) + (∫ (y : Space), sn ξ y * bg n y) * ∫ (y : Space), sn ξ y * bg n y) * ∫ (X : Cf N), ψ X ^ 2 = …
  refine HI.eq (.add (.add (.sum fun i _ => .sum fun j _ => .mul _ (h.E _)) (.sum fun i _ => .mul _ (h.E _))) (.mul _ h.sq.int.hi)) (h.E _) fun X => ?_
  --> X : Cf N
  --> ⊢ ∑ i, ∑ i_1, c i * c i_1 * (cs ξ (X i - X i_1) * ψ X ^ 2) + ∑ i, -2 * t * c i * (((cs ξ (X i) * ∫ (y : Space), cs ξ y * bg n y) + sn ξ (X i) * ∫ (y : Space), sn ξ y * bg n y) * ψ X ^ 2) + … * ψ X ^ 2 = (… + …) * ψ X ^ 2
  generalize ∫ y, cs ξ y * bg n y = A
  --> A : ℝ
  --> ⊢ … + ∑ i, -2 * t * c i * ((cs ξ (X i) * A + …) * ψ X ^ 2) + t ^ 2 * (A * A + …) * ψ X ^ 2 = ((∑ i, c i * cs ξ (X i) - t * A) ^ 2 + …) * ψ X ^ 2
  generalize ∫ y, sn ξ y * bg n y = B
  --> B : ℝ
  --> ⊢ … + ∑ i, -2 * t * c i * ((cs ξ (X i) * A + sn ξ (X i) * B) * ψ X ^ 2) + t ^ 2 * (A * A + B * B) * ψ X ^ 2 = ((∑ i, c i * cs ξ (X i) - t * A) ^ 2 + (∑ i, c i * sn ξ (X i) - t * B) ^ 2) * ψ X ^ 2
  rw [show ∀ a b c : ℝ, ((a - t * A) ^ 2 + (b - t * B) ^ 2) * c = (a * a + b * b) * c + -2 * t * (a * A + b * B) * c + t ^ 2 * (A * A + B * B) * c from fun _ _ _ => by ring, sum_mul_sum, sum_mul_sum]
  --> ⊢ … = (∑ i, ∑ j, c i * cs ξ (X i) * (c j * cs ξ (X j)) + ∑ i, ∑ j, c i * sn ξ (X i) * (c j * sn ξ (X j))) * ψ X ^ 2 + -2 * t * ((∑ i, c i * cs ξ (X i)) * A + (∑ i, c i * sn ξ (X i)) * B) * ψ X ^ 2 + t ^ 2 * (A * A + B * B) * ψ X ^ 2
  congr 2 <;> simp only [sum_mul, ← sum_add_distrib, mul_sum, cs_sub] <;> refine sum_congr rfl fun i _ => ?_
  --> i : Fin N;  x✝ : i ∈ univ
  --> ⊢ ∑ x, c i * c x * ((cs ξ (X i) * cs ξ (X x) + sn ξ (X i) * sn ξ (X x)) * ψ X ^ 2) = ∑ i_1, (c i * cs ξ (X i) * (c i_1 * cs ξ (X i_1)) + c i * sn ξ (X i) * (c i_1 * sn ξ (X i_1))) * ψ X ^ 2
  · exact sum_congr rfl fun j _ => by ring
  --> i : Fin N;  x✝ : i ∈ univ  ⊢ … = -2 * t * (c i * cs ξ (X i) * A + c i * sn ξ (X i) * B) * ψ X ^ 2
  · ring
lemma QQ_nn (h : CC ψ) (h1 : ∫ X, ψ X ^ 2 = 1) (n c t ξ) : 0 ≤ QQ n ψ c t (cs ξ) := by
  rw [QQ_cs h h1, Ex]; /-> ⊢ 0 ≤ ∫ (X : Cf N), ((∑ i, c i * cs ξ (X i) - t * ∫ (y : Space), cs ξ y * bg n y) ^ 2 + (∑ i, c i * sn ξ (X i) - t * ∫ (y : Space), sn ξ y * bg n y) ^ 2) * ψ X ^ 2 -/ positivity
lemma sum_tri (f : Fin N → Fin N → ℝ) (h : ∀ i j, f i j = f j i) : ∑ i, ∑ j, f i j = 2 * ∑ i, ∑ j ∈ Iio i, f i j + ∑ i, f i i := by
  simp only [← filter_gt_eq_Iio, sum_filter, two_mul]
  nth_rw 2 [sum_comm]
  rw [show ∑ i, f i i = ∑ i, ∑ j, if i = j then f i j else 0 by simp]
  simp only [← sum_add_distrib]
  exact sum_congr rfl fun i _ => sum_congr rfl fun j _ => by grind
lemma coul_int (h : CC ψ) (n) : HI volume (fun X => coulomb n X * ψ X ^ 2)
    ((∑ i, ∑ j ∈ Iio i, Ex ψ fun X => ir (X i - X j)) - (∑ i, Ex ψ fun X => pot (bg n) ir (X i)) + (2⁻¹ * ∫ x, pot (bg n) ir x * bg n x) * ∫ X, ψ X ^ 2) :=
  (((HI.sum fun i _ => .sum fun j hj => (sub_pair h (mem_Iio.1 hj).ne).1.hi).sub
    (.sum fun i _ => (sub_pot n h.sq.int h.sq.c.measurable (fun _ => sq_nonneg _) fun X => X i).1.hi)).add (.mul _ h.sq.int.hi)).cg fun X => by
      --> ⊢ coulomb n X * ψ X ^ 2 = ∑ i, ∑ i_1 < i, ir (X i - X i_1) * ψ X ^ 2 - ∑ i, pot (bg n) ir (X i) * ψ X ^ 2 + (2⁻¹ * ∫ (x : Space), pot (bg n) ir x * bg n x) * ψ X ^ 2
      simp only [coulomb_eq, add_mul, sub_mul, sum_mul]
lemma Ex_const (h1 : ∫ X, ψ X ^ 2 = 1) (c) : Ex ψ (fun _ => c) = c := by rw [Ex, integral_const_mul, h1, mul_one]
lemma Ex_nn {F} (h : ∀ X, 0 ≤ F X) : 0 ≤ Ex ψ F := integral_nonneg fun X => mul_nonneg (h X) (sq_nonneg _)
lemma Ex_pot (h : CC ψ) {k b} (hk : BC k) (hb : Integrable b) (i) : HI volume (fun X => pot b k (X i) * ψ X ^ 2) (Ex ψ fun X => pot b k (X i)) :=
  (hk.pot2 h.sq.int hb (measurable_pi_apply i)).1.hi
lemma Ex_pot_le (h : CC ψ) (h1 : ∫ X, ψ X ^ 2 = 1) (n) {a} (p : 0 < a) (i) : (Ex ψ fun X => pot (bg n) (gs a) (X i)) ≤ rho :=
  ((Ex_pot h (gs_bc p) (bg_hi n).1 i).le (h.E fun _ => rho) fun X => by grw [pot_le n p]).trans (Ex_const h1 _).le
lemma coul_main (h : CC ψ) (h1 : ∫ X, ψ X ^ 2 = 1) (n) {a} (p : 0 < a) : ∃ T R,
    HI volume (fun ξ => rexp (-a * ‖ξ‖ ^ 2) / ‖ξ‖ ^ 2 * QQ n ψ 1 1 (cs ξ)) T ∧
    2 * π * Ex ψ (coulomb n) = R + (T - N * (2 * a * nrm a)) ∧ a * (-2 * rho * N) ≤ R ∧
    ∀ C, (∀ a, 0 < a → QQ n ψ 1 1 (gs a) - N * nrm a ≤ C) → R ≤ a * C := by
  have e (a) : QQ n ψ 1 1 (gs a) - N * nrm a = 2 * (∑ i, ∑ j ∈ Iio i, Ex ψ fun X => gs a (X i - X j)) - 2 * (∑ i, Ex ψ fun X => pot (bg n) (gs a) (X i)) + ∫ x, pot (bg n) (gs a) x * bg n x := by
    rw [QQ, sum_tri _ fun i j => by simp only [gs_comm a (_ : Space) _, Pi.one_apply]]
    --> ⊢ ((((2 * ∑ i, ∑ j < i, 1 i * 1 j * Ex ψ fun X => gs a (X i - X j)) + ∑ i, 1 i * 1 i * Ex ψ fun X => gs a (X i - X i)) + ∑ i, -2 * 1 * 1 i * …) + 1 ^ 2 * …) - ↑N * nrm a = ((2 * ∑ i, ∑ j < i, Ex ψ fun X => gs a (X i - X j)) - 2 * ∑ i, Ex ψ fun X => pot (bg n) (gs a) (X i)) + ∫ (x : Space), pot (bg n) (gs a) x * bg n x
    simp [Ex_const h1, gs_zero, ← mul_sum]; /-> ⊢ ((2 * ∑ x, ∑ x_1 < x, Ex ψ fun X => gs a (X x - X x_1)) + ↑N * nrm a + -(2 * …) + …) - ↑N * nrm a = ((2 * ∑ x, ∑ x_1 < x, Ex ψ fun X => gs a (X x - X x_1)) - 2 * ∑ i, Ex ψ fun X => pot (bg n) (gs a) (X i)) + ∫ (x : Space), pot (bg n) (gs a) x * bg n x -/ ring
  have I : HI (volume.restrict (Set.Ioi 0)) (fun a => QQ n ψ 1 1 (gs a) - N * nrm a) (2 * π * Ex ψ (coulomb n)) := by
    refine (((((HI.sum fun i _ => .sum fun j hj => (sub_pair h (mem_Iio.1 hj).ne).2).mul 2).sub
      (.mul 2 (.sum fun i _ => (sub_pot n h.sq.int h.sq.c.measurable (fun _ => sq_nonneg _) fun X => X i).2))).add (sub_pot n (bg_hi n).1 (bg_m n) (bg_nn n) fun x => x).2).cg e).val ?_
    --> ⊢ 2 * π * Ex ψ (coulomb n) = ((2 * ∑ i, ∑ i_1 < i, π * Ex ψ fun X => ir (X i - X i_1)) - 2 * ∑ i, π * ∫ (x : Cf N), pot (bg n) ir (x i) * ψ x ^ 2) + π * ∫ (x : Space), pot (bg n) ir x * bg n x
    rw [Ex, (coul_int h n).2, h1]; simp only [← mul_sum, Ex]; /-> ⊢ 2 * π * (((∑ i, ∑ j < i, ∫ (X : Cf N), ir (X i - X j) * ψ X ^ 2) - ∑ i, ∫ (X : Cf N), pot (bg n) ir (X i) * ψ X ^ 2) + (2⁻¹ * …) * 1) = 2 * (π * ∑ i, ∑ i_1 < i, ∫ (X : Cf N), ir (X i - X i_1) * ψ X ^ 2) - 2 * (π * ∑ i, ∫ (x : Cf N), pot (bg n) ir (x i) * ψ x ^ 2) + π * ∫ (x : Space), pot (bg n) ir x * bg n x -/ ring
  obtain ⟨T, t1, t2⟩ := (QQ_fm h n 1 1).tail p
  --> T : ℝ;  t1 : HI (volume.restrict (Set.Ioi a)) (fun a => QQ n ψ 1 1 (gs a)) T
  --> t2 : HI volume (fun ξ => rexp (-a * ‖ξ‖ ^ 2) / ‖ξ‖ ^ 2 * QQ n ψ 1 1 (cs ξ)) T
  have J := IntegrableOn.mono_set I.1 (Set.Ioc_subset_Ioi_self : Set.Ioc 0 a ⊆ _)
  --> J : IntegrableOn (fun a => QQ n ψ 1 1 (gs a) - ↑N * nrm a) (Set.Ioc 0 a) volume
  have K (C) : ∫ _ in Set.Ioc 0 a, C = a * C := by simp [p.le]
  --> K : ∀ (C : ℝ), ∫ (x : ℝ) in Set.Ioc 0 a, C = a * C
  refine ⟨T, ∫ a in Set.Ioc 0 a, QQ n ψ 1 1 (gs a) - N * nrm a, t2, ?_, ?_, fun C c => ?_⟩
  --> ⊢ 2 * π * Ex ψ (coulomb n) = (∫ (a : ℝ) in Set.Ioc 0 a, QQ n ψ 1 1 (gs a) - ↑N * nrm a) + (T - ↑N * (2 * a * nrm a))
  · have := t1.sub ((nrm_hi p).mul N)
    --> this : HI (volume.restrict (Set.Ioi a)) (fun x => QQ n ψ 1 1 (gs x) - ↑N * nrm x) (T - ↑N * (2 * a * nrm a))
    rw [← this.2, ← setIntegral_union Set.Ioc_disjoint_Ioi_same measurableSet_Ioi J this.1, Set.Ioc_union_Ioi_eq_Ioi p.le, I.2]
  --> ⊢ a * (-2 * rho * ↑N) ≤ ∫ (a : ℝ) in Set.Ioc 0 a, QQ n ψ 1 1 (gs a) - ↑N * nrm a
  · rw [← K]; refine setIntegral_mono_on (integrable_const _) J measurableSet_Ioc fun a p => ?_
    --> p✝ : 0 < a✝;  t1 : HI (volume.restrict (Set.Ioi a✝)) (fun a => QQ n ψ 1 1 (gs a)) T
    --> t2 : HI volume (fun ξ => rexp (-a✝ * ‖ξ‖ ^ 2) / ‖ξ‖ ^ 2 * QQ n ψ 1 1 (cs ξ)) T
    --> J : IntegrableOn (fun a => QQ n ψ 1 1 (gs a) - ↑N * nrm a) (Set.Ioc 0 a✝) volume
    --> K : ∀ (C : ℝ), ∫ (x : ℝ) in Set.Ioc 0 a✝, C = a✝ * C;  p : a ∈ Set.Ioc 0 a✝
    --> ⊢ -2 * rho * ↑N ≤ QQ n ψ 1 1 (gs a) - ↑N * nrm a
    rw [e]; grw [Ex_pot_le h h1 n p.1, ← Ex_nn fun _ => gs_nn .., ← integral_nonneg fun x => mul_nonneg (pot_nn n a x) (bg_nn n x)]
    --> ⊢ -2 * rho * ↑N ≤ 2 * ∑ i, ∑ j < i, 0 - 2 * ∑ i, rho + 0
    simp; /-> ⊢ 2 * (↑N * rho) ≤ 2 * rho * ↑N -/ linarith
  --> C : ℝ;  c : ∀ (a : ℝ), 0 < a → QQ n ψ 1 1 (gs a) - ↑N * nrm a ≤ C
  --> ⊢ ∫ (a : ℝ) in Set.Ioc 0 a, QQ n ψ 1 1 (gs a) - ↑N * nrm a ≤ a * C
  · rw [← K]; /-> ⊢ ∫ (a : ℝ) in Set.Ioc 0 a, QQ n ψ 1 1 (gs a) - ↑N * nrm a ≤ ∫ (x : ℝ) in Set.Ioc 0 a, C -/ exact setIntegral_mono_on J (integrable_const _) measurableSet_Ioc fun a p => c a p.1
end

lemma ninv : Tendsto (fun n : ℕ => (n : ℝ)⁻¹) atTop (𝓝 0) := tendsto_inv_atTop_zero.comp tendsto_natCast_atTop_atTop
lemma pot_u (n) {a} (p : 0 < a) (x) {t : ℝ} (ht : t ≠ 0) : HI volume (fun u => gs a u * bg n (x - t • u)) (pot (bg n) (gs (t ^ 2 * a)) x) := by
  refine ⟨(gs_int p).mul_bdd (c := rho) (Measurable.aestronglyMeasurable (by fun_prop)) (.of_forall fun _ => (norm_of_nonneg (bg_nn ..)).le.trans (bg_le ..)), ?_⟩
  --> ⊢ ∫ (x_1 : Space), (fun u => gs a u * bg n (x - t • u)) x_1 = pot (bg n) (gs (t ^ 2 * a)) x
  have := Measure.integral_comp_smul volume (fun u : Space => gs (t ^ 2 * a) u * bg n (x - u)) t
  --> this : ∫ (x_1 : Space), gs (t ^ 2 * a) (t • x_1) * bg n (x - t • x_1) = |(t ^ Module.finrank ℝ Space)⁻¹| • ∫ (x_1 : Space), gs (t ^ 2 * a) x_1 * bg n (x - x_1)
  have e (u) : gs (t ^ 2 * a) (t • u) = (|t| ^ 3)⁻¹ * gs a u := by
    rw [gs, gs, ← mul_assoc]; congr 1
    --> ⊢ nrm (t ^ 2 * a) = (|t| ^ 3)⁻¹ * nrm a
    · rw [nrm, nrm, mul_comm _ a, ← div_div, sqrt_div' _ (sq_nonneg t), sqrt_sq_eq_abs]; /-> ⊢ (√(π / a) / |t|) ^ 3 = (|t| ^ 3)⁻¹ * √(π / a) ^ 3 -/ ring
    --> ⊢ rexp (-(π ^ 2 / (t ^ 2 * a)) * ‖t • u‖ ^ 2) = rexp (-(π ^ 2 / a) * ‖u‖ ^ 2)
    · congr 1; vec; /-> ⊢ -(π ^ 2 / (t ^ 2 * a)) * (t ^ 2 * ‖u‖ ^ 2) = -(π ^ 2 / a) * ‖u‖ ^ 2 -/ field_simp
  simp [e, mul_assoc, integral_const_mul, ht] at this
  --> this : ∫ (a_1 : Space), gs a a_1 * bg n (x - t • a_1) = ∫ (x_1 : Space), gs (t ^ 2 * a) x_1 * bg n (x - x_1)
  rw [this, pot, ← integral_sub_left_eq_self _ _ x]; /-> ⊢ ∫ (x_1 : Space), gs (t ^ 2 * a) (x - x_1) * bg n (x - (x - x_1)) ∂volume = ∫ (y : Space), gs (t ^ 2 * a) (x - y) * bg n y -/ simp
def Cp (n : ℕ) (a : ℝ) : ℝ := ∫ x, pot (bg n) (gs a) x * bg n x
lemma Cp_hi (n) {a} (p : 0 < a) : HI volume (fun x => pot (bg n) (gs a) x * bg n x) (Cp n a) :=
  ((gs_bc p).pot2 (bg_hi n).1 (bg_hi n).1 measurable_id).1.hi
lemma Cp_le (n) {a} (p : 0 < a) : Cp n a ≤ rho * n ^ 3 :=
  (Cp_hi n p).le ((bg_hi n).mul _) fun x => mul_le_mul_of_nonneg_right (pot_le n p x) (bg_nn ..)
lemma Cp_ge {a ε} (p : 0 < a) (e : 0 < ε) : ∀ᶠ n : ℕ in atTop, (rho - ε) * n ^ 3 ≤ Cp n a := by
  have t : Tendsto (fun D => ∫ u, gs a u * ind (-D) D u) atTop (𝓝 1) := by
    rw [← gs_one p]
    --> ⊢ Tendsto (fun D => ∫ (u : Space), gs a u * ind (-D) D u) atTop (𝓝 (∫ (x : Space), gs a x))
    refine tendsto_integral_filter_of_dominated_convergence _ (.of_forall fun D => (ind_int _ _ (gs_cont a)).1) (.of_forall fun D => .of_forall fun u =>
      (norm_of_nonneg (mul_nonneg (gs_nn ..) (ind_nn ..))).le.trans (mul_le_of_le_one_right (gs_nn ..) (ind_le ..))) (gs_int p) (.of_forall fun u => tendsto_const_nhds.congr' ?_)
    --> u : Space  ⊢ (fun x => gs a u) =ᶠ[atTop] fun n => gs a u * ind (-n) n u
    filter_upwards [eventually_ge_atTop ‖u‖] with D h
    --> D : ℝ;  h : ‖u‖ ≤ D  ⊢ gs a u = gs a u * ind (-D) D u
    have : u ∈ cube (-D) D := fun k => abs_le.1 ((PiLp.norm_apply_le u k).trans h)
    simp [ind, this]
  obtain ⟨D, hD⟩ := ((t.const_mul rho).eventually (lt_mem_nhds (show rho - ε < _ by linarith))).exists
  --> D : ℝ;  hD : rho - ε < rho * ∫ (u : Space), gs a u * ind (-D) D u
  have I := (ind_int (-D) D (gs_cont a)).hi
  --> I : HI volume (fun x => gs a x * ind (-D) D x) (∫ (x : Space), gs a x * ind (-D) D x)
  generalize ∫ u, gs a u * ind (-D) D u = m at *
  --> m : ℝ;  hD : rho - ε < rho * m;  I : HI volume (fun x => gs a x * ind (-D) D x) m
  have l := ell0
  --> l : 0 < ell
  have := ((((ninv.const_mul (2 * D / ell)).const_sub 1).pow 3).const_mul (rho * m)).eventually (lt_mem_nhds (show rho - ε < _ by simpa))
  --> this : ∀ᶠ (x : ℕ) in atTop, rho - ε < rho * m * (1 - 2 * D / ell * (↑x)⁻¹) ^ 3
  filter_upwards [this, eventually_gt_atTop 0, (tendsto_natCast_atTop_atTop.atTop_mul_const l).eventually_ge_atTop (2 * D)] with n h1 h2 h3
  --> n : ℕ;  h1 : rho - ε < rho * m * (1 - 2 * D / ell * (↑n)⁻¹) ^ 3;  h2 : 0 < n;  h3 : 2 * D ≤ ↑n * ell
  grw [h1]
  --> ⊢ rho * m * (1 - 2 * D / ell * (↑n)⁻¹) ^ 3 * ↑n ^ 3 ≤ Cp n a
  refine le_trans (by rw [rho]; refine le_of_eq ?_; field_simp; ring) (((ind_hi (a := D) (b := n * ell - D) (by linarith)).mul (rho * m * rho)).le (Cp_hi n p) fun x => ?_)
  --> x : Space  ⊢ rho * m * rho * ind D (↑n * ell - D) x ≤ pot (bg n) (gs a) x * bg n x
  rcases ind_cases D (n * ell - D) x with ⟨h, k⟩ | ⟨h, k⟩ <;> rw [k]
  swap; /-> h : x ∉ cube D (↑n * ell - D);  k : ind D (↑n * ell - D) x = 0  ⊢ rho * m * rho * 0 ≤ pot (bg n) (gs a) x * bg n x -/ simpa using mul_nonneg (pot_nn n a x) (bg_nn n x)
  --> h : x ∈ cube D (↑n * ell - D);  k : ind D (↑n * ell - D) x = 1
  --> ⊢ rho * m * rho * 1 ≤ pot (bg n) (gs a) x * bg n x
  rw [mul_one, ← one_mul a, ← one_pow 2]
  --> ⊢ rho * m * rho ≤ pot (bg n) (gs (1 ^ 2 * a)) x * bg n x
  refine ((I.mul _).mulr _).le ((pot_u n p x one_ne_zero).mulr _) fun u => ?_
  --> u : Space  ⊢ rho * (gs a u * ind (-D) D u) * rho ≤ gs a u * bg n (x - 1 • u) * bg n x
  rcases ind_cases (-D) D u with ⟨h', k⟩ | ⟨h, k⟩ <;> rw [k]
  swap; /-> h : u ∉ cube (-D) D;  k : ind (-D) D u = 0  ⊢ rho * (gs a u * 0) * rho ≤ gs a u * bg n (x - 1 • u) * bg n x -/ simpa using mul_nonneg (mul_nonneg (gs_nn a u) (bg_nn n (x - u))) (bg_nn n x)
  --> h' : u ∈ cube (-D) D;  k : ind (-D) D u = 1
  --> ⊢ rho * (gs a u * 1) * rho ≤ gs a u * bg n (x - 1 • u) * bg n x
  have a1 : x ∈ cube 0 (n * ell) := fun k => by have := h k; have := h' k; /-> k : Fin 3;  this✝ : x.ofLp k ∈ Set.Icc D (↑n * ell - D);  this : u.ofLp k ∈ Set.Icc (-D) D  ⊢ x.ofLp k ∈ Set.Icc 0 (↑n * ell) -/ grind
  have a2 : x - u ∈ cube 0 (n * ell) := fun k => by have := h k; have := h' k; rw [PiLp.sub_apply]; /-> k : Fin 3;  this✝ : x.ofLp k ∈ Set.Icc D (↑n * ell - D);  this : u.ofLp k ∈ Set.Icc (-D) D  ⊢ x.ofLp k - u.ofLp k ∈ Set.Icc 0 (↑n * ell) -/ grind
  simp [bg, ind, a1, a2]; /-> ⊢ rho * gs a u * rho ≤ gs a u * rho * rho -/ linarith

lemma HI.le0 {f g : Space → ℝ} {v w} (h : HI volume f v) (k : HI volume g w) (e : ∀ x, x ≠ 0 → f x ≤ g x) : v ≤ w := by
  rw [← h.2, ← k.2]; /-> ⊢ ∫ (x : Space), f x ≤ ∫ (x : Space), g x -/ exact integral_mono_ae h.1 k.1 ((Measure.ae_ne _ 0).mono e)
lemma coul_lb {N} {ψ : Cf N → ℝ} (h : CC ψ) (h1 : ∫ X, ψ X ^ 2 = 1) (n) {a v} (p : 0 < a) (F : ℝ → ℝ)
    (I : HI volume (fun ξ => F (‖ξ‖ ^ 2) * QQ n ψ 1 1 (cs ξ)) v) (b : ∀ K, 0 ≤ K → F K * K ≤ rexp (-a * K)) :
    v ≤ 2 * π * Ex ψ (coulomb n) + N * (2 * a * (nrm a + rho)) := by
  obtain ⟨T, R, t, e, r, -⟩ := coul_main h h1 n p
  --> T R : ℝ;  t : HI volume (fun ξ => rexp (-a * ‖ξ‖ ^ 2) / ‖ξ‖ ^ 2 * QQ n ψ 1 1 (cs ξ)) T
  --> e : 2 * π * Ex ψ (coulomb n) = R + (T - ↑N * (2 * a * nrm a));  r : a * (-2 * rho * ↑N) ≤ R
  have := I.le0 t fun x hx => mul_le_mul_of_nonneg_right ((le_div_iff₀ (by positivity)).2 (b _ (sq_nonneg _))) (QQ_nn h h1 ..)
  --> this : v ≤ T
  linarith

structure St where
  n : ℕ
  up : ℕ
  ψ : Cf (n ^ 3) → ℝ
  st : IsState (n ^ 3) up ψ
  en : Ex ψ (coulomb n) ≤ 10 * n ^ 3
lemma IsState.cc {N up ψ} (h : IsState N up ψ) : CC ψ := ⟨h.1.continuous, h.2.1⟩
lemma St.cc (s : St) : CC s.ψ := s.st.cc
lemma St.one (s : St) : ∫ X, s.ψ X ^ 2 = 1 := s.st.2.2.2
def fl : Filter St := comap St.n atTop
def Ng (F : St → ℝ) : Prop := F =o[fl] fun s => (s.n : ℝ) ^ 3
lemma Ng_iff {F} : Ng F ↔ ∀ ε, 0 < ε → ∀ᶠ s in fl, |F s| ≤ ε * s.n ^ 3 := by simp [Ng, Asymptotics.isLittleO_iff]
lemma Ng.add {F G} (h : Ng F) (k : Ng G) : Ng fun s => F s + G s := Asymptotics.IsLittleO.add h k
lemma Ng.mul {F} (c) (h : Ng F) : Ng fun s => c * F s := Asymptotics.IsLittleO.const_mul_left h c
lemma Ng.cg {F G : St → ℝ} (h : Ng F) (k : ∀ s, G s = F s) : Ng G := by rwa [funext k]
lemma Ng.le {F G : St → ℝ} (h : Ng F) (k : ∀ s, |G s| ≤ F s) : Ng G :=
  (Asymptotics.IsBigO.of_norm_le k).trans_isLittleO h
lemma Ng.zero : Ng fun _ => 0 := Asymptotics.isLittleO_zero _ _
lemma Ng.sum {ι} (s : Finset ι) {F : ι → St → ℝ} (h : ∀ i ∈ s, Ng (F i)) : Ng fun x => ∑ i ∈ s, F i x := by
  simpa only [Finset.sum_fn] using sum_induction F Ng (fun _ _ => Ng.add) Ng.zero h
lemma ev_fl {P : ℕ → Prop} (h : ∀ᶠ n in atTop, P n) : ∀ᶠ s in fl, P s.n := h.comap St.n
def St.df (s : St) (a : ℝ) (i : Fin (s.n ^ 3)) : ℝ := rho - Ex s.ψ fun X => pot (bg s.n) (gs a) (X i)
lemma St.df_hi (s : St) {a} (p : 0 < a) (i) : HI volume (fun X => (rho - pot (bg s.n) (gs a) (X i)) * s.ψ X ^ 2) (s.df a i) :=
  (((s.cc.E fun _ => rho).sub (Ex_pot s.cc (gs_bc p) (bg_hi s.n).1 i)).cg fun _ => sub_mul ..).val (by rw [Ex_const s.one, St.df])
lemma St.df_nn (s : St) {a} (p : 0 < a) (i) : 0 ≤ s.df a i := sub_nonneg.2 (Ex_pot_le s.cc s.one _ p i)
lemma bg_cvx (n) (x u : Space) {r t : ℝ} (h0 : 0 ≤ r) (h : r ≤ t) : bg n (x - t • u) + bg n (x - (-t) • u) ≤ rho + bg n (x - r • u) := by
  simp only [bg, ← mul_add, ← mul_one_add]
  --> ⊢ rho * (ind 0 (↑n * ell) (x - t • u) + ind 0 (↑n * ell) (x - -t • u)) ≤ rho * (1 + ind 0 (↑n * ell) (x - r • u))
  refine mul_le_mul_of_nonneg_left ?_ rho0.le
  --> ⊢ ind 0 (↑n * ell) (x - t • u) + ind 0 (↑n * ell) (x - -t • u) ≤ 1 + ind 0 (↑n * ell) (x - r • u)
  have := ind_nn 0 (n * ell) (x - r • u)
  --> this : 0 ≤ ind 0 (↑n * ell) (x - r • u)
  rcases ind_cases 0 (n * ell) (x - t • u) with a | a <;> rcases ind_cases 0 (n * ell) (x - (-t) • u) with b | b <;> rw [a.2, b.2] <;> try linarith
  --> a : x - t • u ∈ cube 0 (↑n * ell) ∧ ind 0 (↑n * ell) (x - t • u) = 1
  --> b : x - -t • u ∈ cube 0 (↑n * ell) ∧ ind 0 (↑n * ell) (x - -t • u) = 1
  --> ⊢ 1 + 1 ≤ 1 + ind 0 (↑n * ell) (x - r • u)
  have : x - r • u ∈ cube 0 (n * ell) := fun k => by
    --> k : Fin 3  ⊢ (x - r • u).ofLp k ∈ Set.Icc 0 (↑n * ell)
    have a := a.1 k; have b := b.1 k
    --> a : (x - t • u).ofLp k ∈ Set.Icc 0 (↑n * ell);  b : (x - -t • u).ofLp k ∈ Set.Icc 0 (↑n * ell)
    simp only [PiLp.sub_apply, PiLp.smul_apply, smul_eq_mul, Set.mem_Icc] at a b ⊢
    --> a : 0 ≤ x.ofLp k - t * u.ofLp k ∧ x.ofLp k - t * u.ofLp k ≤ ↑n * ell
    --> b : 0 ≤ x.ofLp k - -t * u.ofLp k ∧ x.ofLp k - -t * u.ofLp k ≤ ↑n * ell
    --> ⊢ 0 ≤ x.ofLp k - r * u.ofLp k ∧ x.ofLp k - r * u.ofLp k ≤ ↑n * ell
    rcases le_total 0 (u k) with c | c <;> constructor <;> nlinarith
  simp [ind, this]
lemma pot_sym (n) {a} (p : 0 < a) (x) {r t v : ℝ} (h0 : 0 ≤ r) (h : r ≤ t) (ht : t ≠ 0)
    (I : HI volume (fun u => gs a u * bg n (x - r • u)) v) : rho - v ≤ 2 * (rho - pot (bg n) (gs (t ^ 2 * a)) x) := by
  have := ((pot_u n p x ht).add (pot_u n p x (neg_ne_zero.2 ht))).le ((HI.mulr rho ⟨gs_int p, gs_one p⟩).add I) fun u => by
    --> u : Space
    --> ⊢ gs a u * bg n (x - t • u) + gs a u * bg n (x - -t • u) ≤ gs a u * rho + gs a u * bg n (x - r • u)
    simpa only [mul_add] using mul_le_mul_of_nonneg_left (bg_cvx n x u h0 h) (gs_nn a u)
  --> this : pot (bg n) (gs (t ^ 2 * a)) x + pot (bg n) (gs ((-t) ^ 2 * a)) x ≤ 1 * rho + v
  rw [neg_sq] at this; /-> this : pot (bg n) (gs (t ^ 2 * a)) x + pot (bg n) (gs (t ^ 2 * a)) x ≤ 1 * rho + v -/ linarith
lemma St.QQ_gs (s : St) (c t a) : QQ s.n s.ψ c t (gs a) = QQ s.n s.ψ c 0 (gs a) + 2 * t * (∑ i, c i * s.df a i - (∑ i, c i) * rho) + t ^ 2 * Cp s.n a := by
  simp [QQ, Cp, St.df, sum_mul, mul_sub, mul_sum, mul_assoc]
lemma df_ng {a} (p : 0 < a) : Ng fun s => ∑ i, s.df a i := by
  refine Ng_iff.2 fun ε e => ?_
  --> ε : ℝ;  e : 0 < ε  ⊢ ∀ᶠ (s : St) in fl, |∑ i, s.df a i| ≤ ε * ↑s.n ^ 3
  have r := rho0
  --> r : 0 < rho
  obtain ⟨d, d0, rfl⟩ : ∃ d, 0 < d ∧ ε = 4 * rho * d := ⟨ε / (4 * rho), by positivity, by field_simp⟩
  --> ⊢ ∀ᶠ (s : St) in fl, |∑ i, s.df a i| ≤ 4 * rho * d * ↑s.n ^ 3
  let C := 20 * π + 2 * (nrm 1 + rho)
  have C0 : 0 < C := by have := nrm_nn 1; /-> this : 0 ≤ nrm 1 -/ positivity
  obtain ⟨t, t1, t2⟩ := ((eventually_ge_atTop 1).and (((tendsto_pow_atTop two_ne_zero).atTop_mul_const p).eventually_ge_atTop (1 + C / (rho * d ^ 2)))).exists
  --> t : ℝ;  t1 : 1 ≤ t;  t2 : 1 + C / (rho * d ^ 2) ≤ t ^ 2 * a
  have b0 : 0 < t ^ 2 * a := by positivity
  filter_upwards [ev_fl (Cp_ge b0 (mul_pos r d0))] with s hs
  --> s : St;  hs : (rho - rho * d) * ↑s.n ^ 3 ≤ Cp s.n (t ^ 2 * a)
  rw [abs_of_nonneg (sum_nonneg fun i _ => s.df_nn p i)]
  --> ⊢ ∑ i, s.df a i ≤ 4 * rho * d * ↑s.n ^ 3
  have this (i) : s.df a i ≤ 2 * s.df (t ^ 2 * a) i := (s.df_hi p i).le ((s.df_hi b0 i).mul 2) fun X => by
    --> i : Fin (s.n ^ 3);  X : Cf (s.n ^ 3)
    --> ⊢ (rho - pot (bg s.n) (gs a) (X i)) * s.ψ X ^ 2 ≤ 2 * ((rho - pot (bg s.n) (gs (t ^ 2 * a)) (X i)) * s.ψ X ^ 2)
    grw [pot_sym s.n p (X i) zero_le_one t1 (by positivity) ((pot_u s.n p (X i) one_ne_zero).val (w := pot (bg s.n) (gs a) (X i)) (by simp)), mul_assoc]
  grw [this, ← mul_sum]; clear this
  --> ⊢ 2 * ∑ i, s.df (t ^ 2 * a) i ≤ 4 * rho * d * ↑s.n ^ 3
  generalize t ^ 2 * a = b at *
  --> b : ℝ;  t2 : 1 + C / (rho * d ^ 2) ≤ b;  b0 : 0 < b;  hs : (rho - rho * d) * ↑s.n ^ 3 ≤ Cp s.n b
  --> ⊢ 2 * ∑ i, s.df b i ≤ 4 * rho * d * ↑s.n ^ 3
  have k0 : 0 < C / (rho * d ^ 2) := by positivity
  have h1 := coul_lb s.cc s.one s.n one_pos (fun K => C / (rho * d ^ 2) * rexp (-b * K)) ((((QQ_fm s.cc s.n 1 1).h b b0).mul _).cg fun _ => mul_assoc ..) fun K hK => by
    --> K : ℝ;  hK : 0 ≤ K  ⊢ C / (rho * d ^ 2) * rexp (-b * K) * K ≤ rexp (-1 * K)
    rw [show -1 * K = (b - 1) * K + -b * K by ring, exp_add, mul_right_comm]
    --> ⊢ C / (rho * d ^ 2) * K * rexp (-b * K) ≤ rexp ((b - 1) * K) * rexp (-b * K)
    gcongr ?_ * _; /-> ⊢ C / (rho * d ^ 2) * K ≤ rexp ((b - 1) * K) -/ nlinarith [add_one_le_exp ((b - 1) * K)]
  --> h1 : C / (rho * d ^ 2) * QQ s.n s.ψ 1 1 (gs b) ≤ 2 * π * Ex s.ψ (coulomb s.n) + ↑(s.n ^ 3) * (2 * 1 * (nrm 1 + rho))
  have h2 : QQ s.n s.ψ 1 1 (gs b) ≤ rho * d ^ 2 * s.n ^ 3 := by
    refine le_of_mul_le_mul_left (h1.trans ?_) k0
    --> ⊢ 2 * π * Ex s.ψ (coulomb s.n) + ↑(s.n ^ 3) * (2 * 1 * (nrm 1 + rho)) ≤ C / (rho * d ^ 2) * (rho * d ^ 2 * ↑s.n ^ 3)
    grw [s.en]; refine le_of_eq ?_; simp only [C]; push_cast; field_simp; /-> ⊢ 2 * ↑s.n ^ 3 * (π * 10 + (nrm 1 + rho)) = ↑s.n ^ 3 * (π * 20 + 2 * (nrm 1 + rho)) -/ ring
  have h3 := ((QQ_fm s.cc s.n 1 (1 - d)).h b b0).nn fun _ => mul_nonneg (exp_nonneg _) (QQ_nn s.cc s.one ..)
  --> h3 : 0 ≤ QQ s.n s.ψ 1 (1 - d) (gs b)
  rw [s.QQ_gs] at h2 h3
  --> h2 : QQ s.n s.ψ 1 0 (gs b) + 2 * 1 * (∑ i, 1 i * s.df b i - (∑ i, 1 i) * rho) + 1 ^ 2 * Cp s.n b ≤ rho * d ^ 2 * ↑s.n ^ 3
  --> h3 : 0 ≤ QQ s.n s.ψ 1 0 (gs b) + 2 * (1 - d) * (∑ i, 1 i * s.df b i - (∑ i, 1 i) * rho) + (1 - d) ^ 2 * Cp s.n b
  simp only [Pi.one_apply, one_mul, sum_const, card_univ, Fintype.card_fin, nsmul_eq_mul, Nat.cast_pow] at h2 h3
  --> h2 : QQ s.n s.ψ 1 0 (gs b) + 2 * 1 * (∑ x, s.df b x - ↑s.n ^ 3 * 1 * rho) + 1 ^ 2 * Cp s.n b ≤ rho * d ^ 2 * ↑s.n ^ 3
  --> h3 : 0 ≤ QQ s.n s.ψ 1 0 (gs b) + 2 * (1 - d) * (∑ x, s.df b x - ↑s.n ^ 3 * 1 * rho) + (1 - d) ^ 2 * Cp s.n b
  refine le_of_mul_le_mul_left ?_ d0
  --> ⊢ d * (2 * ∑ i, s.df b i) ≤ d * (4 * rho * d * ↑s.n ^ 3)
  linarith [mul_le_mul_of_nonneg_left hs d0.le, mul_le_mul_of_nonneg_left (Cp_le s.n b0) (sq_nonneg d)]
lemma Cp_ng {a} (p : 0 < a) : Ng fun s => rho * s.n ^ 3 - Cp s.n a := Ng_iff.2 fun ε e => by
  --> ⊢ ∀ᶠ (s : St) in fl, |rho * ↑s.n ^ 3 - Cp s.n a| ≤ ε * ↑s.n ^ 3
  filter_upwards [ev_fl (Cp_ge p e)] with s h
  --> s : St;  h : (rho - ε) * ↑s.n ^ 3 ≤ Cp s.n a
  rw [abs_of_nonneg (sub_nonneg.2 (Cp_le _ p))]; /-> ⊢ rho * ↑s.n ^ 3 - Cp s.n a ≤ ε * ↑s.n ^ 3 -/ linarith

/-- A finite sum of Gaussians and its radial Fourier transform. -/
inductive GS : (Space → ℝ) → (ℝ → ℝ) → Prop
  | zero : GS (fun _ => 0) fun _ => 0
  | atom {a} : 0 < a → GS (fun x => gs a x) fun K => rexp (-a * K)
  | add {f g F G} : GS f F → GS g G → GS (fun x => f x + g x) fun K => F K + G K
  | mul {f F} (c) : GS f F → GS (fun x => c * f x) fun K => c * F K
lemma GS.sum {ι} {s : Finset ι} {f : ι → Space → ℝ} {F : ι → ℝ → ℝ} (h : ∀ i ∈ s, GS (f i) (F i)) :
    GS (fun x => ∑ i ∈ s, f i x) fun a => ∑ i ∈ s, F i a := by
  simpa only [Finset.sum_fn] using sum_ind2 GS .zero GS.add h
lemma GS.cg {f g : Space → ℝ} {F G : ℝ → ℝ} (h : GS f F) (a : ∀ x, g x = f x) (b : ∀ x, G x = F x) : GS g G := by rwa [funext a, funext b]
lemma GS.c {f F} (h : GS f F) : Continuous f := by induction h <;> fun_prop
lemma QQ0 {N} (n) (ψ : Cf N → ℝ) (c k) : QQ n ψ c 0 k = ∑ i, ∑ j, c i * c j * Ex ψ fun X => k (X i - X j) := by simp [QQ]
lemma QQ0_hi {N} (n) {ψ : Cf N → ℝ} (h : CC ψ) (c) {k} (ck : Continuous k) :
    HI volume (fun X : Cf N => ∑ i, ∑ j, c i * c j * (k (X i - X j) * ψ X ^ 2)) (QQ n ψ c 0 k) := by
  rw [QQ0]; /-> ⊢ HI volume … (∑ i, ∑ j, c i * c j * Ex ψ fun X => k (X i - X j)) -/ exact .sum fun _ _ => .sum fun _ _ => .mul _ (h.E _)
lemma GS.main {f F} (h : GS f F) (c : ∀ s : St, Fin (s.n ^ 3) → ℝ) (t) (ht : t = 0 ∨ t = 1 ∧ ∀ s, c s = 1) : ∃ E, Ng E ∧ ∀ s : St,
    HI volume (fun ξ => F (‖ξ‖ ^ 2) * QQ s.n s.ψ (c s) t (cs ξ)) (QQ s.n s.ψ (c s) 0 f - t * rho * F 0 * s.n ^ 3 - E s) := by
  induction h with
  --> ⊢ ∃ E, Ng E ∧ ∀ (s : St), HI volume (fun ξ => (fun x => 0) (‖ξ‖ ^ 2) * QQ s.n s.ψ (c s) t (cs ξ)) ((QQ s.n s.ψ (c s) 0 fun x => 0) - t * rho * (fun x => 0) 0 * ↑s.n ^ 3 - E s)
  | zero => exact ⟨_, .zero, by simp [HI, QQ0, Ex]⟩
  | atom p =>
    --> p : 0 < a✝
    --> ⊢ ∃ E, Ng E ∧ ∀ (s : St), HI volume (fun ξ => (fun K => rexp (-a✝ * K)) (‖ξ‖ ^ 2) * QQ s.n s.ψ (c s) t (cs ξ)) ((QQ s.n s.ψ (c s) 0 fun x => gs a✝ x) - t * rho * (fun K => rexp (-a✝ * K)) 0 * ↑s.n ^ 3 - E s)
    refine ⟨_, (((df_ng p).mul (-2)).add (Cp_ng p)).mul t, fun s => ((QQ_fm s.cc ..).h _ p).val ?_⟩
    --> s : St  ⊢ … - t * (-2 * ∑ i, s.df a✝ i + (rho * ↑s.n ^ 3 - Cp s.n a✝)) = QQ s.n s.ψ (c s) t (gs a✝)
    rw [s.QQ_gs _ t]
    --> ⊢ … = QQ s.n s.ψ (c s) 0 (gs a✝) + 2 * t * (∑ i, c s i * s.df a✝ i - (∑ i, c s i) * rho) + t ^ 2 * Cp s.n a✝
    rcases ht with rfl | ⟨rfl, h⟩; simp; simp [h]; /-> h : ∀ (s : St), c s = 1  ⊢ (QQ s.n s.ψ 1 0 fun x => gs a✝ x) - rho * ↑s.n ^ 3 - (-(2 * ∑ i, s.df a✝ i) + (rho * ↑s.n ^ 3 - Cp s.n a✝)) = QQ s.n s.ψ 1 0 (gs a✝) + 2 * (∑ i, s.df a✝ i - ↑s.n ^ 3 * rho) + Cp s.n a✝ -/ ring
  | add a b h k =>
    --> a : GS f✝ F✝;  b : GS g✝ G✝
    --> h : ∃ E, Ng E ∧ ∀ (s : St), HI volume (fun ξ => F✝ (‖ξ‖ ^ 2) * QQ s.n s.ψ (c s) t (cs ξ)) (QQ s.n s.ψ (c s) 0 f✝ - t * rho * F✝ 0 * ↑s.n ^ 3 - E s)
    --> k : ∃ E, Ng E ∧ ∀ (s : St), HI volume (fun ξ => G✝ (‖ξ‖ ^ 2) * QQ s.n s.ψ (c s) t (cs ξ)) (QQ s.n s.ψ (c s) 0 g✝ - t * rho * G✝ 0 * ↑s.n ^ 3 - E s)
    --> ⊢ ∃ E, Ng E ∧ ∀ (s : St), HI volume (fun ξ => (fun K => F✝ K + G✝ K) (‖ξ‖ ^ 2) * QQ s.n s.ψ (c s) t (cs ξ)) ((QQ s.n s.ψ (c s) 0 fun x => f✝ x + g✝ x) - t * rho * (fun K => F✝ K + G✝ K) 0 * ↑s.n ^ 3 - E s)
    obtain ⟨E, e, h⟩ := h; obtain ⟨E', e', k⟩ := k
    --> E : St → ℝ;  e : Ng E
    --> h : ∀ (s : St), HI volume (fun ξ => F✝ (‖ξ‖ ^ 2) * QQ s.n s.ψ (c s) t (cs ξ)) (QQ s.n s.ψ (c s) 0 f✝ - t * rho * F✝ 0 * ↑s.n ^ 3 - E s)
    --> E' : St → ℝ;  e' : Ng E';  k : ∀ (s : St), HI volume … (… - E' s)
    refine ⟨_, e.add e', fun s => (((h s).add (k s)).cg fun _ => by ring).val ?_⟩
    --> s : St
    --> ⊢ … - (E s + E' s) = QQ s.n s.ψ (c s) 0 f✝ - t * rho * F✝ 0 * ↑s.n ^ 3 - E s + (QQ s.n s.ψ (c s) 0 g✝ - t * rho * G✝ 0 * ↑s.n ^ 3 - E' s)
    rw [(QQ0_hi _ s.cc _ (a.add b).c).eq ((QQ0_hi s.n s.cc (c s) a.c).add (QQ0_hi s.n s.cc (c s) b.c)) fun _ => by simp only [add_mul, mul_add, sum_add_distrib]]; /-> ⊢ QQ s.n s.ψ (c s) 0 f✝ + QQ s.n s.ψ (c s) 0 g✝ - … - (E s + E' s) = … -/ ring
  | mul r a h =>
    --> r : ℝ;  a : GS f✝ F✝
    --> h : ∃ E, Ng E ∧ ∀ (s : St), HI volume (fun ξ => F✝ (‖ξ‖ ^ 2) * QQ s.n s.ψ (c s) t (cs ξ)) (QQ s.n s.ψ (c s) 0 f✝ - t * rho * F✝ 0 * ↑s.n ^ 3 - E s)
    --> ⊢ ∃ E, Ng E ∧ ∀ (s : St), HI volume (fun ξ => (fun K => r * F✝ K) (‖ξ‖ ^ 2) * QQ s.n s.ψ (c s) t (cs ξ)) ((QQ s.n s.ψ (c s) 0 fun x => r * f✝ x) - t * rho * (fun K => r * F✝ K) 0 * ↑s.n ^ 3 - E s)
    obtain ⟨E, e, h⟩ := h
    --> E : St → ℝ;  e : Ng E
    --> h : ∀ (s : St), HI volume (fun ξ => F✝ (‖ξ‖ ^ 2) * QQ s.n s.ψ (c s) t (cs ξ)) (QQ s.n s.ψ (c s) 0 f✝ - t * rho * F✝ 0 * ↑s.n ^ 3 - E s)
    refine ⟨_, e.mul r, fun s => (((h s).mul r).cg fun _ => by ring).val ?_⟩
    --> s : St  ⊢ … - r * E s = r * (QQ s.n s.ψ (c s) 0 f✝ - t * rho * F✝ 0 * ↑s.n ^ 3 - E s)
    rw [(QQ0_hi _ s.cc _ (a.mul r).c).eq ((QQ0_hi s.n s.cc (c s) a.c).mul r) fun _ => by simp only [mul_sum, mul_assoc, mul_left_comm r]]; /-> ⊢ r * QQ s.n s.ψ (c s) 0 f✝ - … - r * E s = … -/ ring
lemma pair_lb {f g F G a} (h : GS f F) (k : GS g G) (p : 0 < a) (b : ∀ K, 0 ≤ K → 2 * π * F K * K ≤ rexp (-a * K))
    (b' : ∀ K, 0 ≤ K → G K ≤ 0) (c : ∀ s : St, Fin (s.n ^ 3) → ℝ) : ∃ E, Ng E ∧ ∀ s : St,
    QQ s.n s.ψ 1 0 f + QQ s.n s.ψ (c s) 0 g ≤ Ex s.ψ (coulomb s.n) + s.n ^ 3 * (rho * F 0 + a * (nrm a + rho) / π) + E s := by
  obtain ⟨E, e, h⟩ := h.main (fun _ => 1) 1 (by simp); obtain ⟨E', e', k⟩ := k.main c 0 (by simp)
  --> E : St → ℝ;  e : Ng E
  --> h : ∀ (s : St), HI volume (fun ξ => F (‖ξ‖ ^ 2) * QQ s.n s.ψ 1 1 (cs ξ)) (QQ s.n s.ψ 1 0 f - 1 * rho * F 0 * ↑s.n ^ 3 - E s)
  --> E' : St → ℝ;  e' : Ng E'
  --> k : ∀ (s : St), HI volume (fun ξ => G (‖ξ‖ ^ 2) * QQ s.n s.ψ (c s) 0 (cs ξ)) (QQ s.n s.ψ (c s) 0 g - 0 * rho * G 0 * ↑s.n ^ 3 - E' s)
  refine ⟨_, e.add e', fun s => ?_⟩
  --> s : St  ⊢ … ≤ … + (E s + E' s)
  have h1 := coul_lb s.cc s.one s.n p _ (((h s).mul _).cg fun _ => mul_assoc ..) b
  --> h1 : 2 * π * (QQ s.n s.ψ 1 0 f - 1 * rho * F 0 * ↑s.n ^ 3 - E s) ≤ 2 * π * Ex s.ψ (coulomb s.n) + ↑(s.n ^ 3) * (2 * a * (nrm a + rho))
  have h2 := (k s).le ((k s).mul 0) fun ξ => by simpa using mul_nonpos_of_nonpos_of_nonneg (b' _ (sq_nonneg ‖ξ‖)) (QQ_nn s.cc s.one s.n (c s) 0 ξ)
  --> h2 : QQ s.n s.ψ (c s) 0 g - 0 * rho * G 0 * ↑s.n ^ 3 - E' s ≤ 0 * (QQ s.n s.ψ (c s) 0 g - 0 * rho * G 0 * ↑s.n ^ 3 - E' s)
  rw [show 2 * a * (nrm a + rho) = 2 * π * (a * (nrm a + rho) / π) by field_simp, mul_left_comm _ (2 * π), ← mul_add] at h1
  --> h1 : … ≤ 2 * π * (Ex s.ψ (coulomb s.n) + ↑(s.n ^ 3) * (a * (nrm a + rho) / π))
  have := le_of_mul_le_mul_left h1 two_pi_pos
  --> this : QQ s.n s.ψ 1 0 f - 1 * rho * F 0 * ↑s.n ^ 3 - E s ≤ Ex s.ψ (coulomb s.n) + ↑(s.n ^ 3) * (a * (nrm a + rho) / π)
  push_cast at this; /-> this : QQ s.n s.ψ 1 0 f - 1 * rho * F 0 * ↑s.n ^ 3 - E s ≤ Ex s.ψ (coulomb s.n) + ↑s.n ^ 3 * (a * (nrm a + rho) / π) -/ linarith

def chi (n : ℕ) (x : Space) : ℝ := ∏ k, smoothTransition ((x k + ell) / ell) * smoothTransition ((n * ell + ell - x k) / ell)
lemma chi_sm (n) : ContDiff ℝ (⊤ : ℕ∞) (chi n) := by
  have := smoothTransition.contDiff (n := ⊤)
  --> this : ContDiff ℝ (↑⊤) smoothTransition
  unfold chi; /-> ⊢ ContDiff ℝ ↑⊤ fun x => ∏ k, smoothTransition ((x.ofLp k + ell) / ell) * ((↑n * ell + ell - x.ofLp k) / ell).smoothTransition -/ fun_prop
lemma chi_nn (n x) : 0 ≤ chi n x := prod_nonneg fun _ _ => mul_nonneg (smoothTransition.nonneg _) (smoothTransition.nonneg _)
lemma chi_ge (n : ℕ) (x) : ind 0 (n * ell) x ≤ chi n x := by
  rcases ind_cases 0 (n * ell) x with h | h <;> rw [h.2]
  swap; /-> h : x ∉ cube 0 (↑n * ell) ∧ ind 0 (↑n * ell) x = 0  ⊢ 0 ≤ chi n x -/ exact chi_nn ..
  --> h : x ∈ cube 0 (↑n * ell) ∧ ind 0 (↑n * ell) x = 1  ⊢ 1 ≤ chi n x
  refine (prod_eq_one fun k _ => ?_).ge
  --> k : Fin 3;  x✝ : k ∈ univ
  --> ⊢ smoothTransition ((x.ofLp k + ell) / ell) * ((↑n * ell + ell - x.ofLp k) / ell).smoothTransition = 1
  obtain ⟨a, b⟩ := h.1 k
  --> a : 0 ≤ x.ofLp k;  b : x.ofLp k ≤ ↑n * ell
  rw [smoothTransition.one_of_one_le, smoothTransition.one_of_one_le, mul_one] <;> rw [one_le_div ell0] <;> linarith
lemma chi_le (n : ℕ) (x) : chi n x ≤ ind (-ell) (n * ell + ell) x := by
  rcases ind_cases (-ell) (n * ell + ell) x with h | h <;> rw [h.2]
  --> h : x ∈ cube (-ell) (↑n * ell + ell) ∧ ind (-ell) (↑n * ell + ell) x = 1  ⊢ chi n x ≤ 1
  · exact prod_le_one (fun _ _ => mul_nonneg (smoothTransition.nonneg _) (smoothTransition.nonneg _)) fun _ _ => mul_le_one₀ (smoothTransition.le_one _) (smoothTransition.nonneg _) (smoothTransition.le_one _)
  --> h : x ∉ cube (-ell) (↑n * ell + ell) ∧ ind (-ell) (↑n * ell + ell) x = 0  ⊢ chi n x ≤ 0
  · obtain ⟨k, h⟩ := not_forall.1 h.1
    --> k : Fin 3;  h : x.ofLp k ∉ Set.Icc (-ell) (↑n * ell + ell)
    refine (prod_eq_zero (mem_univ k) ?_).le
    --> ⊢ smoothTransition ((x.ofLp k + ell) / ell) * ((↑n * ell + ell - x.ofLp k) / ell).smoothTransition = 0
    simp only [mul_eq_zero, smoothTransition.zero_iff_nonpos, div_le_iff₀ ell0]; /-> ⊢ x.ofLp k + ell ≤ 0 * ell ∨ ↑n * ell + ell - x.ofLp k ≤ 0 * ell -/ grind
lemma chi_le1 (n x) : chi n x ≤ 1 := (chi_le n x).trans (ind_le ..)
@[fun_prop] lemma chi_c (n) : Continuous (chi n) := (chi_sm n).continuous
lemma chi_cc (n) : CC (chi n) := ⟨chi_c n, .intro (cube_cp (-ell) (n * ell + ell)) fun x h => le_antisymm ((chi_le n x).trans (by simp [ind, h])) (chi_nn ..)⟩
def St.out (s : St) (i : Fin (s.n ^ 3)) : ℝ := Ex s.ψ fun X => (1 - chi s.n (X i)) ^ 2
lemma out_ng (S : ∀ s : St, Finset (Fin (s.n ^ 3))) : Ng fun s => ∑ i ∈ S s, s.out i := by
  have nn (s : St) (i) : 0 ≤ s.out i := Ex_nn fun _ => sq_nonneg _
  refine ((df_ng one_pos).mul (2 / rho)).le fun s => ?_
  --> s : St  ⊢ |∑ i ∈ S s, s.out i| ≤ 2 / rho * ∑ i, s.df 1 i
  rw [abs_of_nonneg (sum_nonneg fun i _ => nn s i), mul_sum]
  --> ⊢ ∑ i ∈ S s, s.out i ≤ ∑ i, 2 / rho * s.df 1 i
  refine (sum_le_univ_sum_of_nonneg (nn s)).trans (sum_le_sum fun i _ => (s.cc.E _).le ((s.df_hi one_pos i).mul _) fun X => ?_)
  --> i : Fin (s.n ^ 3);  x✝ : i ∈ univ;  X : Cf (s.n ^ 3)
  --> ⊢ (1 - chi s.n (X i)) ^ 2 * s.ψ X ^ 2 ≤ 2 / rho * ((rho - pot (bg s.n) (gs 1) (X i)) * s.ψ X ^ 2)
  have := pot_sym s.n one_pos (X i) le_rfl zero_le_one one_ne_zero ((HI.mulr (bg s.n (X i)) ⟨gs_int one_pos, gs_one one_pos⟩).cg (by simp))
  --> this : rho - 1 * bg s.n (X i) ≤ 2 * (rho - pot (bg s.n) (gs (1 ^ 2 * 1)) (X i))
  rw [← mul_assoc]; gcongr ?_ * _
  --> ⊢ (1 - chi s.n (X i)) ^ 2 ≤ 2 / rho * (rho - pot (bg s.n) (gs 1) (X i))
  rw [div_mul_eq_mul_div, le_div_iff₀ rho0]
  --> ⊢ (1 - chi s.n (X i)) ^ 2 * rho ≤ 2 * (rho - pot (bg s.n) (gs 1) (X i))
  simp only [one_pow, one_mul] at this
  --> this : rho - bg s.n (X i) ≤ 2 * (rho - pot (bg s.n) (gs 1) (X i))
  have r := rho0
  --> r : 0 < rho
  grw [← this, bg, chi_ge]
  --> ⊢ (1 - chi s.n (X i)) ^ 2 * rho ≤ rho - rho * chi s.n (X i)
  nlinarith [mul_nonneg (chi_nn s.n (X i)) (sub_nonneg.2 (chi_le1 s.n (X i)))]
lemma cos_per (m : ℤ) (k : ℕ) (a φ : ℝ) {L} (h : 0 < L) : ∫ x in a..a + k * L, cos (2 * π * (m / L) * x + φ) = if m = 0 then k * L * cos φ else 0 := by
  split_ifs with z; /-> z : m = 0  ⊢ ∫ (x : ℝ) in a..a + ↑k * L, cos (2 * π * (↑m / L) * x + φ) = ↑k * L * cos φ -/ simp [z]
  --> z : ¬m = 0  ⊢ ∫ (x : ℝ) in a..a + ↑k * L, cos (2 * π * (↑m / L) * x + φ) = 0
  rw [intervalIntegral.integral_comp_mul_add _ (by positivity), integral_cos,
    show 2 * π * (m / L) * (a + k * L) + φ = 2 * π * (m / L) * a + φ + (m * k : ℤ) * (2 * π) by push_cast; field_simp; ring, sin_add_int_mul_two_pi]; /-> ⊢ (2 * π * (↑m / L))⁻¹ • (sin (2 * π * (↑m / L) * a + φ) - sin (2 * π * (↑m / L) * a + φ)) = 0 -/ simp
def VV (n : ℕ) : ℝ := ((n + 2) * ell) ^ 3
def ph (m : ℤ) (x : Space) : ℝ := 2 * π * (m * qq) * x 0
@[fun_prop] lemma ph_c (m) : Continuous (ph m) := by unfold ph; /-> ⊢ Continuous fun x => 2 * π * (↑m * qq) * x.ofLp 0 -/ fun_prop
lemma cos_hi (n : ℕ) (m : ℤ) : HI volume (fun x => cos (ph m x) * ind (-ell) (n * ell + ell) x) (if m = 0 then VV n else 0) := by
  refine (ind_f (f := fun x => cos (2 * π * (m * qq) * x)) (by linarith [L0 n, ell0]) (by fun_prop)).val ?_
  --> ⊢ (if m = 0 then VV n else 0) = (∫ (x : ℝ) in -ell..↑n * ell + ell, cos (2 * π * (↑m * qq) * x)) * (↑n * ell + ell - -ell) * (↑n * ell + ell - -ell)
  have := cos_per m (n + 2) (-ell) 0 ell0
  --> this : ∫ (x : ℝ) in -ell..-ell + ↑(n + 2) * ell, cos (2 * π * (↑m / ell) * x + 0) = if m = 0 then ↑(n + 2) * ell * cos 0 else 0
  rw [show -ell + (n + 2 : ℕ) * ell = n * ell + ell by push_cast; ring] at this
  --> this : ∫ (x : ℝ) in -ell..↑n * ell + ell, cos (2 * π * (↑m / ell) * x + 0) = …
  simp only [add_zero, qq, mul_one_div] at this ⊢
  --> this : ∫ (x : ℝ) in -ell..↑n * ell + ell, cos (2 * π * (↑m / ell) * x) = if m = 0 then ↑(n + 2) * ell * cos 0 else 0
  --> ⊢ (if m = 0 then VV n else 0) = (∫ (x : ℝ) in -ell..↑n * ell + ell, cos (2 * π * (↑m / ell) * x)) * (↑n * ell + ell - -ell) * (↑n * ell + ell - -ell)
  rw [this]; split_ifs <;> simp [VV]; /-> h✝ : m = 0  ⊢ ((↑n + 2) * ell) ^ 3 = (↑n + 2) * ell * (↑n * ell + ell + ell) * (↑n * ell + ell + ell) -/ ring
lemma VV_ng : Ng fun s => VV s.n - s.n ^ 3 / rho := Ng_iff.2 fun ε e => by
  --> ⊢ ∀ᶠ (s : St) in fl, |VV s.n - ↑s.n ^ 3 / rho| ≤ ε * ↑s.n ^ 3
  have := (((((ninv.const_mul 2).const_add 1).pow 3).sub_const 1).mul_const (ell ^ 3)).abs.eventually (gt_mem_nhds (show _ < ε by simpa))
  --> this : ∀ᶠ (x : ℕ) in atTop, |((1 + 2 * (↑x)⁻¹) ^ 3 - 1) * ell ^ 3| < ε
  filter_upwards [ev_fl this, ev_fl (eventually_gt_atTop 0)] with s h k
  --> s : St;  h : |((1 + 2 * (↑s.n)⁻¹) ^ 3 - 1) * ell ^ 3| < ε;  k : 0 < s.n
  grw [← h]; nth_rw 2 [← abs_of_nonneg (a := (s.n : ℝ) ^ 3) (by positivity)]
  --> ⊢ |VV s.n - ↑s.n ^ 3 / rho| ≤ |((1 + 2 * (↑s.n)⁻¹) ^ 3 - 1) * ell ^ 3| * |↑s.n ^ 3|
  rw [← abs_mul, VV, rho]; refine le_of_eq (congrArg _ ?_); /-> ⊢ ((↑s.n + 2) * ell) ^ 3 - ↑s.n ^ 3 / (1 / ell ^ 3) = ((1 + 2 * (↑s.n)⁻¹) ^ 3 - 1) * ell ^ 3 * ↑s.n ^ 3 -/ field_simp

def ee (θ : ℝ) : ℂ := Complex.exp (θ * Complex.I)
@[fun_prop] lemma ee_c : Continuous ee := by unfold ee; fun_prop
@[fun_prop] lemma ofReal_sm {n} : ContDiff ℝ n Complex.ofReal := Complex.ofRealCLM.contDiff
@[fun_prop] lemma ee_sm {n} : ContDiff ℝ n ee := by unfold ee; fun_prop
@[simp] lemma ee_re (a) : (ee a).re = cos a := by simp [ee]
@[simp] lemma ee_im (a) : (ee a).im = sin a := by simp [ee]
@[simp] lemma ee_norm (a) : ‖ee a‖ = 1 := by simp [ee]
@[simp] lemma ee_zero : ee 0 = 1 := by simp [ee]
lemma ee_in (a b) : ⟪ee a, ee b⟫ = cos (a - b) := by simp [cos_sub]; /-> ⊢ cos b * cos a + sin b * sin a = cos a * cos b + sin a * sin b -/ ring
lemma ee_add (a b) : ee (a + b) = ee a * ee b := by simp [ee, add_mul, Complex.exp_add]
lemma smul_in {H} [NormedAddCommGroup H] [InnerProductSpace ℝ H] (a b : ℝ) (x y : H) : ⟪a • x, b • y⟫ = a * b * ⟪x, y⟫ := by
  rw [real_inner_smul_left, real_inner_smul_right, mul_assoc]
def FT (φ : Space → ℝ) (ξ : Space) : ℂ := ∫ x, φ x • ee (-2 * π * ⟪ξ, x⟫)
def sh (m : ℤ) : Space := (m * qq) • e0
@[simp] lemma sh0 : sh 0 = 0 := by simp [sh]
@[simp] lemma ph0 (x) : ph 0 x = 0 := by simp [ph]
structure BI (e : Space → ℝ) : Prop where
  i : Integrable e
  b : ∃ B, ∀ x, |e x| ≤ B
lemma BI.zero : BI fun _ => 0 := ⟨by simp, _, fun _ => le_rfl⟩
lemma BI.add {f g} (h : BI f) (k : BI g) : BI fun x => f x + g x :=
  ⟨h.i.add k.i, _, fun x => (abs_add_le _ _).trans (add_le_add (h.b.choose_spec x) (k.b.choose_spec x))⟩
lemma BI.mul {f} (c) (h : BI f) : BI fun x => c * f x :=
  ⟨h.i.const_mul c, |c| * h.b.choose, fun x => by grw [abs_mul, h.b.choose_spec x]⟩
lemma BI.sum {ι} {s : Finset ι} {F : ι → Space → ℝ} (h : ∀ i ∈ s, BI (F i)) : BI fun x => ∑ i ∈ s, F i x := by
  simpa only [Finset.sum_fn] using sum_induction F BI (fun _ _ => BI.add) BI.zero h
lemma tg_bi {a} (p : 0 < a) (t) : BI fun x => tg a t x := ⟨tg_int p t, rexp (t ^ 2 / (4 * a)) * 1, fun x => by
  --> ⊢ |tg a t x| ≤ rexp (t ^ 2 / (4 * a)) * 1
  rw [tg_eq p, abs_mul, abs_exp, abs_exp]; /-> ⊢ rexp (t ^ 2 / (4 * a)) * rexp (-a * ‖x - (t / (2 * a)) • e0‖ ^ 2) ≤ rexp (t ^ 2 / (4 * a)) * 1 -/ grw [ex_le p.le (sq_nonneg _)]⟩
def Ker (e : Space → ℝ) (a b : ℤ) (y x : Space) : ℝ := ∫ ξ, e ξ * cos (2 * π * ⟪ξ, y - x⟫ + (ph a y - ph b x))
def BF (e : Space → ℝ) (a b : ℤ) (z w : Space → ℂ) : ℝ := ∫ ξ, e ξ * ⟪z (ξ + sh a), w (ξ + sh b)⟫
lemma BI.hi {e} (h : BI e) (a b y x) : HI volume (fun ξ => e ξ * cos (2 * π * ⟪ξ, y - x⟫ + (ph a y - ph b x))) (Ker e a b y x) :=
  (int_cos h.i (by fun_prop)).hi
lemma BI.kc {e} (h : BI e) (a b) : Continuous fun p : Space × Space => Ker e a b p.1 p.2 :=
  continuous_of_dominated (fun p => (h.hi ..).1.1) (fun p => .of_forall fun ξ => by
    --> ⊢ ‖e ξ * cos (2 * π * ⟪ξ, p.1 - p.2⟫ + (ph a p.1 - ph b p.2))‖ ≤ ‖e ξ‖
    rw [norm_mul]; exact mul_le_of_le_one_right (norm_nonneg _) (abs_cos_le_one _)) h.i.norm (.of_forall fun _ => by fun_prop)
@[fun_prop] lemma Ker_c {X} [TopologicalSpace X] {e a b} {f g : X → Space} (h : BI e) (hf : Continuous f) (hg : Continuous g) :
    Continuous fun x => Ker e a b (f x) (g x) := ((h.kc a b).comp (hf.prodMk hg) :)
macro "fp" : tactic => `(tactic| fun_prop (disch := with_reducible solve_by_elim (maxDepth := 2)))
structure SC (φ : Space → ℝ) : Prop where
  c : CC φ
  d : ContDiff ℝ (⊤ : ℕ∞) φ
section
open scoped FourierTransform LineDeriv
variable {φ χ : Space → ℝ}
lemma CC.ftc (h : CC φ) : Continuous (FT φ) := by have := h.c; /-> this : Continuous φ -/ exact h.par (by fun_prop) (by simp +contextual)
lemma SC.sw (h : SC φ) (m) : ∃ f : SchwartzMap Space ℂ, (∀ x, f x = φ x • ee (-ph m x)) ∧ ∀ ξ, 𝓕 f ξ = FT φ (ξ + sh m) := by
  have := h.d; have := h.c.c
  --> this✝ : ContDiff ℝ (↑⊤) φ;  this : Continuous φ
  refine ⟨(h.c.mono (g := fun x => φ x • ee (-ph m x)) (by fun_prop) (by simp +contextual)).s.toSchwartzMap (by unfold ph; fun_prop), fun _ => rfl, fun ξ => ?_⟩
  --> ξ : Space  ⊢ (𝓕 (⋯.toSchwartzMap ⋯)) ξ = FT φ (ξ + sh m)
  rw [SchwartzMap.fourier_coe, Real.fourier_eq', FT]
  --> ⊢ ∫ (v : Space), Complex.exp (↑(-2 * π * ⟪v, ξ⟫) * Complex.I) • (⋯.toSchwartzMap ⋯) v = ∫ (x : Space), φ x • ee (-2 * π * ⟪ξ + sh m, x⟫)
  congr 1; ext x
  --> x : Space
  --> ⊢ Complex.exp (↑(-2 * π * ⟪x, ξ⟫) * Complex.I) • (⋯.toSchwartzMap ⋯) x = φ x • ee (-2 * π * ⟪ξ + sh m, x⟫)
  change ee _ * (φ x • ee (-ph m x)) = _
  --> ⊢ ee (-2 * π * ⟪x, ξ⟫) * φ x • ee (-ph m x) = φ x • ee (-2 * π * ⟪ξ + sh m, x⟫)
  rw [mul_smul_comm, ← ee_add, sh, ph, real_inner_comm]; vec; rw [e0_in]; /-> ⊢ φ x • ee (-2 * π * ⟪ξ, x⟫ + -(2 * π * (↑m * qq) * x.ofLp 0)) = φ x • ee (-2 * π * (⟪ξ, x⟫ + ↑m * qq * x.ofLp 0)) -/ ring_nf
lemma SC.pl (h : SC φ) (k : SC χ) (a b) : HI volume (fun ξ => ⟪FT φ (ξ + sh a), FT χ (ξ + sh b)⟫) (∫ x, cos (ph b x - ph a x) * (φ x * χ x)) := by
  obtain ⟨f, f1, f2⟩ := h.sw a
  --> f : SchwartzMap Space ℂ;  f1 : ∀ (x : Space), f x = φ x • ee (-ph a x)
  --> f2 : ∀ (ξ : Space), (𝓕 f) ξ = FT φ (ξ + sh a)
  obtain ⟨g, g1, g2⟩ := k.sw b
  --> g : SchwartzMap Space ℂ;  g1 : ∀ (x : Space), g x = χ x • ee (-ph b x)
  --> g2 : ∀ (ξ : Space), (𝓕 g) ξ = FT χ (ξ + sh b)
  have I (f : SchwartzMap Space ℂ) := ((f.memLp (2 : ℕ) volume).integrable_norm_pow two_ne_zero).hi
  --> I : ∀ (f : SchwartzMap Space ℂ), HI volume (fun x => ‖f x‖ ^ 2) (∫ (x : Space), ‖f x‖ ^ 2)
  have J (f g : SchwartzMap Space ℂ) : HI volume (fun x => ⟪f x, g x⟫) _ := ((((I (f + g)).sub (I f)).sub (I g)).mul 2⁻¹).cg fun x => by
    --> f1 : ∀ (x : Space), f✝ x = φ x • ee (-ph a x);  f2 : ∀ (ξ : Space), (𝓕 f✝) ξ = FT φ (ξ + sh a)
    --> g1 : ∀ (x : Space), g✝ x = χ x • ee (-ph b x);  g2 : ∀ (ξ : Space), (𝓕 g✝) ξ = FT χ (ξ + sh b)
    --> x : Space  ⊢ ⟪f x, g x⟫ = 2⁻¹ * (‖(f + g) x‖ ^ 2 - ‖f x‖ ^ 2 - ‖g x‖ ^ 2)
    rw [show (f + g) x = f x + g x from rfl, norm_add_sq_real]; /-> ⊢ ⟪f x, g x⟫ = 2⁻¹ * (‖f x‖ ^ 2 + 2 * ⟪f x, g x⟫ + ‖g x‖ ^ 2 - ‖f x‖ ^ 2 - ‖g x‖ ^ 2) -/ ring
  --> J : ∀ (f g : SchwartzMap Space ℂ), HI volume (fun x => ⟪f x, g x⟫) (2⁻¹ * (((∫ (x : Space), ‖(f + g) x‖ ^ 2) - ∫ (x : Space), ‖f x‖ ^ 2) - ∫ (x : Space), ‖g x‖ ^ 2))
  refine ((J (𝓕 f) (𝓕 g)).cg fun _ => by rw [f2, g2]).val ?_
  --> ⊢ ∫ (x : Space), cos (ph b x - ph a x) * (φ x * χ x) = 2⁻¹ * (((∫ (x : Space), ‖(𝓕 f + 𝓕 g) x‖ ^ 2) - ∫ (x : Space), ‖(𝓕 f) x‖ ^ 2) - ∫ (x : Space), ‖(𝓕 g) x‖ ^ 2)
  rw [← FourierTransform.fourier_add]; simp only [SchwartzMap.integral_norm_sq_fourier]
  --> ⊢ … = 2⁻¹ * (((∫ (x : Space), ‖(f + g) x‖ ^ 2) - ∫ (x : Space), ‖f x‖ ^ 2) - ∫ (x : Space), ‖g x‖ ^ 2)
  exact ((J f g).cg fun x => by rw [f1, g1, smul_in, ee_in]; ring_nf).2
lemma SC.pl2 (h : SC φ) (a) : HI volume (fun ξ => ‖FT φ (ξ + sh a)‖ ^ 2) (∫ x, φ x ^ 2) := by
  simpa only [real_inner_self_eq_norm_sq, sub_self, cos_zero, one_mul, ← sq] using h.pl h a a
lemma SC.der (h : SC φ) (v) : SC fun x => fderiv ℝ φ x v := by
  have : ContDiff ℝ (⊤ : ℕ∞) fun x => fderiv ℝ φ x v := (contDiff_infty_iff_fderiv.1 h.d).2.clm_apply contDiff_const
  exact ⟨⟨this.continuous, h.c.s.fderiv_apply ℝ v⟩, this⟩
lemma SC.kin (h : SC φ) (v) : HI volume (fun ξ => 4 * π ^ 2 * ⟪ξ, v⟫ ^ 2 * ‖FT φ ξ‖ ^ 2) (∫ x, fderiv ℝ φ x v ^ 2) := by
  obtain ⟨f, f1, f2⟩ := h.sw 0
  --> f : SchwartzMap Space ℂ;  f1 : ∀ (x : Space), f x = φ x • ee (-ph 0 x)
  --> f2 : ∀ (ξ : Space), (𝓕 f) ξ = FT φ (ξ + sh 0)
  obtain ⟨g, g1, g2⟩ := (h.der v).sw 0
  --> g : SchwartzMap Space ℂ;  g1 : ∀ (x : Space), g x = (fderiv ℝ φ x) v • ee (-ph 0 x)
  --> g2 : ∀ (ξ : Space), (𝓕 g) ξ = FT (fun x => (fderiv ℝ φ x) v) (ξ + sh 0)
  have : g = ∂_{v} f := by
    ext x
    --> x : Space  ⊢ g x = (∂_{v} f) x
    rw [g1, SchwartzMap.lineDerivOp_apply_eq_fderiv, show ⇑f = Complex.ofRealCLM ∘ φ by ext; /-> ⊢ f x✝ = (⇑Complex.ofRealCLM ∘ φ) x✝ -/ simp [f1],
      (Complex.ofRealCLM.hasFDerivAt.comp x (h.d.differentiable (by simp) x).hasFDerivAt).fderiv]; /-> ⊢ (fderiv ℝ φ x) v • ee (-ph 0 x) = (Complex.ofRealCLM ∘SL fderiv ℝ φ x) v -/ simp
  --> this : g = ∂_{v} f
  refine ((h.der v).pl2 0).cg fun ξ => ?_
  --> ξ : Space  ⊢ 4 * π ^ 2 * ⟪ξ, v⟫ ^ 2 * ‖FT φ ξ‖ ^ 2 = ‖FT (fun x => (fderiv ℝ φ x) v) (ξ + sh 0)‖ ^ 2
  have t : (inner ℝ · v).HasTemperateGrowth := by fun_prop
  rw [← g2, this, SchwartzMap.fourier_lineDerivOp_eq]
  --> ⊢ … = ‖((2 * ↑π * Complex.I) • (SchwartzMap.smulLeftCLM ℂ fun x => ⟪x, v⟫) (𝓕 f)) ξ‖ ^ 2
  simp [t, f2, mul_pow]; /-> ⊢ 4 * π ^ 2 * ⟪ξ, v⟫ ^ 2 * ‖FT φ ξ‖ ^ 2 = 2 ^ 2 * π ^ 2 * (⟪ξ, v⟫ ^ 2 * ‖FT φ ξ‖ ^ 2) -/ ring
lemma Ker_ft {e} (he : BI e) (h : CC φ) (k : CC χ) (a b) : ∫ x, ∫ y, Ker e a b y x * (χ x * φ y) = BF e a b (FT φ) (FT χ) := by
  have I := (k.int (μ := volume)).mul_prod (h.int (μ := volume))
  --> I : Integrable (fun z => χ z.1 * φ z.2) (volume.prod volume)
  have J := int_cos (I.mul_prod he.i) (g := fun p => 2 * π * ⟪p.2, p.1.2 - p.1.1⟫ + (ph a p.1.2 - ph b p.1.1)) (by fun_prop)
  --> J : Integrable (fun x => χ x.1.1 * φ x.1.2 * e x.2 * cos (2 * π * ⟪x.2, x.1.2 - x.1.1⟫ + (ph a x.1.2 - ph b x.1.1))) ((volume.prod volume).prod volume)
  have := (integral_prod _ J).symm.trans (integral_prod_symm _ J)
  --> this : ∫ (x : Space × Space), ∫ (y : Space), χ (x, y).1.1 * φ (x, y).1.2 * e (x, y).2 * cos (2 * π * ⟪(x, y).2, (x, y).1.2 - (x, y).1.1⟫ + (ph a (x, y).1.2 - ph b (x, y).1.1)) ∂volume.prod volume = ∫ (y : Space), ∫ (x : Space × Space), χ (x, y).1.1 * φ (x, y).1.2 * e (x, y).2 * cos (2 * π * ⟪(x, y).2, (x, y).1.2 - (x, y).1.1⟫ + (ph a (x, y).1.2 - ph b (x, y).1.1)) ∂volume.prod volume
  rw [integral_prod _ J.integral_prod_left] at this
  --> this : ∫ (x : Space) (y : Space) (y_1 : Space), χ ((x, y), y_1).1.1 * φ ((x, y), y_1).1.2 * e ((x, y), y_1).2 * cos (2 * π * ⟪((x, y), y_1).2, ((x, y), y_1).1.2 - ((x, y), y_1).1.1⟫ + (ph a ((x, y), y_1).1.2 - ph b ((x, y), y_1).1.1)) = …
  refine Eq.trans (int_cg fun x => int_cg fun y => ?_) (this.trans (int_cg fun ξ => ?_))
  --> x y : Space
  --> ⊢ Ker e a b y x * (χ x * φ y) = ∫ (y_1 : Space), χ ((x, y), y_1).1.1 * φ ((x, y), y_1).1.2 * e ((x, y), y_1).2 * cos (2 * π * ⟪((x, y), y_1).2, ((x, y), y_1).1.2 - ((x, y), y_1).1.1⟫ + (ph a ((x, y), y_1).1.2 - ph b ((x, y), y_1).1.1))
  · rw [Ker, ← integral_mul_const]; /-> ⊢ ∫ (a_1 : Space), e a_1 * cos (2 * π * ⟪a_1, y - x⟫ + (ph a y - ph b x)) * (χ x * φ y) = … -/ exact int_cg fun _ => by ring
  --> ξ : Space
  --> ⊢ ∫ (x : Space × Space), χ (x, ξ).1.1 * φ (x, ξ).1.2 * e (x, ξ).2 * cos (2 * π * ⟪(x, ξ).2, (x, ξ).1.2 - (x, ξ).1.1⟫ + (ph a (x, ξ).1.2 - ph b (x, ξ).1.1)) ∂volume.prod volume = e ξ * ⟪FT φ (ξ + sh a), FT χ (ξ + sh b)⟫
  have K {φ} (h : CC φ) (ξ) (z) : ⟪z, FT φ ξ⟫ = ∫ x, ⟪z, φ x • ee (-2 * π * ⟪ξ, x⟫)⟫ :=
    (integral_inner (h.mono (by have := h.c; fun_prop) (by simp +contextual)).int _).symm
  dsimp only
  --> ⊢ ∫ (x : Space × Space), χ x.1 * φ x.2 * e ξ * cos (2 * π * ⟪ξ, x.2 - x.1⟫ + (ph a x.2 - ph b x.1)) ∂volume.prod volume = …
  rw [integral_prod _ (int_cos (I.mul_const _) (by fun_prop)), K k, ← integral_const_mul]
  --> ⊢ ∫ (x : Space) (y : Space), χ (x, y).1 * φ (x, y).2 * e ξ * cos (2 * π * ⟪ξ, (x, y).2 - (x, y).1⟫ + (ph a (x, y).2 - ph b (x, y).1)) = ∫ (a_1 : Space), e ξ * ⟪FT φ (ξ + sh a), χ a_1 • ee (-2 * π * ⟪ξ + sh b, a_1⟫)⟫
  refine int_cg fun x => ?_
  --> x : Space  ⊢ ∫ (y : Space), … = e ξ * ⟪FT φ (ξ + sh a), χ x • ee (-2 * π * ⟪ξ + sh b, x⟫)⟫
  rw [real_inner_comm _ (FT _ _), K h, ← integral_const_mul]
  --> ⊢ … = ∫ (a_1 : Space), e ξ * ⟪χ x • ee (-2 * π * ⟪ξ + sh b, x⟫), φ a_1 • ee (-2 * π * ⟪ξ + sh a, a_1⟫)⟫
  refine int_cg fun y => ?_
  --> y : Space  ⊢ … = e ξ * ⟪χ x • ee (-2 * π * ⟪ξ + sh b, x⟫), φ y • ee (-2 * π * ⟪ξ + sh a, y⟫)⟫
  rw [smul_in, ee_in, sh, sh, ph, ph]; vec; simp only [e0_in]; /-> ⊢ χ x * φ y * e ξ * cos (2 * π * (⟪ξ, y⟫ - ⟪ξ, x⟫) + (2 * π * (↑a * qq) * y.ofLp 0 - 2 * π * (↑b * qq) * x.ofLp 0)) = e ξ * (χ x * φ y * cos (-2 * π * (⟪ξ, x⟫ + ↑b * qq * x.ofLp 0) - -2 * π * (⟪ξ, y⟫ + ↑a * qq * y.ofLp 0))) -/ ring_nf
lemma BI.bf {e} (he : BI e) (h : SC φ) (k : SC χ) (a b) : HI volume (fun ξ => e ξ * ⟪FT φ (ξ + sh a), FT χ (ξ + sh b)⟫) (BF e a b (FT φ) (FT χ)) :=
  ((h.pl k a b).1.bdd_mul he.i.1 (.of_forall he.b.choose_spec)).hi
end
def Fib (e : ℕ → Space → ℝ) (T : ℝ) : Prop := ∃ (n : ℕ) (Γ : ℕ → ℕ → Space → ℝ), (∀ i j, BI (Γ i j)) ∧
  (∀ ξ, Numerics.psd n (Γ · · ξ)) ∧ HI volume (fun ξ => ∑ i ∈ range n, Γ i i ξ) T ∧
  ∀ (z : Space → ℂ) K, Continuous z → Integrable (fun ξ => ‖z ξ‖ ^ 2) → HI volume (fun ξ => 2 * π ^ 2 * ‖ξ‖ ^ 2 * ‖z ξ‖ ^ 2) K →
    0 ≤ K + ∑ m ∈ range 5, BF (e m) 0 (m - 2) z z + ∑ i ∈ range n, ∑ j ∈ range n, BF (Γ i j) i j z z
lemma psd_tr {n A} (h : Numerics.psd n A) (z : ℕ → ℕ → ℝ) (s : ∀ i j, z i j = z j i)
    (k : Numerics.psd n z) : 0 ≤ ∑ i ∈ range n, ∑ j ∈ range n, A i j * z i j := by
  have ex {A} (h : Numerics.psd n A) (x : Fin n → ℝ) : 0 ≤ ∑ i : Fin n, ∑ j : Fin n, x i * A i j * x j := by
    simpa [sum_range] using h fun i => if h : i < n then x ⟨i, h⟩ else 0
  have : (Matrix.of fun i j : Fin n => z i j).PosSemidef := .of_dotProduct_mulVec_nonneg (by ext i j; simp [s]) fun x => by
    --> x : Fin n → ℝ  ⊢ 0 ≤ star x ⬝ᵥ (Matrix.of fun i j => z ↑i ↑j).mulVec x
    simpa [dotProduct, Matrix.mulVec, mul_sum, mul_assoc] using ex k x
  obtain ⟨m, v, e⟩ := Matrix.posSemidef_iff_eq_sum_vecMulVec.1 this
  --> m : ℕ;  v : Fin m → Fin n → ℝ
  --> e : (Matrix.of fun i j => z ↑i ↑j) = ∑ i, Matrix.vecMulVec (v i) (star (v i))
  have e (i j : Fin n) : z i j = ∑ l, v l i * v l j := by simpa [Matrix.sum_apply, Matrix.vecMulVec] using congrFun₂ e i j
  simp only [sum_range, e, mul_sum]
  --> ⊢ 0 ≤ ∑ x, ∑ x_1, ∑ i, A ↑x ↑x_1 * (v i x * v i x_1)
  rw [sum_comm_cycle]
  --> ⊢ 0 ≤ ∑ z, ∑ x, ∑ y, A ↑x ↑y * (v z x * v z y)
  exact sum_nonneg fun l _ => (ex h (v l)).trans_eq (by simp only [mul_assoc, mul_left_comm])
def kinI {N} (ψ : Cf N → ℝ) (i : Fin N) : ℝ := 2⁻¹ * ∑ k, ∫ X, fderiv ℝ ψ X (Pi.single i (EuclideanSpace.single k 1)) ^ 2
section
open Function (update)
variable {N up : ℕ} {ψ : Cf N → ℝ}
lemma IsState.der (h : IsState N up ψ) (v) : CC fun X => fderiv ℝ ψ X v :=
  ⟨(h.1.continuous_fderiv (by simp)).clm_apply continuous_const, h.2.1.fderiv_apply ℝ v⟩
lemma IsState.kin (h : IsState N up ψ) : kinetic ψ = ∑ i, kinI ψ i := by
  simp only [kinetic, kinI, ← mul_sum, one_div]; congr 1
  --> ⊢ ∫ (x : Fin N → Space), ∑ i, ∑ k, (fderiv ℝ ψ x) (Pi.single i (EuclideanSpace.single k 1)) ^ 2 = ∑ i, ∑ k, ∫ (X : Cf N), (fderiv ℝ ψ X) (Pi.single i (EuclideanSpace.single k 1)) ^ 2
  exact (HI.sum fun _ _ => .sum fun _ _ => (h.der _).sq.int.hi).2
lemma IsState.sc (h : IsState N up ψ) (X i) : SC fun x => ψ (update X i x) := ⟨h.cc.upd X i, h.1.comp (contDiff_update _ X i)⟩
lemma Sl.sum {ι} {s : Finset ι} {i : Fin N} {w : ι → Cf N → ℝ} {v : ι → ℝ} (h : ∀ j ∈ s, Sl i (w j) (v j)) : Sl i (fun X => ∑ j ∈ s, w j X) (∑ j ∈ s, v j) := by
  simpa only [Finset.sum_fn] using sum_ind2 (Sl i) ⟨0, ⟨continuous_const, .zero⟩, by simp, by simp⟩ Sl.add h
lemma IsState.SK (h : IsState N up ψ) (i v) : Sl i (fun X => ∫ x, fderiv ℝ (fun x => ψ (update X i x)) x v ^ 2) (∫ X, fderiv ℝ ψ X (Pi.single i v) ^ 2) := by
  refine ⟨_, (h.der _).sq, rfl, fun X => int_cg fun x => ?_⟩
  --> X : Fin N → Space;  x : Space
  --> ⊢ (fderiv ℝ ψ (update X i x)) (Pi.single i v) ^ 2 = (fderiv ℝ (fun x => ψ (update X i x)) x) v ^ 2
  erw [((h.1.differentiable (by simp) _).hasFDerivAt.comp x (hasFDerivAt_update X (i := i) x)).fderiv]
  --> ⊢ … = (fderiv ℝ ψ (update X i x) ∘SL ContinuousLinearMap.pi (Pi.single i (ContinuousLinearMap.id ℝ Space))) v ^ 2
  rw [ContinuousLinearMap.comp_apply]; congr 2; ext1 j; /-> j : Fin N  ⊢ Pi.single i v j = (ContinuousLinearMap.pi (Pi.single i (ContinuousLinearMap.id ℝ Space))) v j -/ by_cases e : j = i <;> simp [e]
lemma Ker_bd {e B} (he : BI e) (hB : ∀ x, |e x| ≤ B) (h : IsState N up ψ) (i a b) (u v : Space → ℝ)
    (hu : ContDiff ℝ (⊤ : ℕ∞) u) (hv : ContDiff ℝ (⊤ : ℕ∞) v) (t : ℝ) :
    2 * t * JJ ψ i (fun y X => u y * v (X i) * Ker e a b y (X i)) ≤ B * t ^ 2 * Ex ψ (fun X => u (X i) ^ 2) + B * Ex ψ fun X => v (X i) ^ 2 := by
  have cu := hu.continuous; have cv := hv.continuous
  --> cu : Continuous u;  cv : Continuous v
  have := ((((h.cc.SE i fun X => u (X i) ^ 2).mul (B * t ^ 2)).add ((h.cc.SE i fun X => v (X i) ^ 2).mul B)).add
    ((h.cc.SJ i (fun y X => u y * v (X i) * Ker e a b y (X i)) (by fp)).mul (-2 * t))).nn ?_
  --> this : 0 ≤ ((B * t ^ 2 * Ex ψ fun X => u (X i) ^ 2) + B * Ex ψ fun X => v (X i) ^ 2) + -2 * t * JJ ψ i fun y X => u y * v (X i) * Ker e a b y (X i)
  · linarith
  --> ⊢ ∀ (X : Cf N), 0 ≤ ((B * t ^ 2 * ∫ (x : Space), u (update X i x i) ^ 2 * ψ (update X i x) ^ 2) + B * ∫ (x : Space), v (update X i x i) ^ 2 * ψ (update X i x) ^ 2) + -2 * t * ∫ (x : Space) (y : Space), u y * v (update X i x i) * Ker e a b y (update X i x i) * (ψ (update X i x) * ψ (update X i y))
  intro X
  --> X : Cf N
  obtain ⟨φ, c, e1⟩ : ∃ φ, SC φ ∧ ∀ x, ψ (update X i x) = φ x := ⟨_, h.sc X i, fun _ => rfl⟩
  have su : SC fun x => u x * φ x := ⟨c.c.mul cu, hu.mul c.d⟩
  have sv : SC fun x => v x * φ x := ⟨c.c.mul cv, hv.mul c.d⟩
  simp only [e1, Function.update_self, ← mul_pow, show ∀ x y k, u y * v x * k * (φ x * φ y) = k * (v x * φ x * (u y * φ y)) from fun _ _ _ => by ring]
  --> ⊢ 0 ≤ ((B * t ^ 2 * ∫ (x : Space), (u x * φ x) ^ 2) + B * ∫ (x : Space), (v x * φ x) ^ 2) + -2 * t * ∫ (x : Space) (y : Space), Ker e a b y x * (v x * φ x * (u y * φ y))
  rw [Ker_ft he su.c sv.c]
  --> ⊢ 0 ≤ … + -2 * t * BF e a b (FT fun x => u x * φ x) (FT fun x => v x * φ x)
  refine ((((su.pl2 a).mul _).add ((sv.pl2 b).mul _)).add ((he.bf su sv a b).mul _)).nn fun ξ => ?_
  --> ξ : Space
  --> ⊢ 0 ≤ B * t ^ 2 * ‖FT (fun x => u x * φ x) (ξ + sh a)‖ ^ 2 + B * ‖FT (fun x => v x * φ x) (ξ + sh b)‖ ^ 2 + -2 * t * (e ξ * ⟪FT (fun x => u x * φ x) (ξ + sh a), FT (fun x => v x * φ x) (ξ + sh b)⟫)
  generalize FT _ (ξ + sh a) = z; generalize FT _ (ξ + sh b) = w
  --> z w : ℂ  ⊢ 0 ≤ B * t ^ 2 * ‖z‖ ^ 2 + B * ‖w‖ ^ 2 + -2 * t * (e ξ * ⟪z, w⟫)
  have := add_nonneg (mul_nonneg (sub_nonneg.2 (abs_le.1 (hB ξ)).1) (sq_nonneg ‖t • z - w‖)) (mul_nonneg (sub_nonneg.2 (abs_le.1 (hB ξ)).2) (sq_nonneg ‖t • z + w‖))
  --> this : 0 ≤ (e ξ - -B) * ‖t • z - w‖ ^ 2 + (B - e ξ) * ‖t • z + w‖ ^ 2
  revert this; vec; intro; /-> this✝ : 0 ≤ (e ξ - -B) * (t ^ 2 * ‖z‖ ^ 2 - 2 * (t * ⟪z, w⟫) + ‖w‖ ^ 2) + (B - e ξ) * (t ^ 2 * ‖z‖ ^ 2 + 2 * (t * ⟪z, w⟫) + ‖w‖ ^ 2) -/ linarith
lemma pauli_fib (h : IsState N up ψ) {S} (an : Anti S ψ) (n m) (ξ : Space) : Numerics.psd m fun a b => (if a = b then VV n else 0) -
    ∑ i ∈ S, JJ ψ i fun y X => chi n y * chi n (X i) * cos (2 * π * ⟪ξ, y - X i⟫ + (ph a y - ph b (X i))) := by
  intro v
  let F (x : Space) : ℂ := ∑ a ∈ range m, v a • ee (2 * π * ⟪ξ, x⟫ + ph a x)
  have cF : Continuous F := by fun_prop
  have e (y x) : ⟪F y, F x⟫ = ∑ a ∈ range m, ∑ b ∈ range m, v a * cos (2 * π * ⟪ξ, y - x⟫ + (ph a y - ph b x)) * v b := by
    rw [sum_inner]; simp only [F, inner_sum, smul_in, ee_in, inner_sub_right]; congr! 2; /-> a✝¹ : x✝¹ ∈ range m;  a✝ : x✝ ∈ range m  ⊢ v x✝¹ * v x✝ * cos (2 * π * ⟪ξ, y⟫ + ph (↑x✝¹) y - (2 * π * ⟪ξ, x⟫ + ph (↑x✝) x)) = v x✝¹ * cos (2 * π * (⟪ξ, y⟫ - ⟪ξ, x⟫) + (ph (↑x✝¹) y - ph (↑x✝) x)) * v x✝ -/ ring_nf
  simp only [mul_sub, sub_mul, sum_sub_distrib, sub_nonneg]
  --> ⊢ ∑ x ∈ range m, ∑ x_1 ∈ range m, (v x * ∑ i ∈ S, JJ ψ i fun y X => chi n y * chi n (X i) * cos (2 * π * ⟪ξ, y - X i⟫ + (ph (↑x) y - ph (↑x_1) (X i)))) * v x_1 ≤ ∑ x ∈ range m, ∑ x_1 ∈ range m, (v x * if x = x_1 then VV n else 0) * v x_1
  refine le_trans (le_of_eq ?_) ((pauli h.cc an (fun x _ => chi n x • F x) (by fun_prop) (by simp) _ continuous_const fun _ => ?_).trans (Ex_const h.2.2.2 _).le)
  --> ⊢ … = ∑ i ∈ S, JJ ψ i fun y X => ⟪chi n y • F y, chi n (X i) • F (X i)⟫
  · refine HI.eq (.sum fun _ _ => .sum fun _ _ => .mulr _ (.mul _ (.sum fun _ _ => h.cc.J _ _))) (.sum fun _ _ => h.cc.J _ _) fun p => ?_
    --> p : Cf N × Space
    --> ⊢ ∑ i ∈ range m, ∑ i_1 ∈ range m, (v i * ∑ i_2 ∈ S, chi n p.2 * chi n (p.1 i_2) * cos (2 * π * ⟪ξ, p.2 - p.1 i_2⟫ + (ph (↑i) p.2 - ph (↑i_1) (p.1 i_2))) * (ψ p.1 * ψ (update p.1 i_2 p.2))) * v i_1 = ∑ i ∈ S, ⟪chi n p.2 • F p.2, chi n (p.1 i) • F (p.1 i)⟫ * (ψ p.1 * ψ (update p.1 i p.2))
    simp only [smul_in, e, mul_sum, sum_mul]; rw [sum_comm_cycle]; congr! 3; /-> x✝² : Fin N;  a✝² : x✝² ∈ S;  a✝¹ : x✝¹ ∈ range m;  a✝ : x✝ ∈ range m  ⊢ v x✝¹ * (chi n p.2 * chi n (p.1 x✝²) * cos (2 * π * ⟪ξ, p.2 - p.1 x✝²⟫ + (ph (↑x✝¹) p.2 - ph (↑x✝) (p.1 x✝²))) * (ψ p.1 * ψ (update p.1 x✝² p.2))) * v x✝ = chi n p.2 * chi n (p.1 x✝²) * (v x✝¹ * cos (2 * π * ⟪ξ, p.2 - p.1 x✝²⟫ + (ph (↑x✝¹) p.2 - ph (↑x✝) (p.1 x✝²))) * v x✝) * (ψ p.1 * ψ (update p.1 x✝² p.2)) -/ ring
  --> x✝ : Cf N  ⊢ ∃ v_1, HI volume (fun x => ⟪chi n x • F x, chi n x • F x⟫) v_1 ∧ v_1 ≤ …
  have I := ((chi_cc n).mono (g := fun x => ⟪chi n x • F x, chi n x • F x⟫) (by fun_prop) (by simp +contextual)).int.hi (μ := volume)
  --> I : HI volume (fun x => ⟪chi n x • F x, chi n x • F x⟫) (∫ (x : Space), ⟪chi n x • F x, chi n x • F x⟫)
  refine ⟨_, I, I.le (.sum fun a _ => .sum fun b _ => .mulr _ (.mul _ ((cos_hi n (a - b)).val (by simp [sub_eq_zero])))) fun x => ?_⟩
  --> x : Space
  --> ⊢ ⟪chi n x • F x, chi n x • F x⟫ ≤ ∑ i ∈ range m, ∑ i_1 ∈ range m, v i * (cos (ph (↑i - ↑i_1) x) * ind (-ell) (↑n * ell + ell) x) * v i_1
  rw [smul_in]
  --> ⊢ chi n x * chi n x * ⟪F x, F x⟫ ≤ …
  refine (mul_le_mul_of_nonneg_right ((mul_le_of_le_one_right (chi_nn ..) (chi_le1 ..)).trans (chi_le ..)) real_inner_self_nonneg).trans_eq ?_
  --> ⊢ ind (-ell) (↑n * ell + ell) x * ⟪F x, F x⟫ = …
  simp only [e, mul_sum, sub_self, inner_zero_right, ph]; congr! 2; push_cast; /-> a✝¹ : x✝¹ ∈ range m;  a✝ : x✝ ∈ range m  ⊢ ind (-ell) (↑n * ell + ell) x * (v x✝¹ * cos (2 * π * 0 + (2 * π * (↑x✝¹ * qq) * x.ofLp 0 - 2 * π * (↑x✝ * qq) * x.ofLp 0)) * v x✝) = v x✝¹ * (cos (2 * π * ((↑x✝¹ - ↑x✝) * qq) * x.ofLp 0) * ind (-ell) (↑n * ell + ell) x) * v x✝ -/ ring_nf
lemma JJ_fub {e} (he : BI e) (h : CC ψ) (i a b n) : HI volume (fun ξ => e ξ * JJ ψ i fun y X => chi n y * chi n (X i) * cos (2 * π * ⟪ξ, y - X i⟫ + (ph a y - ph b (X i))))
    (JJ ψ i fun y X => chi n y * chi n (X i) * Ker e a b y (X i)) := by
  have : SigmaFinite (volume : Measure (Cf N × Space)) := by rw [Measure.volume_eq_prod]; infer_instance
  have J := int_cos (he.i.mul_prod (h.J i fun y X => chi n y * chi n (X i)).1) (g := fun p => 2 * π * ⟪p.1, p.2.2 - p.2.1 i⟫ + (ph a p.2.2 - ph b (p.2.1 i))) (by fun_prop)
  --> J : Integrable (fun x => e x.1 * (chi n x.2.2 * chi n (x.2.1 i) * (ψ x.2.1 * ψ (update x.2.1 i x.2.2))) * cos (2 * π * ⟪x.1, x.2.2 - x.2.1 i⟫ + (ph a x.2.2 - ph b (x.2.1 i)))) (volume.prod volume)
  refine HI.cg ⟨J.integral_prod_left, (integral_integral_swap J).trans (int_cg fun p => ?_)⟩ fun ξ => ?_
  --> p : Cf N × Space
  --> ⊢ ∫ (x : Space), e (x, p).1 * (chi n (x, p).2.2 * chi n ((x, p).2.1 i) * (ψ (x, p).2.1 * ψ (update (x, p).2.1 i (x, p).2.2))) * cos (2 * π * ⟪(x, p).1, (x, p).2.2 - (x, p).2.1 i⟫ + (ph a (x, p).2.2 - ph b ((x, p).2.1 i))) = (fun y X => …) p.2 p.1 * (ψ p.1 * ψ (update p.1 i p.2))
  · simp only [Ker]; rw [← integral_const_mul, ← integral_mul_const]; /-> ⊢ ∫ (x : Space), e x * (chi n p.2 * chi n (p.1 i) * (ψ p.1 * ψ (update p.1 i p.2))) * cos (2 * π * ⟪x, p.2 - p.1 i⟫ + (ph a p.2 - ph b (p.1 i))) = ∫ (a_1 : Space), chi n p.2 * chi n (p.1 i) * (e a_1 * cos (2 * π * ⟪a_1, p.2 - p.1 i⟫ + (ph a p.2 - ph b (p.1 i)))) * (ψ p.1 * ψ (update p.1 i p.2)) -/ exact int_cg fun _ => by ring
  --> ξ : Space
  --> ⊢ (e ξ * …) = ∫ (y : Cf N × Space), e (ξ, y).1 * (chi n (ξ, y).2.2 * chi n ((ξ, y).2.1 i) * (ψ (ξ, y).2.1 * ψ (update (ξ, y).2.1 i (ξ, y).2.2))) * cos (2 * π * ⟪(ξ, y).1, (ξ, y).2.2 - (ξ, y).2.1 i⟫ + (ph a (ξ, y).2.2 - ph b ((ξ, y).2.1 i)))
  · rw [JJ, ← integral_const_mul]; /-> ⊢ ∫ (a_1 : Cf N × Space), e ξ * (chi n a_1.2 * chi n (a_1.1 i) * cos (2 * π * ⟪ξ, a_1.2 - a_1.1 i⟫ + (ph a a_1.2 - ph b (a_1.1 i))) * (ψ a_1.1 * ψ (update a_1.1 i a_1.2))) = … -/ exact int_cg fun _ => by ring
end
abbrev Fam := ∀ s : St, Finset (Fin (s.n ^ 3))
lemma ng_of (S : Fam) (J : ∀ s : St, Fin (s.n ^ 3) → ℝ) {B} (B0 : 0 < B) (h : ∀ s i t, t ≠ 0 → 2 * t * J s i ≤ B * t ^ 2 + B * s.out i) :
    Ng fun s => ∑ i ∈ S s, J s i := Ng_iff.2 fun ε e => by
  --> ⊢ ∀ᶠ (s : St) in fl, |∑ i ∈ S s, J s i| ≤ ε * ↑s.n ^ 3
  obtain ⟨t, t0, rfl⟩ : ∃ t, 0 < t ∧ ε = B * t := ⟨ε / B, by positivity, by field_simp⟩
  --> ⊢ ∀ᶠ (s : St) in fl, |∑ i ∈ S s, J s i| ≤ B * t * ↑s.n ^ 3
  filter_upwards [Ng_iff.1 (out_ng fun _ => univ) (t ^ 2) (by positivity)] with s k
  --> s : St;  k : |∑ i, s.out i| ≤ t ^ 2 * ↑s.n ^ 3
  have k2 (i) : 2 * t * |J s i| ≤ B * t ^ 2 + B * s.out i := by
    have := h s i t t0.ne'; have := h s i (-t) (by simp [t0.ne'])
    --> this✝ : 2 * t * J s i ≤ B * t ^ 2 + B * s.out i;  this : 2 * -t * J s i ≤ B * (-t) ^ 2 + B * s.out i
    rcases abs_choice (J s i) with e | e <;> rw [e] <;> linarith
  grw [abs_sum_le_sum_abs, sum_le_univ_sum_of_nonneg fun _ => abs_nonneg _]
  --> ⊢ ∑ x, |J s x| ≤ B * t * ↑s.n ^ 3
  refine le_of_mul_le_mul_left ?_ (mul_pos two_pos t0)
  --> ⊢ 2 * t * ∑ x, |J s x| ≤ 2 * t * (B * t * ↑s.n ^ 3)
  grw [mul_sum, k2, sum_add_distrib, ← mul_sum _ s.out, le_of_abs_le k]; simp; /-> ⊢ ↑s.n ^ 3 * (B * t ^ 2) + B * (t ^ 2 * ↑s.n ^ 3) ≤ 2 * t * (B * t * ↑s.n ^ 3) -/ linarith
lemma cut_ng {e} (he : BI e) (S : Fam) (a b) (u : ℕ → Space → ℝ) (hu : u = chi ∨ u = fun _ _ => 1) : Ng fun s =>
    ∑ i ∈ S s, (JJ s.ψ i (fun y X => Ker e a b y (X i)) - JJ s.ψ i fun y X => u s.n y * chi s.n (X i) * Ker e a b y (X i)) := by
  obtain ⟨B, B0, hB⟩ : ∃ B, 0 < B ∧ ∀ x, |e x| ≤ B := ⟨max 1 he.b.choose, by simp, fun x => le_max_of_le_right (he.b.choose_spec x)⟩
  have h1 := ng_of S (fun s i => JJ s.ψ i fun y X => 1 * (1 - chi s.n (X i)) * Ker e a b y (X i)) B0 fun s i t _ => by
    --> s : St;  i : Fin (s.n ^ 3);  t : ℝ;  x✝ : t ≠ 0
    --> ⊢ (2 * t * JJ s.ψ i fun y X => 1 * (1 - chi s.n (X i)) * Ker e a b y (X i)) ≤ B * t ^ 2 + B * s.out i
    simpa [Ex_const s.one, St.out] using Ker_bd he hB s.st i a b (fun _ => 1) (1 - chi s.n ·) contDiff_const (contDiff_const.sub (chi_sm _)) t
  --> h1 : Ng fun s => ∑ i ∈ S s, JJ s.ψ i fun y X => 1 * (1 - chi s.n (X i)) * Ker e a b y (X i)
  have h2 := ng_of S (fun s i => JJ s.ψ i fun y X => (1 - chi s.n y) * chi s.n (X i) * Ker e a b y (X i)) B0 fun s i t t0 => by
    --> s : St;  i : Fin (s.n ^ 3);  t : ℝ;  t0 : t ≠ 0
    --> ⊢ (2 * t * JJ s.ψ i fun y X => (1 - chi s.n y) * chi s.n (X i) * Ker e a b y (X i)) ≤ B * t ^ 2 + B * s.out i
    have := Ker_bd he hB s.st i a b (1 - chi s.n ·) (chi s.n) (contDiff_const.sub (chi_sm _)) (chi_sm _) t⁻¹
    --> this : (2 * t⁻¹ * JJ s.ψ i fun y X => (1 - chi s.n y) * chi s.n (X i) * Ker e a b y (X i)) ≤ (B * t⁻¹ ^ 2 * Ex s.ψ fun X => (1 - chi s.n (X i)) ^ 2) + B * Ex s.ψ fun X => chi s.n (X i) ^ 2
    grw [(s.cc.E fun X => chi s.n (X i) ^ 2).le (s.cc.E fun _ => 1) fun X => by grw [pow_le_one₀ (chi_nn ..) (chi_le1 ..)], Ex_const s.one] at this
    --> this : (2 * t⁻¹ * JJ s.ψ i fun y X => (1 - chi s.n y) * chi s.n (X i) * Ker e a b y (X i)) ≤ (B * t⁻¹ ^ 2 * Ex s.ψ fun X => (1 - chi s.n (X i)) ^ 2) + B * 1
    have := mul_le_mul_of_nonneg_left this (sq_nonneg t)
    --> this : t ^ 2 * … ≤ t ^ 2 * (… + B * 1)
    refine le_trans (le_of_eq ?_) (this.trans_eq ?_); field_simp; rw [St.out]; field_simp; /-> ⊢ (Ex s.ψ fun X => (1 - chi s.n (X i)) ^ 2) + t ^ 2 = t ^ 2 + Ex s.ψ fun X => (1 - chi s.n (X i)) ^ 2 -/ ring
  --> h2 : Ng fun s => ∑ i ∈ S s, JJ s.ψ i fun y X => (1 - chi s.n y) * chi s.n (X i) * Ker e a b y (X i)
  rcases hu with rfl | rfl
  --> ⊢ Ng fun s => ∑ i ∈ S s, (… - JJ s.ψ i fun y X => chi s.n y * chi s.n (X i) * Ker e a b y (X i))
  · refine (h1.add h2).cg fun s => ?_
    --> s : St
    --> ⊢ … = (∑ i ∈ S s, JJ s.ψ i fun y X => 1 * (1 - chi s.n (X i)) * Ker e a b y (X i)) + ∑ i ∈ S s, JJ s.ψ i fun y X => (1 - chi s.n y) * chi s.n (X i) * Ker e a b y (X i)
    rw [← sum_add_distrib]
    --> ⊢ … = ∑ x ∈ S s, ((JJ s.ψ x fun y X => 1 * (1 - chi s.n (X x)) * Ker e a b y (X x)) + JJ s.ψ x fun y X => (1 - chi s.n y) * chi s.n (X x) * Ker e a b y (X x))
    exact sum_congr rfl fun i _ => ((s.cc.J _ _ (by fp)).sub (s.cc.J _ _ (by fp))).eq ((s.cc.J _ _ (by fp)).add (s.cc.J _ _ (by fp))) fun _ => by ring
  --> ⊢ Ng fun s => ∑ i ∈ S s, (… - JJ s.ψ i fun y X => (fun x x_1 => 1) s.n y * chi s.n (X i) * Ker e a b y (X i))
  · exact h1.cg fun s => sum_congr rfl fun i _ => ((s.cc.J _ _ (by fp)).sub (s.cc.J _ _ (by fp))).eq (s.cc.J _ _ (by fp)) fun _ => by ring
def Ps (F : St → ℝ) : Prop := ∃ E, Ng E ∧ ∀ s, 0 ≤ F s + E s
lemma Ps.add {F G} (h : Ps F) (k : Ps G) : Ps fun s => F s + G s := by
  obtain ⟨E, e, h⟩ := h; obtain ⟨E', e', k⟩ := k
  --> E : St → ℝ;  e : Ng E;  h : ∀ (s : St), 0 ≤ F s + E s;  E' : St → ℝ;  e' : Ng E'
  --> k : ∀ (s : St), 0 ≤ G s + E' s
  exact ⟨_, e.add e', fun s => by linarith [h s, k s]⟩
lemma Ps.le {F G : St → ℝ} (h : Ps F) (k : ∀ s, F s ≤ G s) : Ps G := by
  obtain ⟨E, e, h⟩ := h
  --> E : St → ℝ;  e : Ng E;  h : ∀ (s : St), 0 ≤ F s + E s
  exact ⟨_, e, fun s => by linarith [h s, k s]⟩
lemma Ng.ps {F} (h : Ng F) : Ps F := ⟨_, h.mul (-1), by simp⟩
lemma one_body {c : ℕ → ℝ} {e : ℕ → Space → ℝ} {T} (he : ∀ m, BI (e m)) (h : Fib (fun m ξ => c m + e m ξ) T)
    (S : Fam) (an : ∀ s, Anti (S s) s.ψ) : Ps fun s => ∑ i ∈ S s, (kinI s.ψ i +
      ∑ m ∈ range 5, (c m * Ex s.ψ (fun X => cos (ph (m - 2) (X i))) + JJ s.ψ i fun y X => Ker (e m) 0 (m - 2) y (X i))) + T * (s.n ^ 3 / rho) := by
  obtain ⟨n, Γ, bi, ps, tr, h⟩ := h
  --> n : ℕ;  Γ : ℕ → ℕ → Space → ℝ;  bi : ∀ (i j : ℕ), BI (Γ i j)
  --> ps : ∀ (ξ : Space), Numerics.psd n fun x1 x2 => Γ x1 x2 ξ
  --> tr : HI volume (fun ξ => ∑ i ∈ range n, Γ i i ξ) T
  --> h : ∀ (z : Space → ℂ) (K : ℝ), Continuous z → Integrable (fun ξ => ‖z ξ‖ ^ 2) volume → HI volume (fun ξ => 2 * π ^ 2 * ‖ξ‖ ^ 2 * ‖z ξ‖ ^ 2) K → 0 ≤ K + ∑ m ∈ range 5, BF ((fun m ξ => c m + e m ξ) m) 0 (↑m - 2) z z + ∑ i ∈ range n, ∑ j ∈ range n, BF (Γ i j) (↑i) (↑j) z z
  refine ⟨_, (VV_ng.mul T).add (.sum (range n) fun a _ => .sum (range n) fun b _ => cut_ng (bi a b) S a b chi (.inl rfl)), fun s => ?_⟩
  --> s : St
  --> ⊢ 0 ≤ (fun s => …) s + (T * (VV s.n - ↑s.n ^ 3 / rho) + ∑ i ∈ range n, ∑ i_1 ∈ range n, ∑ i_2 ∈ S s, ((JJ s.ψ i_2 fun y X => Ker (Γ i i_1) (↑i) (↑i_1) y (X i_2)) - JJ s.ψ i_2 fun y X => chi s.n y * chi s.n (X i_2) * Ker (Γ i i_1) (↑i) (↑i_1) y (X i_2)))
  have h1 := ((tr.mulr (VV s.n)).sub (.sum (s := range n) fun a _ => .sum (s := range n) fun b _ => .sum (s := S s) fun i _ => JJ_fub (bi a b) s.cc i a b s.n)).nn fun ξ => by
    --> ξ : Space
    --> ⊢ 0 ≤ (∑ i ∈ range n, Γ i i ξ) * VV s.n - ∑ i ∈ range n, ∑ i_1 ∈ range n, ∑ i_2 ∈ S s, Γ i i_1 ξ * JJ s.ψ i_2 fun y X => chi s.n y * chi s.n (X i_2) * cos (2 * π * ⟪ξ, y - X i_2⟫ + (ph (↑i) y - ph (↑i_1) (X i_2)))
    refine (psd_tr (ps ξ) _ (fun a b => ?_) (pauli_fib s.st (an s) s.n n ξ)).trans_eq ?_
    --> a b : ℕ
    --> ⊢ ((if a = b then VV s.n else 0) - ∑ i ∈ S s, JJ s.ψ i fun y X => chi s.n y * chi s.n (X i) * cos (2 * π * ⟪ξ, y - X i⟫ + (ph (↑a) y - ph (↑b) (X i)))) = (if b = a then VV s.n else 0) - ∑ i ∈ S s, JJ s.ψ i fun y X => chi s.n y * chi s.n (X i) * cos (2 * π * ⟪ξ, y - X i⟫ + (ph (↑b) y - ph (↑a) (X i)))
    · simp only [@eq_comm _ a b]; congr 1; refine sum_congr rfl fun i _ => ?_
      --> i : Fin (s.n ^ 3);  x✝ : i ∈ S s  ⊢ (JJ s.ψ i …) = …
      rw [JJ_swap]; congr 1; ext y X; rw [← cos_neg]; simp only [Function.update_self, inner_sub_right]; /-> y : Space;  X : Cf (s.n ^ 3)  ⊢ chi s.n (X i) * chi s.n y * cos (-(2 * π * (⟪ξ, X i⟫ - ⟪ξ, y⟫) + (ph (↑a) (X i) - ph (↑b) y))) = chi s.n y * chi s.n (X i) * cos (2 * π * (⟪ξ, y⟫ - ⟪ξ, X i⟫) + (ph (↑b) y - ph (↑a) (X i))) -/ ring_nf
    --> ⊢ ∑ i ∈ range n, ∑ j ∈ range n, Γ i j ξ * ((if i = j then VV s.n else 0) - ∑ i_1 ∈ S s, JJ s.ψ i_1 fun y X => chi s.n y * chi s.n (X i_1) * cos (2 * π * ⟪ξ, y - X i_1⟫ + (ph (↑i) y - ph (↑j) (X i_1)))) = …
    · simp +contextual [mul_sub, mul_sum, sum_mul, -mem_range]
  --> h1 : 0 ≤ T * VV s.n - ∑ i ∈ range n, ∑ i_1 ∈ range n, ∑ i_2 ∈ S s, JJ s.ψ i_2 fun y X => chi s.n y * chi s.n (X i_2) * Ker (Γ i i_1) (↑i) (↑i_1) y (X i_2)
  have h2 := sum_nonneg (s := S s) fun i _ => ((((Sl.sum (s := univ) fun k _ => s.st.SK i (EuclideanSpace.single k 1)).mul 2⁻¹).add
    (.sum (s := range 5) fun m _ => ((s.cc.SE i fun X => cos (ph (m - 2) (X i))).mul (c m)).add (s.cc.SJ i (fun y X => Ker (e m) 0 (m - 2) y (X i)) (by fp)))).add
    (.sum (s := range n) fun a _ => .sum (s := range n) fun b _ => s.cc.SJ i (fun y X => Ker (Γ a b) a b y (X i)) (by fp))).nn fun X => by
      --> i : Fin (s.n ^ 3);  x✝ : i ∈ S s;  X : Cf (s.n ^ 3)  ⊢ (long)
      obtain ⟨φ, k, e1⟩ : ∃ φ, SC φ ∧ ∀ x, s.ψ (Function.update X i x) = φ x := ⟨_, s.st.sc X i, fun _ => rfl⟩
      simp only [e1, Function.update_self, Ker_ft (he _) k.c k.c, Ker_ft (bi _ _) k.c k.c]
      --> ⊢ 0 ≤ (2⁻¹ * ∑ x, ∫ (x_1 : Space), (fderiv ℝ (fun x => φ x) x_1) (EuclideanSpace.single x 1) ^ 2) + ∑ x ∈ range 5, ((c x * ∫ (x_1 : Space), cos (ph (↑x - 2) x_1) * φ x_1 ^ 2) + BF (e x) 0 (↑x - 2) (FT φ) (FT φ)) + ∑ x ∈ range n, ∑ x_1 ∈ range n, BF (Γ x x_1) (↑x) (↑x_1) (FT φ) (FT φ)
      refine (h (FT φ) _ k.c.ftc (by simpa using (k.pl2 0).1) (((HI.sum (s := univ) fun l _ => k.kin (EuclideanSpace.single l 1)).mul 2⁻¹).cg fun ξ => ?_)).trans_eq ?_
      --> ξ : Space
      --> ⊢ 2 * π ^ 2 * ‖ξ‖ ^ 2 * ‖FT φ ξ‖ ^ 2 = 2⁻¹ * ∑ i, 4 * π ^ 2 * ⟪ξ, EuclideanSpace.single i 1⟫ ^ 2 * ‖FT φ ξ‖ ^ 2
      · simp [EuclideanSpace.norm_sq_eq, EuclideanSpace.inner_single_right, Fin.sum_univ_three]; /-> ⊢ 2 * π ^ 2 * (ξ.ofLp 0 ^ 2 + ξ.ofLp 1 ^ 2 + ξ.ofLp 2 ^ 2) * ‖FT φ ξ‖ ^ 2 = 2⁻¹ * (4 * π ^ 2 * ξ.ofLp 0 ^ 2 * ‖FT φ ξ‖ ^ 2 + 4 * π ^ 2 * ξ.ofLp 1 ^ 2 * ‖FT φ ξ‖ ^ 2 + 4 * π ^ 2 * ξ.ofLp 2 ^ 2 * ‖FT φ ξ‖ ^ 2) -/ ring
      --> ⊢ (2⁻¹ * ∑ i, ∫ (x : Space), (fderiv ℝ φ x) (EuclideanSpace.single i 1) ^ 2) + ∑ m ∈ range 5, BF ((fun m ξ => c m + e m ξ) m) 0 (↑m - 2) (FT φ) (FT φ) + ∑ i ∈ range n, ∑ j ∈ range n, BF (Γ i j) (↑i) (↑j) (FT φ) (FT φ) = …
      congr 2; refine sum_congr rfl fun m _ => ?_
      --> m : ℕ;  x✝ : m ∈ range 5
      --> ⊢ … = (c m * ∫ (x : Space), cos (ph (↑m - 2) x) * φ x ^ 2) + BF (e m) 0 (↑m - 2) (FT φ) (FT φ)
      refine ((((k.pl k 0 _).mul (c m)).add ((he m).bf k k 0 _)).cg fun _ => add_mul ..).2.trans ?_
      --> ⊢ (c m * ∫ (x : Space), cos (ph (↑m - 2) x - ph 0 x) * (φ x * φ x)) + BF (e m) 0 (↑m - 2) (FT φ) (FT φ) = …
      simp [sq]
  --> h2 : 0 ≤ ∑ i ∈ S s, ((2⁻¹ * ∑ j, ∫ (X : Cf (s.n ^ 3)), (fderiv ℝ s.ψ X) (Pi.single i (EuclideanSpace.single j 1)) ^ 2) + ∑ j ∈ range 5, ((c j * Ex s.ψ fun X => cos (ph (↑j - 2) (X i))) + JJ s.ψ i fun y X => Ker (e j) 0 (↑j - 2) y (X i)) + ∑ j ∈ range n, ∑ j_1 ∈ range n, JJ s.ψ i fun y X => Ker (Γ j j_1) (↑j) (↑j_1) y (X i))
  rw [sum_comm_cycle] at h1
  --> h1 : 0 ≤ T * VV s.n - ∑ z ∈ S s, ∑ x ∈ range n, ∑ y ∈ range n, JJ s.ψ z fun y_1 X => chi s.n y_1 * chi s.n (X z) * Ker (Γ x y) (↑x) (↑y) y_1 (X z)
  beta_reduce
  --> ⊢ 0 ≤ ∑ i ∈ S s, (kinI s.ψ i + ∑ m ∈ range 5, ((c m * Ex s.ψ fun X => cos (ph (↑m - 2) (X i))) + JJ s.ψ i fun y X => Ker (e m) 0 (↑m - 2) y (X i))) + T * (↑s.n ^ 3 / rho) + (T * (VV s.n - ↑s.n ^ 3 / rho) + ∑ i ∈ range n, ∑ i_1 ∈ range n, ∑ i_2 ∈ S s, ((JJ s.ψ i_2 fun y X => Ker (Γ i i_1) (↑i) (↑i_1) y (X i_2)) - JJ s.ψ i_2 fun y X => chi s.n y * chi s.n (X i_2) * Ker (Γ i i_1) (↑i) (↑i_1) y (X i_2)))
  rw [sum_comm_cycle]
  --> ⊢ 0 ≤ … + (T * (VV s.n - ↑s.n ^ 3 / rho) + ∑ z ∈ S s, ∑ x ∈ range n, ∑ y ∈ range n, ((JJ s.ψ z fun y_1 X => Ker (Γ x y) (↑x) (↑y) y_1 (X z)) - JJ s.ψ z fun y_1 X => chi s.n y_1 * chi s.n (X z) * Ker (Γ x y) (↑x) (↑y) y_1 (X z)))
  simp only [sum_add_distrib, sum_sub_distrib, kinI] at h2 ⊢
  --> h2 : 0 ≤ (∑ x ∈ S s, 2⁻¹ * ∑ j, ∫ (X : Cf (s.n ^ 3)), (fderiv ℝ s.ψ X) (Pi.single x (EuclideanSpace.single j 1)) ^ 2) + ((∑ x ∈ S s, ∑ x_1 ∈ range 5, c x_1 * Ex s.ψ fun X => cos (ph (↑x_1 - 2) (X x))) + ∑ x ∈ S s, ∑ x_1 ∈ range 5, JJ s.ψ x fun y X => Ker (e x_1) 0 (↑x_1 - 2) y (X x)) + ∑ x ∈ S s, ∑ j ∈ range n, ∑ j_1 ∈ range n, JJ s.ψ x fun y X => Ker (Γ j j_1) (↑j) (↑j_1) y (X x)
  --> ⊢ (long)
  linarith
lemma JJ_nn {e} (he : BI e) (h : ∀ ξ, 0 ≤ e ξ) (s : St) (i) : 0 ≤ JJ s.ψ i fun y X => Ker e 0 0 y (X i) := (s.cc.SJ i _ (by fp)).nn fun X => by
  --> ⊢ 0 ≤ ∫ (x : Space) (y : Space), Ker e 0 0 y (Function.update X i x i) * (s.ψ (Function.update X i x) * s.ψ (Function.update X i y))
  simp only [Function.update_self]
  --> ⊢ 0 ≤ ∫ (x : Space) (y : Space), Ker e 0 0 y x * (s.ψ (Function.update X i x) * s.ψ (Function.update X i y))
  rw [Ker_ft he (s.cc.upd X i) (s.cc.upd X i)]
  --> ⊢ 0 ≤ BF e 0 0 (FT fun x => s.ψ (Function.update X i x)) (FT fun x => s.ψ (Function.update X i x))
  exact integral_nonneg fun _ => mul_nonneg (h _) real_inner_self_nonneg

def lp' (n : ℕ) (k : Space → Space → ℝ) (y : Space) : ℝ := ∫ x, k y x * chi n x
lemma lp_hi (n) {k : Space → Space → ℝ} (c : Continuous ↿k) (y) : HI volume (fun x => k y x * chi n x) (lp' n k y) := ((chi_cc n).mul (by fun_prop)).int.hi
lemma lp_c (n) {k : Space → Space → ℝ} (c : Continuous ↿k) : Continuous (lp' n k) := (chi_cc n).par (by fun_prop) (by simp +contextual)
structure Loc (k : Space → Space → ℝ) (V : Space → ℝ) : Prop where
  c : Continuous ↿k
  d : Continuous V
  h : ∀ S : Fam, Ng fun s => ∑ i ∈ S s, Ex s.ψ fun X => V (X i) - lp' s.n k (X i)
lemma Loc.add {f g F G} (h : Loc f F) (k : Loc g G) : Loc (fun y x => f y x + g y x) fun a => F a + G a := by
  refine ⟨h.c.add k.c, h.d.add k.d, fun S => ((h.h S).add (k.h S)).cg fun s => ?_⟩
  --> S : Fam;  s : St
  --> ⊢ (∑ i ∈ S s, Ex s.ψ fun X => F (X i) + G (X i) - lp' s.n (fun y x => f y x + g y x) (X i)) = (∑ i ∈ S s, Ex s.ψ fun X => F (X i) - lp' s.n f (X i)) + ∑ i ∈ S s, Ex s.ψ fun X => G (X i) - lp' s.n g (X i)
  have e (y) : lp' s.n (fun y x => f y x + g y x) y = _ := (((lp_hi s.n h.c y).add (lp_hi s.n k.c y)).cg fun _ => add_mul ..).2
  --> e : ∀ (y : Space), lp' s.n (fun y x => f y x + g y x) y = lp' s.n f y + lp' s.n g y
  have := h.d; have := k.d; have := lp_c s.n h.c; have := lp_c s.n k.c
  --> this✝² : Continuous F;  this✝¹ : Continuous G;  this✝ : Continuous (lp' s.n f)
  --> this : Continuous (lp' s.n g)
  simp only [e, ← sum_add_distrib]
  --> ⊢ (∑ x ∈ S s, Ex s.ψ fun X => F (X x) + G (X x) - (lp' s.n f (X x) + lp' s.n g (X x))) = ∑ x ∈ S s, ((Ex s.ψ fun X => F (X x) - lp' s.n f (X x)) + Ex s.ψ fun X => G (X x) - lp' s.n g (X x))
  exact sum_congr rfl fun i _ => (s.cc.E _).eq ((s.cc.E _).add (s.cc.E _)) fun _ => by ring
lemma Loc.mul {f F} (c) (h : Loc f F) : Loc (fun y x => c * f y x) fun a => c * F a := by
  refine ⟨continuous_const.mul h.c, continuous_const.mul h.d, fun S => ((h.h S).mul c).cg fun s => ?_⟩
  --> S : Fam;  s : St
  --> ⊢ (∑ i ∈ S s, Ex s.ψ fun X => c * F (X i) - lp' s.n (fun y x => c * f y x) (X i)) = c * ∑ i ∈ S s, Ex s.ψ fun X => F (X i) - lp' s.n f (X i)
  simp only [Ex, lp', mul_assoc, integral_const_mul, ← mul_sub, mul_sum]
lemma Loc.sum {ι} {s : Finset ι} {f : ι → Space → Space → ℝ} {F : ι → Space → ℝ} (h : ∀ i ∈ s, Loc (f i) (F i)) :
    Loc (fun y x => ∑ i ∈ s, f i y x) fun a => ∑ i ∈ s, F i a := by
  simpa only [Finset.sum_fn] using sum_ind2 Loc ⟨continuous_const, continuous_const, by simp [Ex, lp', Ng.zero]⟩ Loc.add h
lemma Loc.cg {f g : Space → Space → ℝ} {F G : Space → ℝ} (h : Loc f F) (a : ∀ y x, g y x = f y x) (b : ∀ x, G x = F x) : Loc g G := by rwa [funext₂ a, funext b]
lemma Loc.atom {a} (p : 0 < a) (t) (m : ℤ) : Loc (fun y x => WW a t (y - x) (-ph m x)) fun y => rexp (-a * (m * qq) ^ 2 - t * (m * qq)) * cos (ph m y) := by
  have c : Continuous ↿fun y x => WW a t (y - x) (-ph m x) := by unfold WW; /-> ⊢ Continuous ↿fun y x => rexp (t ^ 2 / (4 * a)) * (gs a (y - x) * cos (π * t / a * (y - x).ofLp 0 + -ph m x)) -/ fun_prop
  refine ⟨c, by fun_prop, fun S => ((df_ng p).mul (rexp (t ^ 2 / (4 * a)) / rho)).le fun s => ?_⟩
  --> S : Fam;  s : St
  --> ⊢ |∑ i ∈ S s, Ex s.ψ fun X => … * cos (ph m (X i)) - lp' s.n (fun y x => WW a t (y - x) (-ph m x)) (X i)| ≤ rexp (t ^ 2 / (4 * a)) / rho * ∑ i, s.df a i
  grw [abs_sum_le_sum_abs, sum_le_univ_sum_of_nonneg fun _ => abs_nonneg _, mul_sum]
  --> ⊢ ∑ x, |Ex s.ψ fun X => … * cos (ph m (X x)) - lp' s.n … (X x)| ≤ ∑ i, rexp (t ^ 2 / (4 * a)) / rho * s.df a i
  have ab {X : Type} [MeasureSpace X] {f g : X → ℝ} {v w} (h : HI volume f v) (k : HI volume g w) (e : ∀ x, |f x| ≤ g x) : |v| ≤ w := by
    rw [← h.2, ← k.2]; /-> ⊢ |∫ (x : X), f x| ≤ ∫ (x : X), g x -/ exact norm_integral_le_of_norm_le (f := f) k.1 (.of_forall e)
  have := lp_c s.n c
  --> this : Continuous (lp' s.n fun y x => WW a t (y - x) (-ph m x))
  refine sum_le_sum fun i _ => ab (s.cc.E _) ((s.df_hi p i).mul _) fun X => ?_
  --> i : Fin (s.n ^ 3);  x✝ : i ∈ univ;  X : Cf (s.n ^ 3)
  --> ⊢ |(… * cos (ph m (X i)) - lp' s.n … (X i)) * s.ψ X ^ 2| ≤ rexp (t ^ 2 / (4 * a)) / rho * ((rho - pot (bg s.n) (gs a) (X i)) * s.ψ X ^ 2)
  rw [abs_mul, abs_sq, ← mul_assoc (_ / _)]; gcongr ?_ * _
  --> ⊢ |… - …| ≤ rexp (t ^ 2 / (4 * a)) / rho * (rho - pot (bg s.n) (gs a) (X i))
  generalize X i = y
  --> y : Space
  --> ⊢ |… * cos (ph m y) - lp' s.n … y| ≤ rexp (t ^ 2 / (4 * a)) / rho * (rho - pot (bg s.n) (gs a) y)
  have I : HI volume (fun x => WW a t (y - x) (-ph m x)) (rexp (-a * (m * qq) ^ 2 - t * (m * qq)) * cos (ph m y)) := by
    refine ((HI.mul (rexp (t ^ 2 / (4 * a))) ⟨int_cos ((gs_int p).comp_sub_right y) (by fun_prop), GI1 p y (-(t / (2 * a) + m * qq) • e0) (π * t / a * y 0)⟩).cg fun x => ?_).val ?_
    --> x : Space
    --> ⊢ WW a t (y - x) (-ph m x) = rexp (t ^ 2 / (4 * a)) * (gs a (x - y) * cos (2 * π * ⟪x, -(t / (2 * a) + ↑m * qq) • e0⟫ + π * t / a * y.ofLp 0))
    · rw [WW, gs_comm, ph]; vec; rw [in_e0, PiLp.sub_apply]; /-> ⊢ rexp (t ^ 2 / (4 * a)) * (gs a (x - y) * cos (π * t / a * (y.ofLp 0 - x.ofLp 0) + -(2 * π * (↑m * qq) * x.ofLp 0))) = rexp (t ^ 2 / (4 * a)) * (gs a (x - y) * cos (2 * π * (-(t / (2 * a) + ↑m * qq) * x.ofLp 0) + π * t / a * y.ofLp 0)) -/ ring_nf
    --> ⊢ … * cos (ph m y) = rexp (t ^ 2 / (4 * a)) * (rexp (-a * ‖-(t / (2 * a) + ↑m * qq) • e0‖ ^ 2) * cos (2 * π * ⟪y, -(t / (2 * a) + ↑m * qq) • e0⟫ + π * t / a * y.ofLp 0))
    · rw [← mul_assoc (rexp _), ← exp_add, ← cos_neg, ph]; vec; rw [in_e0, e0_norm]; /-> ⊢ rexp (-a * (↑m ^ 2 * qq ^ 2) - t * (↑m * qq)) * cos (-(2 * π * (↑m * qq) * y.ofLp 0)) = rexp (t ^ 2 / (4 * a) + -a * ((t / (2 * a) + ↑m * qq) ^ 2 * 1 ^ 2)) * cos (2 * π * (-(t / (2 * a) + ↑m * qq) * y.ofLp 0) + π * t / a * y.ofLp 0) -/ congr 2 <;> field_simp <;> ring
  refine ab (I.sub (lp_hi s.n c y)) (.mul _ ((((gs_hi p y).mulr rho).val (one_mul _).symm).sub ((gs_bc p).phi (bg_hi _).1 y))) fun x => ?_
  --> x : Space
  --> ⊢ |WW a t (y - x) (-ph m x) - WW a t (y - x) (-ph m x) * chi s.n x| ≤ rexp (t ^ 2 / (4 * a)) / rho * (gs a (y - x) * rho - gs a (y - x) * bg s.n x)
  have := gs_nn a (y - x); have := rho0; have k := sub_nonneg.2 (chi_le1 s.n x)
  --> this✝ : 0 ≤ gs a (y - x);  this : 0 < rho;  k : 0 ≤ 1 - chi s.n x
  rw [← mul_one_sub, WW, abs_mul, abs_mul, abs_mul, abs_exp, abs_of_nonneg k, abs_of_nonneg (gs_nn ..)]
  --> ⊢ rexp (t ^ 2 / (4 * a)) * (gs a (y - x) * |cos (π * t / a * (y - x).ofLp 0 + -ph m x)|) * (1 - chi s.n x) ≤ …
  grw [abs_cos_le_one, ← chi_ge, bg]; refine le_of_eq ?_; /-> ⊢ rexp (t ^ 2 / (4 * a)) * (gs a (y - x) * 1) * (1 - ind 0 (↑s.n * ell) x) = rexp (t ^ 2 / (4 * a)) / rho * (gs a (y - x) * rho - gs a (y - x) * (rho * ind 0 (↑s.n * ell) x)) -/ field_simp

structure PS (r : ℝ) (f : ℝ → ℝ) (c : ℕ → ℝ) (B : ℝ) : Prop where
  h : ∀ u, HasSum (fun i => c i * u ^ i) (f u)
  b : ∃ (m : ℕ → ℝ), (∀ i, |c i * r ^ i| ≤ m i) ∧ HasSum m B
section
variable {r B C : ℝ} {f g : ℝ → ℝ} {c d : ℕ → ℝ}
lemma PS.smul (a) (h : PS r f c B) : PS r (fun u => a * f u) (fun i => a * c i) (|a| * B) := by
  obtain ⟨h, m, k, l⟩ := h
  --> h : ∀ (u : ℝ), HasSum (fun i => c i * u ^ i) (f u);  m : ℕ → ℝ;  k : ∀ (i : ℕ), |c i * r ^ i| ≤ m i
  --> l : HasSum m B
  exact ⟨fun u => by simpa only [mul_assoc] using (h u).mul_left a, _, fun i => by grw [mul_assoc, abs_mul, k], l.mul_left _⟩
lemma PS.sum {s : Finset ℕ} {f : ℕ → ℝ → ℝ} {c : ℕ → ℕ → ℝ} {B : ℕ → ℝ} (h : ∀ j ∈ s, PS r (f j) (c j) (B j)) :
    PS r (fun u => ∑ j ∈ s, f j u) (fun i => ∑ j ∈ s, c j i) (∑ j ∈ s, B j) := by
  choose! m k l using fun j hj => (h j hj).b
  --> m : ℕ → ℕ → ℝ;  k : ∀ j ∈ s, ∀ (i : ℕ), |c j i * r ^ i| ≤ m j i;  l : ∀ j ∈ s, HasSum (m j) (B j)
  refine ⟨fun u => by simpa only [sum_mul] using hasSum_sum fun j hj => (h j hj).h u, _, fun i => ?_, hasSum_sum l⟩
  --> i : ℕ  ⊢ |(∑ j ∈ s, c j i) * r ^ i| ≤ ∑ i_1 ∈ s, m i_1 i
  grw [sum_mul, abs_sum_le_sum_abs]; /-> ⊢ ∑ i_1 ∈ s, |c i_1 i * r ^ i| ≤ ∑ i_1 ∈ s, m i_1 i -/ exact sum_le_sum fun j hj => k j hj i
lemma PS.cg (h : PS r f c B) (a : ∀ u, g u = f u) (b : ∀ i, d i = c i) (e : C = B) : PS r g d C := by rwa [funext a, funext b, e]
def cv (c d : ℕ → ℝ) (n : ℕ) : ℝ := ∑ k ∈ range (n + 1), c k * d (n - k)
lemma PS.mul (h : PS r f c B) (k : PS r g d C) : PS r (fun u => f u * g u) (cv c d) (B * C) := by
  have H {c d : ℕ → ℝ} {a b} (h : HasSum c a) (k : HasSum d b) : HasSum (cv c d) (a * b) := by
    rw [← h.tsum_eq, ← k.tsum_eq]; /-> ⊢ HasSum (cv c d) ((∑' (b : ℕ), c b) * ∑' (b : ℕ), d b) -/ exact hasSum_sum_range_mul_of_summable_norm h.summable.norm k.summable.norm
  have e (u : ℝ) (i) : cv c d i * u ^ i = cv (fun i => c i * u ^ i) (fun i => d i * u ^ i) i := by
    rw [cv, sum_mul]; refine sum_congr rfl fun k hk => ?_
    --> k : ℕ;  hk : k ∈ range (i + 1)
    --> ⊢ c k * d (i - k) * u ^ i = (fun i => c i * u ^ i) k * (fun i => d i * u ^ i) (i - k)
    rw [← pow_mul_pow_sub u (mem_range_succ_iff.1 hk)]; /-> ⊢ c k * d (i - k) * (u ^ k * u ^ (i - k)) = (fun i => c i * u ^ i) k * (fun i => d i * u ^ i) (i - k) -/ ring
  obtain ⟨h, m, m1, m2⟩ := h; obtain ⟨k, n, n1, n2⟩ := k
  --> h : ∀ (u : ℝ), HasSum (fun i => c i * u ^ i) (f u);  m : ℕ → ℝ;  m1 : ∀ (i : ℕ), |c i * r ^ i| ≤ m i
  --> m2 : HasSum m B;  k : ∀ (u : ℝ), HasSum (fun i => d i * u ^ i) (g u);  n : ℕ → ℝ
  --> n1 : ∀ (i : ℕ), |d i * r ^ i| ≤ n i;  n2 : HasSum n C
  refine ⟨fun u => by simpa only [e] using H (h u) (k u), _, fun i => ?_, H m2 n2⟩
  --> i : ℕ  ⊢ |cv c d i * r ^ i| ≤ cv m n i
  grw [e, cv, abs_sum_le_sum_abs]; refine sum_le_sum fun k _ => ?_
  --> k : ℕ;  x✝ : k ∈ range (i + 1)  ⊢ |c k * r ^ k * (d (i - k) * r ^ (i - k))| ≤ m k * n (i - k)
  rw [abs_mul]; /-> ⊢ |c k * r ^ k| * |d (i - k) * r ^ (i - k)| ≤ m k * n (i - k) -/ exact mul_le_mul (m1 _) (n1 _) (abs_nonneg _) ((abs_nonneg _).trans (m1 _))
def ec (b : ℝ) (i : ℕ) : ℝ := b ^ i * (1 / (i.factorial : ℝ))
lemma ec_sum (b u) : HasSum (fun i => ec b i * u ^ i) (rexp (b * u)) := by
  rw [Real.exp_eq_exp_ℝ]; /-> ⊢ HasSum (fun i => ec b i * u ^ i) (NormedSpace.exp (b * u)) -/ exact (NormedSpace.expSeries_div_hasSum_exp (b * u)).congr_fun fun i => by rw [ec]; /-> i : ℕ  ⊢ b ^ i * (1 / ↑i.factorial) * u ^ i = (b * u) ^ i / ↑i.factorial -/ ring
lemma PS.exp (h : 0 ≤ r) (b) : PS r (fun u => rexp (b * u)) (ec b) (rexp (|b| * r)) :=
  ⟨ec_sum b, fun i => ec |b| i * r ^ i, fun i => by simp [ec, abs_of_nonneg h], ec_sum _ _⟩
def ev2 (c : ℕ → ℝ) (i : ℕ) : ℝ := if i % 2 = 0 then c (i / 2) else 0
lemma PS.exp2 (b) : PS r (fun u => rexp (b * u ^ 2)) (ev2 (ec b)) (rexp (|b| * r ^ 2)) := by
  have H (b u : ℝ) : HasSum (fun i => ev2 (ec b) i * u ^ i) (rexp (b * u ^ 2)) := by
    rw [← add_zero (rexp _)]
    --> ⊢ HasSum (fun i => ev2 (ec b) i * u ^ i) (rexp (b * u ^ 2) + 0)
    exact HasSum.even_add_odd (by simpa [ev2, pow_mul] using ec_sum b (u ^ 2)) (by simp [ev2])
  exact ⟨H b, _, fun i => by unfold ev2; split_ifs with h <;> simp [ec]; rw [(Nat.even_iff.2 h).pow_abs], H _ _⟩
lemma PS.lin (a b) : PS r (fun u => a + b * u) (fun i => (if i = 0 then a else 0) + if i = 1 then b else 0) (|a| + |b * r|) :=
  ⟨fun u => ((hasSum_ite_eq 0 a).add (hasSum_ite_eq 1 (b * u))).congr_fun (by rintro (_ | _ | i) <;> simp), _,
    by rintro (_ | _ | i) <;> simp, (hasSum_ite_eq 0 |a|).add (hasSum_ite_eq 1 |b * r|)⟩
def pv (n : ℕ) (c : ℕ → ℝ) (u : ℝ) : ℝ := ∑ i ∈ range n, c i * u ^ i
lemma PS.err (h : PS r f c B) (r1 : 1 ≤ r) (n) {u} (hu : |u| ≤ 1) : |f u - pv n c u| ≤ B / r ^ n ∧ |pv n c u| ≤ B := by
  obtain ⟨h, m, k, l⟩ := h
  --> h : ∀ (u : ℝ), HasSum (fun i => c i * u ^ i) (f u);  m : ℕ → ℝ;  k : ∀ (i : ℕ), |c i * r ^ i| ≤ m i
  --> l : HasSum m B
  have m0 (i) := (abs_nonneg _).trans (k i)
  --> m0 : ∀ (i : ℕ), 0 ≤ m i
  have e (i n) : |c (i + n) * u ^ (i + n)| ≤ m (i + n) / r ^ n := by
    grw [le_div_iff₀ (by positivity), ← k, abs_mul, abs_mul, abs_pow, hu, one_pow, mul_one, ← le_abs_self (r ^ _)]
    --> ⊢ |c (i + n)| * r ^ n ≤ |c (i + n)| * r ^ (i + n)
    gcongr; /-> ⊢ n ≤ i + n -/ omega
  constructor
  --> ⊢ |f u - pv n c u| ≤ B / r ^ n
  · refine (((hasSum_nat_add_iff' n).2 (h u)).norm_le_of_bounded (((hasSum_nat_add_iff' n).2 l).div_const _) (e · n)).trans ?_
    --> ⊢ (B - ∑ i ∈ range n, m i) / r ^ n ≤ B / r ^ n
    gcongr; /-> ⊢ B - ∑ i ∈ range n, m i ≤ B -/ exact sub_le_self _ (sum_nonneg fun _ _ => m0 _)
  --> ⊢ |pv n c u| ≤ B
  · grw [pv, abs_sum_le_sum_abs, ← sum_le_hasSum (range n) (fun _ _ => m0 _) l]
    --> ⊢ ∑ i ∈ range n, |c i * u ^ i| ≤ ∑ i ∈ range n, m i
    exact sum_le_sum fun i _ => by simpa using e i 0
end
def mix (θ : ℝ) (f : ℕ → ℝ) (k : ℕ) : ℝ := (1 - θ) * f k + θ * f (k + 1)
def nd (S k : ℕ) : ℝ := 2 * (k : ℝ) / S - 1
def dl (S i : ℕ) : ℝ := ((i : ℝ) / S) ^ 2 / 2
structure Cl (S k : ℕ) (θ : ℝ) : Prop where
  k : k < S
  a : 0 ≤ θ
  b : 0 ≤ 1 - θ
section
variable {S k l : ℕ} {θ ϑ : ℝ}
lemma nd_le (h : k ≤ S) : |nd S k| ≤ 1 := by
  have : (k : ℝ) / S ≤ 1 := div_le_one_of_le₀ (by simpa) (by simp)
  have : 0 ≤ (k : ℝ) / S := by positivity
  rw [nd, abs_le, mul_div_assoc]; /-> ⊢ -1 ≤ 2 * (↑k / ↑S) - 1 ∧ 2 * (↑k / ↑S) - 1 ≤ 1 -/ constructor <;> linarith
lemma Cl.ge (h : Cl S k θ) {f : ℕ → ℝ} {a} (e : ∀ k < S + 1, a ≤ f k) : a ≤ mix θ f k := by
  obtain ⟨_, _, _⟩ := h
  --> k✝ : k < S;  a✝ : 0 ≤ θ;  b✝ : 0 ≤ 1 - θ
  grw [mix, ← e k (by omega), ← e (k + 1) (by omega)]; /-> ⊢ a ≤ (1 - θ) * a + θ * a -/ linarith
lemma Cl.le1 (h : Cl S k θ) (i : ℕ) : |mix θ (nd S · ^ i) k| ≤ 1 := by
  obtain ⟨h, a, b⟩ := h
  --> h : k < S;  a : 0 ≤ θ;  b : 0 ≤ 1 - θ
  grw [mix, abs_add_le, abs_mul, abs_mul, abs_pow, abs_pow, nd_le h.le, nd_le h]; /-> ⊢ |1 - θ| * 1 ^ i + |θ| * 1 ^ i ≤ 1 -/ simp [abs_of_nonneg, a, abs_of_nonneg b]
lemma Cl.le (h : Cl S k θ) : |mix θ (nd S) k| ≤ 1 := by simpa using h.le1 1
lemma Cl.pow (h : Cl S k θ) (i : ℕ) : |mix θ (nd S) k ^ i - mix θ (nd S · ^ i) k| ≤ dl S i := by
  induction i with
  --> ⊢ |mix θ (nd S) k ^ 0 - mix θ (fun x => nd S x ^ 0) k| ≤ dl S 0
  | zero => simp [mix, dl]
  | succ i ih =>
    --> ih : |mix θ (nd S) k ^ i - mix θ (fun x => nd S x ^ i) k| ≤ dl S i
    --> ⊢ |mix θ (nd S) k ^ (i + 1) - mix θ (fun x => nd S x ^ (i + 1)) k| ≤ dl S (i + 1)
    have d : |nd S (k + 1) - nd S k| = 2 / S := by rw [show nd S (k + 1) - nd S k = 2 / S by simp [nd]; ring, abs_of_nonneg (by positivity)]
    have t : |θ * (1 - θ)| ≤ 1 / 4 := by rw [abs_of_nonneg (mul_nonneg h.a h.b)]; /-> ⊢ θ * (1 - θ) ≤ 1 / 4 -/ nlinarith [sq_nonneg (2 * θ - 1)]
    rw [show mix θ (nd S) k ^ (i + 1) - mix θ (nd S · ^ (i + 1)) k = mix θ (nd S) k * (mix θ (nd S) k ^ i - mix θ (nd S · ^ i) k) -
      (nd S (k + 1) - nd S k) * ((nd S (k + 1) ^ i - nd S k ^ i) * (θ * (1 - θ))) by simp only [mix, pow_succ]; generalize (_ + _ : ℝ) ^ i = z; /-> z : ℝ  ⊢ z * ((1 - θ) * nd S k + θ * nd S (k + 1)) - ((1 - θ) * (nd S k ^ i * nd S k) + θ * (nd S (k + 1) ^ i * nd S (k + 1))) = ((1 - θ) * nd S k + θ * nd S (k + 1)) * (z - ((1 - θ) * nd S k ^ i + θ * nd S (k + 1) ^ i)) - … -/ ring]
    --> ⊢ |mix θ (nd S) k * (mix θ (nd S) k ^ i - mix θ (fun x => nd S x ^ i) k) - (nd S (k + 1) - nd S k) * ((nd S (k + 1) ^ i - nd S k ^ i) * (θ * (1 - θ)))| ≤ dl S (i + 1)
    grw [abs_sub, abs_mul, abs_mul, abs_mul, h.le, ih, t, abs_pow_sub_pow_le, d, max_le (nd_le h.k) (nd_le h.k.le)]
    --> ⊢ 1 * dl S i + 2 / ↑S * (2 / ↑S * ↑i * 1 ^ (i - 1) * (1 / 4)) ≤ dl S (i + 1)
    simp only [dl, one_pow, div_eq_mul_inv]; push_cast; /-> ⊢ 1 * ((↑i * (↑S)⁻¹) ^ 2 * 2⁻¹) + 2 * (↑S)⁻¹ * (2 * (↑S)⁻¹ * ↑i * 1 * (1 * 4⁻¹)) ≤ ((↑i + 1) * (↑S)⁻¹) ^ 2 * 2⁻¹ -/ linarith [sq_nonneg (S : ℝ)⁻¹]
lemma Cl.pv (h : Cl S k θ) (n c) : |pv n c (mix θ (nd S) k) - mix θ (fun k => pv n c (nd S k)) k| ≤ ∑ i ∈ range n, |c i| * dl S i := by
  grw [← h.pow]; simp only [← abs_mul]; grw [← abs_sum_le_sum_abs]
  --> ⊢ … ≤ |∑ i ∈ range n, c i * (mix θ (nd S) k ^ i - mix θ (fun x => nd S x ^ i) k)|
  refine (congrArg _ ?_).le
  --> ⊢ _root_.pv n c (mix θ (nd S) k) - mix θ (fun k => _root_.pv n c (nd S k)) k = ∑ i ∈ range n, c i * (mix θ (nd S) k ^ i - mix θ (fun x => nd S x ^ i) k)
  generalize mix θ (nd S) k = u
  --> u : ℝ  ⊢ _root_.pv n c u - … = ∑ i ∈ range n, c i * (u ^ i - mix θ (fun x => nd S x ^ i) k)
  simp only [mix, _root_.pv, mul_sum, ← sum_add_distrib, ← sum_sub_distrib]; congr! 1; /-> a✝ : x✝ ∈ range n  ⊢ c x✝ * u ^ x✝ - ((1 - θ) * (c x✝ * nd S k ^ x✝) + θ * (c x✝ * nd S (k + 1) ^ x✝)) = c x✝ * (u ^ x✝ - ((1 - θ) * nd S k ^ x✝ + θ * nd S (k + 1) ^ x✝)) -/ ring
def pv2 (n m : ℕ) (c : ℕ → ℕ → ℝ) (u v : ℝ) : ℝ := pv m (fun j => pv n (c · j) u) v
lemma Cl.pv2 (h : Cl S k θ) (g : Cl S l ϑ) (n m c) : |pv2 n m c (mix θ (nd S) k) (mix ϑ (nd S) l) - mix θ (fun k => mix ϑ (fun l => pv2 n m c (nd S k) (nd S l)) l) k| ≤
    ∑ j ∈ range m, ∑ i ∈ range n, |c i j| * (dl S i + dl S j) := by
  have e (i j) : |(mix θ (nd S) k ^ i - mix θ (nd S · ^ i) k) * mix ϑ (nd S) l ^ j + mix θ (nd S · ^ i) k * (mix ϑ (nd S) l ^ j - mix ϑ (nd S · ^ j) l)| ≤ dl S i + dl S j := by
    grw [abs_add_le, abs_mul, abs_mul, abs_pow, g.le, h.le1, h.pow, g.pow]; /-> ⊢ dl S i * 1 ^ j + 1 * dl S j ≤ dl S i + dl S j -/ simp
  grw [← e]; simp only [← abs_mul]; grw [← abs_sum_le_sum_abs, ← abs_sum_le_sum_abs]
  --> ⊢ … ≤ |∑ i ∈ range m, ∑ i_1 ∈ range n, c i_1 i * ((mix θ (nd S) k ^ i_1 - mix θ (fun x => nd S x ^ i_1) k) * mix ϑ (nd S) l ^ i + mix θ (fun x => nd S x ^ i_1) k * (mix ϑ (nd S) l ^ i - mix ϑ (fun x => nd S x ^ i) l))|
  refine (congrArg _ ?_).le
  --> ⊢ _root_.pv2 n m c (mix θ (nd S) k) (mix ϑ (nd S) l) - mix θ (fun k => mix ϑ (fun l => _root_.pv2 n m c (nd S k) (nd S l)) l) k = ∑ i ∈ range m, ∑ i_1 ∈ range n, c i_1 i * ((mix θ (nd S) k ^ i_1 - mix θ (fun x => nd S x ^ i_1) k) * mix ϑ (nd S) l ^ i + mix θ (fun x => nd S x ^ i_1) k * (mix ϑ (nd S) l ^ i - mix ϑ (fun x => nd S x ^ i) l))
  generalize mix θ (nd S) k = u; generalize mix ϑ (nd S) l = v
  --> u v : ℝ
  --> ⊢ _root_.pv2 n m c u v - … = ∑ i ∈ range m, ∑ i_1 ∈ range n, c i_1 i * ((u ^ i_1 - mix θ (fun x => nd S x ^ i_1) k) * v ^ i + mix θ (fun x => nd S x ^ i_1) k * (v ^ i - mix ϑ (fun x => nd S x ^ i) l))
  simp only [mix, _root_.pv2, _root_.pv, mul_sum, sum_mul, ← sum_add_distrib, ← sum_sub_distrib]; congr! 2; /-> a✝¹ : x✝¹ ∈ range m;  a✝ : x✝ ∈ range n  ⊢ (long) -/ ring
lemma Cl.two (h : Cl S k θ) (g : Cl S l ϑ) {r s N} {F G : ℕ → ℝ → ℝ} {c d : ℕ → ℕ → ℝ} {B C : ℕ → ℝ} (r1 : 1 ≤ r) (s1 : 1 ≤ s)
    (hF : ∀ a, PS r (F a) (c a) (B a)) (hG : ∀ a, PS s (G a) (d a) (C a)) (n m) :
    |∑ a ∈ range N, F a (mix θ (nd S) k) * G a (mix ϑ (nd S) l) - mix θ (fun k => mix ϑ (fun l => _root_.pv2 n m (fun i j => ∑ a ∈ range N, c a i * d a j) (nd S k) (nd S l)) l) k| ≤
    (∑ a ∈ range N, B a * C a) * (1 / r ^ n + 1 / s ^ m) + ∑ j ∈ range m, ∑ i ∈ range n, |∑ a ∈ range N, c a i * d a j| * (dl S i + dl S j) := by
  refine (abs_sub_le _ _ _).trans (add_le_add ?_ (h.pv2 g n m _))
  --> ⊢ |… - _root_.pv2 n m … (mix θ (nd S) k) (mix ϑ (nd S) l)| ≤ …
  have hu := h.le; have hv := g.le
  --> hu : |mix θ (nd S) k| ≤ 1;  hv : |mix ϑ (nd S) l| ≤ 1
  generalize mix θ (nd S) k = u at *; generalize mix ϑ (nd S) l = v at *
  --> u : ℝ;  hu : |u| ≤ 1;  v : ℝ;  hv : |v| ≤ 1
  --> ⊢ |∑ a ∈ range N, F a u * G a v - _root_.pv2 n m … u v| ≤ …
  have : _root_.pv2 n m (fun i j => ∑ a ∈ range N, c a i * d a j) u v = ∑ a ∈ range N, _root_.pv n (c a) u * _root_.pv m (d a) v := by
    simp only [_root_.pv2, _root_.pv, mul_sum]; simp only [sum_mul]; rw [sum_comm_cycle]; congr! 3; /-> a✝² : x✝² ∈ range N;  a✝¹ : x✝¹ ∈ range m;  a✝ : x✝ ∈ range n  ⊢ c x✝² x✝ * d x✝² x✝¹ * u ^ x✝ * v ^ x✝¹ = c x✝² x✝ * u ^ x✝ * (d x✝² x✝¹ * v ^ x✝¹) -/ ring
  grw [this, ← sum_sub_distrib, abs_sum_le_sum_abs, sum_mul]
  --> ⊢ ∑ i ∈ range N, |F i u * G i v - _root_.pv n (c i) u * _root_.pv m (d i) v| ≤ ∑ i ∈ range N, B i * C i * (1 / r ^ n + 1 / s ^ m)
  refine sum_le_sum fun a _ => ?_
  --> a : ℕ;  x✝ : a ∈ range N
  --> ⊢ |F a u * G a v - _root_.pv n (c a) u * _root_.pv m (d a) v| ≤ B a * C a * (1 / r ^ n + 1 / s ^ m)
  obtain ⟨a1, a2⟩ := (hF a).err r1 n hu
  --> a1 : |F a u - _root_.pv n (c a) u| ≤ B a / r ^ n;  a2 : |_root_.pv n (c a) u| ≤ B a
  have a3 := ((hG a).err s1 m hv).1
  --> a3 : |G a v - _root_.pv m (d a) v| ≤ C a / s ^ m
  have a4 : |G a v| ≤ C a := by simpa [_root_.pv] using ((hG a).err s1 0 hv).1
  have := (abs_nonneg _).trans a2; have := (abs_nonneg _).trans a4
  --> this✝ : 0 ≤ B a;  this : 0 ≤ C a
  grw [show ∀ a b c d : ℝ, a * b - c * d = (a - c) * b + c * (b - d) from fun _ _ _ _ => by ring, abs_add_le, abs_mul, abs_mul, a1, a2, a3, a4]
  --> ⊢ B a / r ^ n * C a + B a * (C a / s ^ m) ≤ B a * C a * (1 / r ^ n + 1 / s ^ m)
  exact le_of_eq (by ring)
end
lemma locate (e : ℕ → ℝ) {x n} (a : e 0 ≤ x) (b : x < e n) : ∃ k < n, e k ≤ x ∧ x < e (k + 1) := by
  induction n with
  | zero => linarith
  | succ n ih => by_cases h : x < e n; grind; exact ⟨n, by grind⟩
def ctr (e : ℕ → ℝ) (k : ℕ) : ℝ := (e (k + 1) + e k) / 2
def hw (e : ℕ → ℝ) (k : ℕ) : ℝ := (e (k + 1) - e k) / 2
def pt (e : ℕ → ℝ) (X S k : ℕ) : ℝ := ctr e X + hw e X * nd S k
lemma mix_pt (e X S k θ) : mix θ (pt e X S) k = ctr e X + hw e X * mix θ (nd S) k := by simp only [mix, pt]; /-> ⊢ (1 - θ) * (ctr e X + hw e X * nd S k) + θ * (ctr e X + hw e X * nd S (k + 1)) = ctr e X + hw e X * ((1 - θ) * nd S k + θ * nd S (k + 1)) -/ ring
lemma locate2 {e : ℕ → ℝ} {x X S} (p : 0 < S) (h : e X ≤ x ∧ x < e (X + 1)) : ∃ k < S, pt e X S k ≤ x ∧ x < pt e X S (k + 1) := by
  apply locate <;> simp [pt, nd, p.ne', ctr, hw, -add_neg_le_iff_le_add] <;> linarith
def th (e : ℕ → ℝ) (k : ℕ) (x : ℝ) : ℝ := (x - e k) / (e (k + 1) - e k)
lemma th_cl {e : ℕ → ℝ} {x k S} (p : k < S) (h : e k ≤ x ∧ x < e (k + 1)) : Cl S k (th e k x) ∧ mix (th e k x) e k = x := by
  have : 0 < e (k + 1) - e k := by linarith
  exact ⟨⟨p, div_nonneg (by linarith) this.le, sub_nonneg.2 ((div_le_one this).2 (by linarith))⟩, by rw [mix, th]; field_simp; /-> ⊢ e k * (e (k + 1) - e k - (x - e k)) + (x - e k) * e (k + 1) = x * (e (k + 1) - e k) -/ ring⟩
def pl (p : ℕ) (x : ℝ) : ℝ := if p = 0 then 1 else x
def co1 (n : ℕ) (a c : ℕ → ℝ) (p : ℕ → ℕ) (e : ℕ → ℝ) (X d : ℕ) : ℝ :=
  ∑ i ∈ range n, c i * rexp (-a i * ctr e X) * (ec (-a i * hw e X) d * pl (p i) (ctr e X - d / a i))
def Chk (n : ℕ) (a c : ℕ → ℝ) (p : ℕ → ℕ) (o nb : ℕ) (e : ℕ → ℝ) (d : ℕ) : Prop :=
  o < n ∧ p o = 0 ∧ e 0 ≤ 0 ∧ 0 < e nb ∧ (∀ i < n, i = o ∨ a o + 1 / e nb ≤ a i ∧ 0 < a i) ∧
  ∑ i ∈ range n, |c i| * (rexp (-a i * e nb) * pl (p i) (e nb)) ≤ 2 * (c o * rexp (-a o * e nb)) ∧
  ∀ X < nb, ∀ k < 2001, (∑ i ∈ range n, |c i * rexp (-a i * ctr e X)| * (pl (p i) (|ctr e X| + |hw e X * 8|) * rexp (|-a i * hw e X| * 8))) / 8 ^ d +
    ∑ i ∈ range d, |co1 n a c p e X i| * dl 2000 i ≤ pv d (co1 n a c p e X) (nd 2000 k)
lemma Chk.pos {n a c p o nb e d} (h : Chk n a c p o nb e d) {K} (hK : 0 ≤ K) : 0 ≤ ∑ i ∈ range n, c i * (rexp (-a i * K) * pl (p i) K) := by
  obtain ⟨h1, h2, h3, h4, h5, h6, h7⟩ := h
  --> h1 : o < n;  h2 : p o = 0;  h3 : e 0 ≤ 0;  h4 : 0 < e nb
  --> h5 : ∀ i < n, i = o ∨ a o + 1 / e nb ≤ a i ∧ 0 < a i
  --> h6 : ∑ i ∈ range n, |c i| * (rexp (-a i * e nb) * pl (p i) (e nb)) ≤ 2 * (c o * rexp (-a o * e nb))
  --> h7 : ∀ X < nb, ∀ k < 2001, (∑ i ∈ range n, |c i * rexp (-a i * ctr e X)| * (pl (p i) (|ctr e X| + |hw e X * 8|) * rexp (|-a i * hw e X| * 8))) / 8 ^ d + ∑ i ∈ range d, |co1 n a c p e X i| * dl 2000 i ≤ pv d (co1 n a c p e X) (nd 2000 k)
  rcases lt_or_ge K (e nb) with l | l
  --> l : K < e nb
  · obtain ⟨X, hX, l⟩ := locate e (h3.trans hK) l
    --> X : ℕ;  hX : X < nb;  l : e X ≤ K ∧ K < e (X + 1)
    obtain ⟨k, hk, l⟩ := locate2 (S := 2000) (by simp) l
    --> k : ℕ;  hk : k < 2000;  l : pt e X 2000 k ≤ K ∧ K < pt e X 2000 (k + 1)
    obtain ⟨cl, eq⟩ := th_cl hk l
    --> cl : Cl 2000 k (th (pt e X 2000) k K);  eq : mix (th (pt e X 2000) k K) (pt e X 2000) k = K
    have P := PS.sum (r := 8) (s := range n) fun i hi => PS.smul (c i * rexp (-a i * ctr e X))
      (f := fun u => pl (p i) (ctr e X + hw e X * u) * rexp (-a i * hw e X * u)) (c := fun d => ec (-a i * hw e X) d * pl (p i) (ctr e X - d / a i))
      (B := pl (p i) (|ctr e X| + |hw e X * 8|) * rexp (|-a i * hw e X| * 8)) (by
        --> i : ℕ;  hi : i ∈ range n
        --> ⊢ PS 8 (fun u => pl (p i) (ctr e X + hw e X * u) * rexp (-a i * hw e X * u)) (fun d => ec (-a i * hw e X) d * pl (p i) (ctr e X - ↑d / a i)) (pl (p i) (|ctr e X| + |hw e X * 8|) * rexp (|-a i * hw e X| * 8))
        have := PS.exp (r := 8) (by simp) (-a i * hw e X)
        --> this : PS 8 (fun u => rexp (-a i * hw e X * u)) (ec (-a i * hw e X)) (rexp (|-a i * hw e X| * 8))
        unfold pl; split_ifs with z; /-> z : p i = 0  ⊢ PS 8 (fun u => 1 * rexp (-a i * hw e X * u)) (fun d => ec (-a i * hw e X) d * 1) (1 * rexp (|-a i * hw e X| * 8)) -/ simpa using this
        --> z : ¬p i = 0
        --> ⊢ PS 8 (fun u => (ctr e X + hw e X * u) * rexp (-a i * hw e X * u)) (fun d => ec (-a i * hw e X) d * (ctr e X - ↑d / a i)) ((|ctr e X| + |hw e X * 8|) * rexp (|-a i * hw e X| * 8))
        have a0 : 0 < a i := by grind
        refine ((PS.lin _ _).mul this).cg (fun _ => rfl) ?_ rfl
        --> ⊢ ∀ (i_1 : ℕ), ec (-a i * hw e X) i_1 * (ctr e X - ↑i_1 / a i) = cv (fun i => (if i = 0 then ctr e X else 0) + if i = 1 then hw e X else 0) (ec (-a i * hw e X)) i_1
        rintro (_ | d); /-> ⊢ ec (-a i * hw e X) 0 * (ctr e X - ↑0 / a i) = cv … (ec (-a i * hw e X)) 0 -/ simp [cv, ec]
        --> h7 : ∀ X < nb, ∀ k < 2001, … / 8 ^ d✝ + ∑ i ∈ range d✝, |co1 n a c p e X i| * dl 2000 i ≤ pv d✝ (co1 n a c p e X) (nd 2000 k)
        --> ⊢ ec (-a i * hw e X) (d + 1) * (ctr e X - ↑(d + 1) / a i) = cv … (ec (-a i * hw e X)) (d + 1)
        simp [cv, add_mul, sum_add_distrib]; simp [ec, pow_succ, Nat.factorial_succ]; field_simp; /-> ⊢ -(hw e X * (-(a i * hw e X)) ^ d * (a i * ctr e X - (↑d + 1))) = hw e X * (-(a i * hw e X)) ^ d * (-(a i * ctr e X) + (↑d + 1)) -/ ring)
    --> P : PS 8 (fun u => ∑ j ∈ range n, c j * rexp (-a j * ctr e X) * (pl (p j) (ctr e X + hw e X * u) * rexp (-a j * hw e X * u))) (fun i => ∑ j ∈ range n, c j * rexp (-a j * ctr e X) * (ec (-a j * hw e X) i * pl (p j) (ctr e X - ↑i / a j))) (∑ j ∈ range n, |c j * rexp (-a j * ctr e X)| * (pl (p j) (|ctr e X| + |hw e X * 8|) * rexp (|-a j * hw e X| * 8)))
    have a1 := (abs_le.1 (P.err (by simp) d cl.le).1).1
    have a2 := (abs_le.1 (cl.pv d (co1 n a c p e X))).1
    --> a2 : -∑ i ∈ range d, |co1 n a c p e X i| * dl 2000 i ≤ pv d (co1 n a c p e X) (mix (th (pt e X 2000) k K) (nd 2000) k) - mix (th (pt e X 2000) k K) (fun k => pv d (co1 n a c p e X) (nd 2000 k)) k
    have a3 := cl.ge (h7 X hX)
    --> a3 : (∑ i ∈ range n, |c i * rexp (-a i * ctr e X)| * (pl (p i) (|ctr e X| + |hw e X * 8|) * rexp (|-a i * hw e X| * 8))) / 8 ^ d + ∑ i ∈ range d, |co1 n a c p e X i| * dl 2000 i ≤ mix (th (pt e X 2000) k K) (fun k => pv d (co1 n a c p e X) (nd 2000 k)) k
    change _ ≤ _ - pv d (co1 n a c p e X) _ at a1
    --> a1 : -((∑ j ∈ range n, |c j * rexp (-a j * ctr e X)| * (pl (p j) (|ctr e X| + |hw e X * 8|) * rexp (|-a j * hw e X| * 8))) / 8 ^ d) ≤ ∑ j ∈ range n, c j * rexp (-a j * ctr e X) * (pl (p j) (ctr e X + hw e X * mix (th (pt e X 2000) k K) (nd 2000) k) * rexp (-a j * hw e X * mix (th (pt e X 2000) k K) (nd 2000) k)) - pv d (co1 n a c p e X) (mix (th (pt e X 2000) k K) (nd 2000) k)
    generalize th _ _ _ = θ at *
    --> θ : ℝ;  cl : Cl 2000 k θ;  eq : mix θ (pt e X 2000) k = K
    --> a2 : … ≤ pv d (co1 n a c p e X) (mix θ (nd 2000) k) - mix θ … k;  a3 : … ≤ mix θ … k
    --> a1 : … ≤ ∑ j ∈ range n, c j * rexp (-a j * ctr e X) * (pl (p j) (ctr e X + hw e X * mix θ (nd 2000) k) * rexp (-a j * hw e X * mix θ (nd 2000) k)) - pv d (co1 n a c p e X) (mix θ (nd 2000) k)
    subst eq
    --> hK : 0 ≤ mix θ (pt e X 2000) k;  l✝¹ : mix θ (pt e X 2000) k < e nb
    --> l✝ : e X ≤ mix θ (pt e X 2000) k ∧ mix θ (pt e X 2000) k < e (X + 1)
    --> l : pt e X 2000 k ≤ mix θ (pt e X 2000) k ∧ mix θ (pt e X 2000) k < pt e X 2000 (k + 1)
    --> ⊢ 0 ≤ ∑ i ∈ range n, c i * (rexp (-a i * mix θ (pt e X 2000) k) * pl (p i) (mix θ (pt e X 2000) k))
    refine le_trans (by linarith) ((le_sub_iff_add_le.1 a1).trans_eq (sum_congr rfl fun i _ => ?_))
    --> i : ℕ;  x✝ : i ∈ range n
    --> ⊢ c i * rexp (-a i * ctr e X) * (pl (p i) (ctr e X + hw e X * mix θ (nd 2000) k) * rexp (-a i * hw e X * mix θ (nd 2000) k)) = …
    rw [mix_pt, mul_add, exp_add]; /-> ⊢ … = c i * (rexp (-a i * ctr e X) * rexp (-a i * (hw e X * mix θ (nd 2000) k)) * pl (p i) (ctr e X + hw e X * mix θ (nd 2000) k)) -/ ring_nf
  --> l : e nb ≤ K
  have k (i) (hi : i ∈ range n) : |c i * (rexp (-a i * K) * pl (p i) K)| ≤ |c i| * (rexp (-a i * e nb) * pl (p i) (e nb)) * rexp (-a o * (K - e nb)) := by
    rw [abs_mul, abs_mul, abs_exp, mul_assoc, mul_right_comm, ← exp_add]; gcongr _ * ?_
    --> ⊢ rexp (-a i * K) * |pl (p i) K| ≤ rexp (-a i * e nb + -a o * (K - e nb)) * pl (p i) (e nb)
    rcases h5 i (mem_range.1 hi) with rfl | ⟨h, -⟩
    --> h1 : i < n;  h2 : p i = 0;  h5 : ∀ i_1 < n, i_1 = i ∨ a i + 1 / e nb ≤ a i_1 ∧ 0 < a i_1
    --> h6 : ∑ i ∈ range n, |c i| * (rexp (-a i * e nb) * pl (p i) (e nb)) ≤ 2 * (c i * rexp (-a i * e nb))
    --> ⊢ rexp (-a i * K) * |pl (p i) K| ≤ rexp (-a i * e nb + -a i * (K - e nb)) * pl (p i) (e nb)
    · simp [pl, h2]; /-> ⊢ a i * (K - e nb) + a i * e nb ≤ a i * K -/ linarith
    --> h : a o + 1 / e nb ≤ a i
    have l := sub_nonneg.2 l
    --> l : 0 ≤ K - e nb
    grw [show -a i * e nb + -a o * (K - e nb) = -a i * K + (a i - a o) * (K - e nb) by ring, exp_add, mul_assoc]
    --> ⊢ rexp (-a i * K) * |pl (p i) K| ≤ rexp (-a i * K) * (rexp ((a i - a o) * (K - e nb)) * pl (p i) (e nb))
    gcongr _ * ?_
    --> ⊢ |pl (p i) K| ≤ rexp ((a i - a o) * (K - e nb)) * pl (p i) (e nb)
    unfold pl; split_ifs <;> grw [← le_sub_iff_add_le'.2 h, ← add_one_le_exp]
    --> h✝ : p i = 0  ⊢ |1| ≤ (1 / e nb * (K - e nb) + 1) * 1
    · simp; /-> ⊢ 0 ≤ (e nb)⁻¹ * (K - e nb) -/ positivity
    --> h✝ : ¬p i = 0  ⊢ |K| ≤ (1 / e nb * (K - e nb) + 1) * e nb
    · rw [abs_of_nonneg hK]; field_simp; /-> ⊢ K ≤ K - e nb + e nb -/ linarith
  have k2 := single_le_sum (f := fun i => c i * (rexp (-a i * K) * pl (p i) K) + |c i * (rexp (-a i * K) * pl (p i) K)|) (fun i _ => add_abs_nonneg _) (mem_range.2 h1)
  --> k2 : c o * (rexp (-a o * K) * pl (p o) K) + |c o * (rexp (-a o * K) * pl (p o) K)| ≤ ∑ x ∈ range n, (c x * (rexp (-a x * K) * pl (p x) K) + |c x * (rexp (-a x * K) * pl (p x) K)|)
  grw [sum_add_distrib, sum_le_sum k, ← sum_mul, h6, ← le_abs_self, mul_assoc, mul_assoc, ← exp_add, h2, show -a o * e nb + -a o * (K - e nb) = -a o * K by ring, pl, if_pos rfl] at k2
  --> k2 : c o * (rexp (-a o * K) * 1) + c o * (rexp (-a o * K) * 1) ≤ ∑ x ∈ range n, … + 2 * (c o * rexp (-a o * K))
  linarith

def PP (ξ : Space) : ℝ := ξ 1 ^ 2 + ξ 2 ^ 2
lemma nsq (ξ : Space) : ‖ξ‖ ^ 2 = ξ 0 ^ 2 + PP ξ := by simp [EuclideanSpace.norm_sq_eq, PP, Fin.sum_univ_three, add_assoc]
@[simp] lemma PP_sh (ξ m) : PP (ξ + sh m) = PP ξ := by simp [PP, sh]
@[simp] lemma sh_0 (m) : sh m 0 = m * qq := by simp [sh]
lemma cyl (f g : ℝ → ℝ) : ∫ ξ : Space, f (ξ 0) * g (PP ξ) = (∫ x, f x) * (π * ∫ x in Set.Ioi 0, g x) := by
  rw [← (PiLp.volume_preserving_toLp (Fin 3)).integral_comp (MeasurableEquiv.toLp 2 _).measurableEmbedding,
    ← (volume_preserving_piFinSuccAbove (fun _ : Fin 3 => ℝ) 0).symm.integral_comp']
  --> ⊢ ∫ (x : ℝ × (Fin 2 → ℝ)), f ((WithLp.toLp 2 ((MeasurableEquiv.piFinSuccAbove (fun x => ℝ) 0).symm x)).ofLp 0) * g (PP (WithLp.toLp 2 ((MeasurableEquiv.piFinSuccAbove (fun x => ℝ) 0).symm x))) ∂volume = …
  refine (integral_prod_mul f fun y : Fin 2 → ℝ => g (y 0 ^ 2 + y 1 ^ 2)).trans (congrArg _ ?_)
  --> ⊢ ∫ (y : Fin 2 → ℝ), g (y 0 ^ 2 + y 1 ^ 2) ∂volume = π * ∫ (x : ℝ) in Set.Ioi 0, g x
  have := integral_fun_norm_addHaar (volume : Measure (EuclideanSpace ℝ (Fin 2))) fun r => g (r ^ 2)
  --> this : ∫ (x : EuclideanSpace ℝ (Fin 2)), g (‖x‖ ^ 2) = Module.finrank ℝ (EuclideanSpace ℝ (Fin 2)) • volume.real (Metric.ball 0 1) • ∫ (y : ℝ) in Set.Ioi 0, y ^ (Module.finrank ℝ (EuclideanSpace ℝ (Fin 2)) - 1) • g (y ^ 2)
  rw [← (PiLp.volume_preserving_toLp (Fin 2)).integral_comp (MeasurableEquiv.toLp 2 _).measurableEmbedding] at this
  --> this : ∫ (x : Fin 2 → ℝ), g (‖WithLp.toLp 2 x‖ ^ 2) ∂volume = …
  simp [EuclideanSpace.norm_sq_eq, Measure.real, pi_pos.le] at this
  --> this : ∫ (x : Fin 2 → ℝ), g (x 0 ^ 2 + x 1 ^ 2) ∂volume = 2 * (π * ∫ (y : ℝ) in Set.Ioi 0, y * g (y ^ 2))
  rw [this, ← integral_comp_rpow_Ioi g two_ne_zero]
  --> ⊢ 2 * (π * ∫ (y : ℝ) in Set.Ioi 0, y * g (y ^ 2)) = π * ∫ (x : ℝ) in Set.Ioi 0, (|2| * x ^ (2 - 1)) • g (x ^ 2)
  norm_num [mul_assoc, integral_const_mul]; /-> ⊢ 2 * (π * ∫ (y : ℝ) in Set.Ioi 0, y * g (y ^ 2)) = π * (2 * ∫ (a : ℝ) in Set.Ioi 0, a * g (a ^ 2)) -/ ring
def hat (e : ℕ → ℝ) (k a : ℕ) : ℝ → ℝ := (Set.Ico (e k) (e (k + 1))).indicator fun x => if a = 0 then 1 - th e k x else th e k x
lemma hat_bd (e k a x) : 0 ≤ hat e k a x ∧ hat e k a x ≤ 1 := by
  by_cases h : e k ≤ x ∧ x < e (k + 1) <;> simp only [hat, Set.indicator_apply, Set.mem_Ico]
  --> h : e k ≤ x ∧ x < e (k + 1)
  --> ⊢ (0 ≤ if e k ≤ x ∧ x < e (k + 1) then if a = 0 then 1 - th e k x else th e k x else 0) ∧ (if e k ≤ x ∧ x < e (k + 1) then if a = 0 then 1 - th e k x else th e k x else 0) ≤ 1
  · obtain ⟨-, _, _⟩ := (th_cl k.lt_succ_self h).1; /-> a✝ : 0 ≤ th e k x;  b✝ : 0 ≤ 1 - th e k x -/ grind
  --> h : ¬(e k ≤ x ∧ x < e (k + 1))
  --> ⊢ (0 ≤ if e k ≤ x ∧ x < e (k + 1) then if a = 0 then 1 - th e k x else th e k x else 0) ∧ (if e k ≤ x ∧ x < e (k + 1) then if a = 0 then 1 - th e k x else th e k x else 0) ≤ 1
  · simp [h]
lemma hat_int {e : ℕ → ℝ} {k} (h : e k < e (k + 1)) (a) : ∫ x, hat e k a x = hw e k := by
  have := sub_pos.2 h
  --> this : 0 < e (k + 1) - e k
  rw [hat, integral_indicator measurableSet_Ico, integral_Ico_eq_integral_Ioc, ← intervalIntegral.integral_of_le h.le]
  --> ⊢ (∫ (x : ℝ) in e k..e (k + 1), if a = 0 then 1 - th e k x else th e k x) = hw e k
  have : ∫ x in e k..e (k + 1), th e k x = hw e k := by simp [th, hw]; field_simp; /-> ⊢ e (k + 1) ^ 2 - e k ^ 2 - e k * 2 * (e (k + 1) - e k) = (e (k + 1) - e k) ^ 2 -/ ring
  split_ifs
  --> h✝ : a = 0  ⊢ ∫ (x : ℝ) in e k..e (k + 1), 1 - th e k x = hw e k
  · rw [intervalIntegral.integral_sub (by simp) (Continuous.intervalIntegrable (by unfold th; fun_prop) _ _), this]; simp [hw]; /-> ⊢ e (k + 1) - e k - (e (k + 1) - e k) / 2 = (e (k + 1) - e k) / 2 -/ ring
  --> h✝ : ¬a = 0  ⊢ ∫ (x : ℝ) in e k..e (k + 1), th e k x = hw e k
  · exact this
open Numerics (psd)
lemma psd_add {n A B} (h : psd n A) (k : psd n B) : psd n fun i j => A i j + B i j := fun x => by
  simpa only [mul_add, add_mul, sum_add_distrib] using add_nonneg (h x) (k x)
lemma psd_mul {n A} {c : ℝ} (p : 0 ≤ c) (h : psd n A) : psd n fun i j => c * A i j := fun x => by
  simpa only [mul_sum, mul_assoc, mul_left_comm c] using mul_nonneg p (h x)
lemma psd_cg {n} {A B : ℕ → ℕ → ℝ} (h : psd n A) (e : ∀ i j, B i j = A i j) : psd n B := by rwa [funext₂ e]
def Cov (n : ℕ) (M : Space → ℕ → ℕ → ℝ) (U : Space → Prop) (T : ℝ) : Prop := ∃ Γ : ℕ → ℕ → Space → ℝ, (∀ i j, BI (Γ i j)) ∧
  (∀ ξ, psd n (Γ · · ξ)) ∧ HI volume (fun ξ => ∑ i ∈ range n, Γ i i ξ) T ∧ ∀ ξ, U ξ → psd n fun i j => Γ i j ξ + M ξ i j
lemma Cov.sum {n M N} {U : ℕ → Space → Prop} {T : ℕ → ℝ} (h : ∀ k < N, Cov n M (U k) (T k)) {V : Space → Prop}
    (c : ∀ ξ, V ξ → ∃ k < N, U k ξ) : Cov n M V (∑ k ∈ range N, T k) := by
  induction N generalizing V with
  --> h : ∀ k < 0, Cov n M (U k) (T k);  c : ∀ (ξ : Space), V ξ → ∃ k < 0, U k ξ
  --> ⊢ Cov n M V (∑ k ∈ range 0, T k)
  | zero => exact ⟨fun _ _ _ => 0, fun _ _ => .zero, by simp [psd], by simp [HI], by simp_all⟩
  | succ N ih =>
    --> ih : (∀ k < N, Cov n M (U k) (T k)) → ∀ {V : Space → Prop}, (∀ (ξ : Space), V ξ → ∃ k < N, U k ξ) → Cov n M V (∑ k ∈ range N, T k)
    --> h : ∀ k < N + 1, Cov n M (U k) (T k);  c : ∀ (ξ : Space), V ξ → ∃ k < N + 1, U k ξ
    --> ⊢ Cov n M V (∑ k ∈ range (N + 1), T k)
    obtain ⟨A, a1, a2, a3, a4⟩ := ih (fun k _ => h k (by omega)) fun _ h => h
    --> A : ℕ → ℕ → Space → ℝ;  a1 : ∀ (i j : ℕ), BI (A i j)
    --> a2 : ∀ (ξ : Space), psd n fun x1 x2 => A x1 x2 ξ
    --> a3 : HI volume (fun ξ => ∑ i ∈ range n, A i i ξ) (∑ k ∈ range N, T k)
    --> a4 : ∀ (ξ : Space), (fun x => ∃ k < N, U k x) ξ → psd n fun i j => A i j ξ + M ξ i j
    obtain ⟨B, b1, b2, b3, b4⟩ := h N (by omega)
    --> B : ℕ → ℕ → Space → ℝ;  b1 : ∀ (i j : ℕ), BI (B i j)
    --> b2 : ∀ (ξ : Space), psd n fun x1 x2 => B x1 x2 ξ
    --> b3 : HI volume (fun ξ => ∑ i ∈ range n, B i i ξ) (T N)
    --> b4 : ∀ (ξ : Space), U N ξ → psd n fun i j => B i j ξ + M ξ i j
    refine ⟨_, fun i j => (a1 i j).add (b1 i j), fun ξ => psd_add (a2 ξ) (b2 ξ), ((a3.add b3).cg fun _ => sum_add_distrib).val (sum_range_succ ..), fun ξ v => ?_⟩
    --> ξ : Space;  v : V ξ  ⊢ psd n fun i j => A i j ξ + B i j ξ + M ξ i j
    rcases Nat.exists_lt_succ_right.1 (c ξ v) with k | k
    --> k : ∃ m < N, U m ξ
    exacts [psd_cg (psd_add (a4 ξ k) (b2 ξ)) fun _ _ => by ring, psd_cg (psd_add (b4 ξ k) (a2 ξ)) fun _ _ => by ring]
abbrev In (e : ℕ → ℝ) (k : ℕ) (x : ℝ) : Prop := e k ≤ x ∧ x < e (k + 1)
def bil (θ ϑ : ℝ) (f : ℕ → ℕ → ℝ) (k l : ℕ) : ℝ := mix θ (fun k => mix ϑ (fun l => f k l) l) k
lemma Cov.cell {n M S k l} {e f : ℕ → ℝ} (G : ℕ → ℕ → ℕ → ℕ → ℝ) (hk : k < S) (hl : l < S) (he : e k < e (k + 1)) (hf : f l < f (l + 1)) (f0 : 0 ≤ f l)
    (p : ∀ k < S + 1, ∀ l < S + 1, psd n (G k l))
    (h : ∀ ξ θ ϑ, Cl S k θ → Cl S l ϑ → mix θ e k = ξ 0 → mix ϑ f l = PP ξ → psd n fun i j => bil θ ϑ (G · · i j) k l + M ξ i j) :
    Cov n M (fun ξ => In e k (ξ 0) ∧ In f l (PP ξ)) (∑ i ∈ range n, ∑ a ∈ range 2, ∑ b ∈ range 2, G (k + a) (l + b) i i * (hw e k * (π * hw f l))) := by
  have I (a b) : HI volume (fun ξ : Space => hat e k a (ξ 0) * hat f l b (PP ξ)) (hw e k * (π * hw f l)) := by
    have := cyl (hat e k a) (hat f l b)
    --> this : ∫ (ξ : Space), hat e k a (ξ.ofLp 0) * hat f l b (PP ξ) = (∫ (x : ℝ), hat e k a x) * (π * ∫ (x : ℝ) in Set.Ioi 0, hat f l b x)
    rw [← integral_Ici_eq_integral_Ioi, setIntegral_eq_integral_of_forall_compl_eq_zero (f := hat f l b) fun x hx => Set.indicator_of_notMem (by grind) _, hat_int he, hat_int hf] at this
    --> this : ∫ (ξ : Space), hat e k a (ξ.ofLp 0) * hat f l b (PP ξ) = hw e k * (π * hw f l)
    exact ⟨.of_integral_ne_zero (by rw [this, hw, hw]; have := sub_pos.2 he; have := sub_pos.2 hf; positivity), this⟩
  have nn (a b) (ξ : Space) := mul_nonneg (hat_bd e k a (ξ 0)).1 (hat_bd f l b (PP ξ)).1
  --> nn : ∀ (a b : ℕ) (ξ : Space), 0 ≤ hat e k a (ξ.ofLp 0) * hat f l b (PP ξ)
  refine ⟨fun i j ξ => ∑ a ∈ range 2, ∑ b ∈ range 2, G (k + a) (l + b) i j * (hat e k a (ξ 0) * hat f l b (PP ξ)),
    fun i j => .sum fun a _ => .sum fun b _ => .mul _ ⟨(I a b).1, 1, fun ξ => ?_⟩, fun ξ => ?_, .sum fun _ _ => .sum fun a _ => .sum fun b _ => .mul _ (I a b), fun ξ ⟨u, v⟩ => ?_⟩
  --> i j a : ℕ;  x✝¹ : a ∈ range 2;  b : ℕ;  x✝ : b ∈ range 2;  ξ : Space
  --> ⊢ |hat e k a (ξ.ofLp 0) * hat f l b (PP ξ)| ≤ 1
  · rw [abs_of_nonneg (nn ..)]; /-> ⊢ hat e k a (ξ.ofLp 0) * hat f l b (PP ξ) ≤ 1 -/ exact mul_le_one₀ (hat_bd ..).2 (hat_bd ..).1 (hat_bd ..).2
  --> ξ : Space
  --> ⊢ psd n fun x1 x2 => (fun i j ξ => ∑ a ∈ range 2, ∑ b ∈ range 2, G (k + a) (l + b) i j * (hat e k a (ξ.ofLp 0) * hat f l b (PP ξ))) x1 x2 ξ
  · have q (a b : Fin 2) := psd_mul (nn a b ξ) (p (k + a) (by omega) (l + b) (by omega))
    --> q : ∀ (a b : Fin 2), psd n fun i j => hat e k (↑a) (ξ.ofLp 0) * hat f l (↑b) (PP ξ) * G (k + ↑a) (l + ↑b) i j
    exact psd_cg (psd_add (psd_add (q 0 0) (q 0 1)) (psd_add (q 1 0) (q 1 1))) fun i j => by simp [sum_range_succ]; /-> i j : ℕ  ⊢ (long) -/ ring
  --> ξ : Space;  x✝ : (fun ξ => In e k (ξ.ofLp 0) ∧ In f l (PP ξ)) ξ;  u : In e k (ξ.ofLp 0)
  --> v : In f l (PP ξ)
  --> ⊢ psd n fun i j => (fun i j ξ => ∑ a ∈ range 2, ∑ b ∈ range 2, G (k + a) (l + b) i j * (hat e k a (ξ.ofLp 0) * hat f l b (PP ξ))) i j ξ + M ξ i j
  · refine psd_cg (h ξ _ _ (th_cl hk u).1 (th_cl hl v).1 (th_cl hk u).2 (th_cl hl v).2) fun i j => ?_
    --> i j : ℕ  ⊢ … = bil (th e k (ξ.ofLp 0)) (th f l (PP ξ)) (fun x1 x2 => G x1 x2 i j) k l + M ξ i j
    simp [sum_range_succ, hat, u.1, u.2, v.1, v.2, bil, mix]; ring
def band (e : ℕ → ℕ → ℝ) (d : ℕ → ℝ) (i j : ℕ) : ℝ := (∑ m ∈ range 5, if j + 2 = i + m then e m i else 0) + if i = j then d i else 0
def gsh (n : ℕ) (E : ℕ → ℕ → ℝ) (i : ℕ) : ℝ := ∑ j ∈ range n, ∑ m ∈ range 5, ((if j + 2 = i + m then E m i else 0) + if i + 2 = j + m then E m j else 0) / 2
lemma psd_band {n} {G e e' E : ℕ → ℕ → ℝ} {d d' : ℕ → ℝ} (h : psd n fun i j => G i j + band e d i j) (a : ∀ m i, |e' m i - e m i| ≤ E m i)
    (b : ∀ i, d i + gsh n E i ≤ d' i) : psd n fun i j => G i j + band e' d' i j := by
  intro x
  grw [h x]
  --> ⊢ ∑ i ∈ range n, ∑ j ∈ range n, x i * (fun i j => G i j + band e d i j) i j * x j ≤ …
  simp only [band, mul_add, add_mul, sum_add_distrib, add_le_add_iff_left]
  --> ⊢ ∑ x_1 ∈ range n, ∑ x_2 ∈ range n, (x x_1 * ∑ m ∈ range 5, if x_2 + 2 = x_1 + m then e m x_1 else 0) * x x_2 + ∑ x_1 ∈ range n, ∑ x_2 ∈ range n, (x x_1 * if x_1 = x_2 then d x_1 else 0) * x x_2 ≤ ∑ x_1 ∈ range n, ∑ x_2 ∈ range n, (x x_1 * ∑ m ∈ range 5, if x_2 + 2 = x_1 + m then e' m x_1 else 0) * x x_2 + ∑ x_1 ∈ range n, ∑ x_2 ∈ range n, (x x_1 * if x_1 = x_2 then d' x_1 else 0) * x x_2
  have (d : ℕ → ℝ) : ∑ i ∈ range n, ∑ j ∈ range n, x i * (if i = j then d i else 0) * x j = ∑ i ∈ range n, x i ^ 2 * d i :=
    sum_congr rfl fun i hi => by simp [mem_range.1 hi]; /-> h : psd n fun i j => G i j + band e d✝ i j;  b : ∀ (i : ℕ), d✝ i + gsh n E i ≤ d' i;  i : ℕ;  hi : i ∈ range n  ⊢ x i * d i * x i = x i ^ 2 * d i -/ ring
  grw [this, this, ← b]
  --> ⊢ … + ∑ i ∈ range n, x i ^ 2 * d i ≤ … + ∑ i ∈ range n, x i ^ 2 * (d i + gsh n E i)
  simp only [gsh, mul_add, sum_add_distrib, mul_sum, sum_mul, add_div]
  rw [add_left_comm, add_comm, add_le_add_iff_left, sum_comm (f := fun i j => ∑ m ∈ range 5, x i ^ 2 * ((if i + 2 = j + m then E m j else 0) / 2))]
  simp only [← sum_add_distrib]
  --> ⊢ ∑ x_1 ∈ range n, ∑ x_2 ∈ range n, ∑ i ∈ range 5, (x x_1 * if x_2 + 2 = x_1 + i then e i x_1 else 0) * x x_2 ≤ ∑ x_1 ∈ range n, ∑ x_2 ∈ range n, ∑ x_3 ∈ range 5, ((x x_1 * if x_2 + 2 = x_1 + x_3 then e' x_3 x_1 else 0) * x x_2 + (x x_1 ^ 2 * ((if x_2 + 2 = x_1 + x_3 then E x_3 x_1 else 0) / 2) + x x_2 ^ 2 * ((if x_2 + 2 = x_1 + x_3 then E x_3 x_1 else 0) / 2)))
  gcongr with i _ j _ m _
  --> i : ℕ;  a✝² : i ∈ range n;  j : ℕ;  a✝¹ : j ∈ range n;  m : ℕ;  a✝ : m ∈ range 5
  --> ⊢ (x i * if j + 2 = i + m then e m i else 0) * x j ≤ (x i * if j + 2 = i + m then e' m i else 0) * x j + (x i ^ 2 * ((if j + 2 = i + m then E m i else 0) / 2) + x j ^ 2 * ((if j + 2 = i + m then E m i else 0) / 2))
  split_ifs
  --> h✝ : j + 2 = i + m
  --> ⊢ x i * e m i * x j ≤ x i * e' m i * x j + (x i ^ 2 * (E m i / 2) + x j ^ 2 * (E m i / 2))
  · linarith [mul_nonneg (sub_nonneg.2 (abs_le.1 (a m i)).1) (sq_nonneg (x i + x j)), mul_nonneg (sub_nonneg.2 (abs_le.1 (a m i)).2) (sq_nonneg (x i - x j))]
  --> h✝ : ¬j + 2 = i + m  ⊢ x i * 0 * x j ≤ x i * 0 * x j + (x i ^ 2 * (0 / 2) + x j ^ 2 * (0 / 2))
  · simp
def core (n : ℕ) (Pm : ℝ) (i : ℕ) (ξ : Space) : ℝ := if ⌊ξ 0 / qq + n / 2⌋ = i ∧ PP ξ < Pm then 1 else 0
lemma sh_add (a b) : sh a + sh b = sh (a + b) := by simp [sh, add_mul, add_smul]
lemma fib_of {n : ℕ} {Pm K R T s} {e : ℕ → Space → ℝ} {B : ℕ → ℝ} (hs : s = 1 ∨ s = (-1 : ℝ)) (bc : ∀ m, BC (e m)) (B0 : ∀ m, 0 ≤ B m) (K0 : 0 ≤ K) (R0 : 0 ≤ R)
    (tl : ∀ m ξ, R ≤ ‖ξ‖ → |e m ξ| ≤ B m) (R1 : R ≤ (n / 2 - 2 : ℝ) * qq) (R2 : R ^ 2 ≤ Pm) (hK : K + ∑ m ∈ range 5, B m ≤ 2 * π ^ 2 * R ^ 2)
    (h : Cov n (fun ξ => band (fun m i => e m (ξ + sh i)) fun i => min (2 * π ^ 2 * ‖ξ + sh i‖ ^ 2) K) (fun ξ => ⌊ξ 0 / qq + n / 2⌋ = 0 ∧ PP ξ < Pm) T) :
    Fib (fun m ξ => s ^ m * e m ξ) T := by
  obtain ⟨Γ, a1, a2, a3, a4⟩ := h
  --> Γ : ℕ → ℕ → Space → ℝ;  a1 : ∀ (i j : ℕ), BI (Γ i j)
  --> a2 : ∀ (ξ : Space), psd n fun x1 x2 => Γ x1 x2 ξ;  a3 : HI volume (fun ξ => ∑ i ∈ range n, Γ i i ξ) T
  --> a4 : ∀ (ξ : Space), (fun ξ => ⌊ξ.ofLp 0 / qq + ↑n / 2⌋ = 0 ∧ PP ξ < Pm) ξ → psd n fun i j => Γ i j ξ + (fun ξ => band (fun m i => e m (ξ + sh ↑i)) fun i => min (2 * π ^ 2 * ‖ξ + sh ↑i‖ ^ 2) K) ξ i j
  have s2 (i : ℕ) : s ^ i * s ^ i = 1 := by rcases hs with rfl | rfl <;> simp [← mul_pow]
  have s1 : |s| = 1 := by rcases hs with rfl | rfl <;> simp
  have q0 := qq0
  --> q0 : 0 < qq
  refine ⟨n, _, fun i j => (a1 i j).mul (s ^ i * s ^ j), fun ξ x => (a2 ξ fun i => s ^ i * x i).trans_eq (by congr! 2; ring), by simpa only [s2, one_mul], fun z Kin cz I0 I1 => ?_⟩
  --> z : Space → ℂ;  Kin : ℝ;  cz : Continuous z;  I0 : Integrable (fun ξ => ‖z ξ‖ ^ 2) volume
  --> I1 : HI volume (fun ξ => 2 * π ^ 2 * ‖ξ‖ ^ 2 * ‖z ξ‖ ^ 2) Kin
  --> ⊢ 0 ≤ Kin + ∑ m ∈ range 5, BF ((fun m ξ => s ^ m * e m ξ) m) 0 (↑m - 2) z z + ∑ i ∈ range n, ∑ j ∈ range n, BF (fun x => s ^ i * s ^ j * Γ i j x) (↑i) (↑j) z z
  have I {f : Space → ℝ} (m : AEStronglyMeasurable f) (hb : ∃ C, ∀ x, |f x| ≤ C) (a b) : HI volume (fun ξ => f ξ * ⟪z (ξ + sh a), z (ξ + sh b)⟫) (BF f a b z z) := by
    refine (Integrable.bdd_mul (((I0.comp_add_right (sh a)).add (I0.comp_add_right (sh b))).mono' (Continuous.aestronglyMeasurable (by fun_prop)) (.of_forall fun ξ => ?_)) m (.of_forall hb.choose_spec)).hi
    --> ξ : Space
    --> ⊢ ‖⟪z (ξ + sh a), z (ξ + sh b)⟫‖ ≤ ((fun t => ‖z (t + sh a)‖ ^ 2) + fun t => ‖z (t + sh b)‖ ^ 2) ξ
    grw [norm_inner_le_norm]; simp only [Pi.add_apply]; /-> ⊢ ‖z (ξ + sh a)‖ * ‖z (ξ + sh b)‖ ≤ ‖z (ξ + sh a)‖ ^ 2 + ‖z (ξ + sh b)‖ ^ 2 -/ nlinarith [sq_nonneg (‖z (ξ + sh a)‖ - ‖z (ξ + sh b)‖)]
  have Z {f : Space → ℝ} (h : Integrable f) (a) : HI volume (fun ξ => f (ξ + a) - f ξ) 0 := ((h.comp_add_right a).hi.sub h.hi).val (by rw [integral_add_right_eq_self, sub_self])
  have W {f : Space → ℝ} (h : Integrable f) {P : Space → Prop} [DecidablePred P] (m : Measurable P) : Integrable fun ξ => (if P ξ then 1 else 0) * f ξ :=
    h.bdd_mul (c := 1) (Measurable.ite m.setOf measurable_const measurable_const).aestronglyMeasurable (.of_forall fun _ => by split_ifs <;> simp)
  have W1 {f : Space → ℝ} (h : Integrable f) (i) : Integrable fun ξ => core n Pm i ξ * f ξ := W h (.and (.eq_const (.floor (by fun_prop)) _) (by unfold PP; /-> f : Space → ℝ;  h : Integrable f volume;  i : ℕ  ⊢ Measurable fun ξ => ξ.ofLp 1 ^ 2 + ξ.ofLp 2 ^ 2 < Pm -/ fun_prop))
  let kn (ξ : Space) := min (2 * π ^ 2 * ‖ξ‖ ^ 2) K
  have kn0 (ξ) : 0 ≤ kn ξ := by positivity
  let o (ξ : Space) : ℝ := (if R ≤ ‖ξ‖ then 1 else 0) * ‖z ξ‖ ^ 2
  have o0 (ξ) : 0 ≤ o ξ := by positivity
  let E (m : ℕ) (ξ) := s ^ m * e m ξ * ⟪z ξ, z (ξ + sh (m - 2))⟫
  have IE (m) : HI volume (E m) _ := (I ((bc m).mul (s ^ m)).c.aestronglyMeasurable ((bc m).mul _).b 0 (m - 2)).cg (by simp only [E, sh0, add_zero, implies_true])
  --> IE : ∀ (m : ℕ), HI volume (E m) (BF (fun x => s ^ m * e m x) 0 (↑m - 2) z z)
  have Ik : Integrable fun ξ => kn ξ * ‖z ξ‖ ^ 2 := I0.bdd_mul (c := K) (Continuous.aestronglyMeasurable (by fun_prop)) (.of_forall fun ξ => (norm_of_nonneg (kn0 ξ)).le.trans (min_le_right ..))
  refine (((((I1.add (.sum (s := range 5) fun m _ => IE m)).add (.sum (s := range n) fun i _ => .sum (s := range n) fun j _ => I ((a1 i j).mul (s ^ i * s ^ j)).i.1 ((a1 i j).mul _).b i j)).add
    (.sum (s := range n) fun i _ => Z (W1 ((HI.sum (s := range 5) fun m _ => (IE m).mul (if 2 ≤ i + m ∧ i + m < n + 2 then 1 else 0)).add Ik.hi).1 i) (sh i))).add
    (.sum (s := range 5) fun m _ => .mul (B m / 2) (Z (f := o) (W I0 (by fun_prop)) (sh (m - 2))))).nn fun ξ => ?_).trans_eq (by simp)
  --> ξ : Space  ⊢ (long)
  have p1 : 0 ≤ ∑ i ∈ range n, ∑ j ∈ range n, s ^ i * s ^ j * Γ i j ξ * ⟪z (ξ + sh i), z (ξ + sh j)⟫ +
      ∑ i ∈ range n, core n Pm i (ξ + sh i) * (∑ m ∈ range 5, (if 2 ≤ i + m ∧ i + m < n + 2 then 1 else 0) * E m (ξ + sh i) + kn (ξ + sh i) * ‖z (ξ + sh i)‖ ^ 2) := by
    have e1 (i : ℕ) : (ξ 0 + i * qq) / qq + n / 2 = ξ 0 / qq + n / 2 + i := by field_simp; /-> ⊢ (ξ.ofLp 0 + ↑i * qq) * 2 + qq * ↑n = ξ.ofLp 0 * 2 + qq * ↑n + ↑i * qq * 2 -/ ring
    have P {A} (h : psd n A) := psd_tr h (fun i j => s ^ i * s ^ j * ⟪z (ξ + sh i), z (ξ + sh j)⟫) (fun i j => by rw [real_inner_comm]; ring) fun x =>
      (real_inner_self_nonneg (x := ∑ i ∈ range n, (x i * s ^ i) • z (ξ + sh i))).trans_eq (by rw [sum_inner]; simp only [inner_sum, smul_in]; congr! 2; /-> A : ℕ → ℕ → ℝ;  h : psd n A;  x : ℕ → ℝ;  a✝¹ : x✝¹ ∈ range n;  a✝ : x✝ ∈ range n  ⊢ x x✝¹ * s ^ x✝¹ * (x x✝ * s ^ x✝) * ⟪z (ξ + sh ↑x✝¹), z (ξ + sh ↑x✝)⟫ = x x✝¹ * (s ^ x✝¹ * s ^ x✝ * ⟪z (ξ + sh ↑x✝¹), z (ξ + sh ↑x✝)⟫) * x x✝ -/ ring)
    --> P : ∀ {A : ℕ → ℕ → ℝ}, psd n A → 0 ≤ ∑ i ∈ range n, ∑ j ∈ range n, A i j * (s ^ i * s ^ j * ⟪z (ξ + sh ↑i), z (ξ + sh ↑j)⟫)
    simp only [core, PP_sh, PiLp.add_apply, sh_0, Int.cast_natCast, e1, Int.floor_add_natCast, add_eq_right]
    --> ⊢ 0 ≤ … + ∑ x ∈ range n, (if ⌊ξ.ofLp 0 / qq + ↑n / 2⌋ = 0 ∧ PP ξ < Pm then 1 else 0) * (∑ m ∈ range 5, (if 2 ≤ x + m ∧ x + m < n + 2 then 1 else 0) * E m (ξ + sh ↑x) + kn (ξ + sh ↑x) * ‖z (ξ + sh ↑x)‖ ^ 2)
    split_ifs with c
    --> c : ⌊ξ.ofLp 0 / qq + ↑n / 2⌋ = 0 ∧ PP ξ < Pm  ⊢ 0 ≤ … + ∑ x ∈ range n, 1 * …
    · refine (P (a4 ξ c)).trans_eq ?_
      --> ⊢ ∑ i ∈ range n, ∑ j ∈ range n, (Γ i j ξ + (fun ξ => band (fun m i => e m (ξ + sh ↑i)) fun i => min (2 * π ^ 2 * ‖ξ + sh ↑i‖ ^ 2) K) ξ i j) * (s ^ i * s ^ j * ⟪z (ξ + sh ↑i), z (ξ + sh ↑j)⟫) = …
      simp only [band, add_mul, one_mul, sum_add_distrib, sum_mul]
      congr 1; congr! 2; /-> a✝¹ : x✝¹ ∈ range n;  a✝ : x✝ ∈ range n  ⊢ Γ x✝¹ x✝ ξ * (s ^ x✝¹ * s ^ x✝ * ⟪z (ξ + sh ↑x✝¹), z (ξ + sh ↑x✝)⟫) = s ^ x✝¹ * s ^ x✝ * Γ x✝¹ x✝ ξ * ⟪z (ξ + sh ↑x✝¹), z (ξ + sh ↑x✝)⟫ -/ ring
      --> ⊢ ∑ x ∈ range n, ∑ x_1 ∈ range n, ∑ i ∈ range 5, (if x_1 + 2 = x + i then e i (ξ + sh ↑x) else 0) * (s ^ x * s ^ x_1 * ⟪z (ξ + sh ↑x), z (ξ + sh ↑x_1)⟫) + ∑ x ∈ range n, ∑ x_1 ∈ range n, (if x = x_1 then min (2 * π ^ 2 * ‖ξ + sh ↑x‖ ^ 2) K else 0) * (s ^ x * s ^ x_1 * ⟪z (ξ + sh ↑x), z (ξ + sh ↑x_1)⟫) = ∑ x ∈ range n, … + ∑ x ∈ range n, …
      congr 1
      --> ⊢ ∑ x ∈ range n, ∑ x_1 ∈ range n, ∑ i ∈ range 5, (if x_1 + 2 = x + i then e i (ξ + sh ↑x) else 0) * (s ^ x * s ^ x_1 * ⟪z (ξ + sh ↑x), z (ξ + sh ↑x_1)⟫) = ∑ x ∈ range n, ∑ m ∈ range 5, (if 2 ≤ x + m ∧ x + m < n + 2 then 1 else 0) * E m (ξ + sh ↑x)
      · refine sum_congr rfl fun i _ => sum_comm.trans (sum_congr rfl fun m _ => ?_)
        --> i : ℕ;  x✝¹ : i ∈ range n;  m : ℕ;  x✝ : m ∈ range 5
        --> ⊢ ∑ x ∈ range n, (if x + 2 = i + m then e m (ξ + sh ↑i) else 0) * (s ^ i * s ^ x * ⟪z (ξ + sh ↑i), z (ξ + sh ↑x)⟫) = (if 2 ≤ i + m ∧ i + m < n + 2 then 1 else 0) * E m (ξ + sh ↑i)
        split_ifs with c
        --> c : 2 ≤ i + m ∧ i + m < n + 2  ⊢ … = 1 * E m (ξ + sh ↑i)
        · obtain ⟨j, hj⟩ : ∃ j, j + 2 = i + m := ⟨i + m - 2, by omega⟩
          have : s ^ i * s ^ j = s ^ m := by have := congrArg (s ^ ·) hj; /-> this : s ^ (j + 2) = s ^ (i + m) -/ linear_combination s ^ i * this + s ^ m * s2 i - s ^ i * s ^ j * s2 1
          simp only [← hj, add_left_inj, ite_mul, zero_mul, sum_ite_eq', mem_range, show j < n by omega, if_true, E, add_assoc, sh_add, show (i + (m - 2) : ℤ) = j by omega, this]; /-> ⊢ e m (ξ + sh ↑i) * (s ^ m * ⟪z (ξ + sh ↑i), z (ξ + sh ↑j)⟫) = 1 * (s ^ m * e m (ξ + sh ↑i) * ⟪z (ξ + sh ↑i), z (ξ + sh ↑j)⟫) -/ ring
        --> c : ¬(2 ≤ i + m ∧ i + m < n + 2)  ⊢ … = 0 * E m (ξ + sh ↑i)
        · exact (sum_eq_zero fun j hj => by rw [if_neg (by grind), zero_mul]).trans (zero_mul _).symm
      --> ⊢ ∑ x ∈ range n, ∑ x_1 ∈ range n, (if x = x_1 then min (2 * π ^ 2 * ‖ξ + sh ↑x‖ ^ 2) K else 0) * (s ^ x * s ^ x_1 * ⟪z (ξ + sh ↑x), z (ξ + sh ↑x_1)⟫) = ∑ x ∈ range n, kn (ξ + sh ↑x) * ‖z (ξ + sh ↑x)‖ ^ 2
      · exact sum_congr rfl fun i hi => by simp [mem_range.1 hi, s2, kn, -Complex.inner]
    --> c : ¬(⌊ξ.ofLp 0 / qq + ↑n / 2⌋ = 0 ∧ PP ξ < Pm)  ⊢ 0 ≤ … + ∑ x ∈ range n, 0 * …
    · simp only [zero_mul, sum_const_zero, add_zero]; /-> ⊢ 0 ≤ ∑ i ∈ range n, ∑ j ∈ range n, s ^ i * s ^ j * Γ i j ξ * ⟪z (ξ + sh ↑i), z (ξ + sh ↑j)⟫ -/ exact (P (a2 ξ)).trans_eq (by congr! 2; ring)
  have far (x : Space) (h : ¬(2 ≤ ⌊x 0 / qq + n / 2⌋ ∧ ⌊x 0 / qq + n / 2⌋ < n - 2 ∧ PP x < Pm)) : R ≤ ‖x‖ := by
    contrapose! h
    --> h : ‖x‖ < R  ⊢ 2 ≤ ⌊x.ofLp 0 / qq + ↑n / 2⌋ ∧ ⌊x.ofLp 0 / qq + ↑n / 2⌋ < ↑n - 2 ∧ PP x < Pm
    have : |x 0 / qq| < n / 2 - 2 := by rw [abs_div, abs_of_pos q0, div_lt_iff₀ q0]; /-> ⊢ |x.ofLp 0| < (↑n / 2 - 2) * qq -/ exact ((PiLp.norm_apply_le x 0).trans_lt h).trans_le R1
    rw [abs_lt] at this
    --> this : -(↑n / 2 - 2) < x.ofLp 0 / qq ∧ x.ofLp 0 / qq < ↑n / 2 - 2
    rw [Int.le_floor, Int.floor_lt]; push_cast
    --> ⊢ 2 ≤ x.ofLp 0 / qq + ↑n / 2 ∧ x.ofLp 0 / qq + ↑n / 2 < ↑n - 2 ∧ PP x < Pm
    exact ⟨by linarith, by linarith, by nlinarith [nsq x, norm_nonneg x]⟩
  let D (m : ℕ) := E m ξ + B m / 2 * (o ξ + o (ξ + sh (m - 2)))
  have e1 (i : ℤ) : ⌊(ξ + sh i) 0 / qq + n / 2⌋ = ⌊ξ 0 / qq + n / 2⌋ + i := by
    rw [← Int.floor_add_intCast, PiLp.add_apply, sh_0]; congr 1; field_simp; ring
  have d0 (m : ℕ) (hm : m < 5) (h : ¬(0 ≤ ⌊ξ 0 / qq + n / 2⌋ ∧ ⌊ξ 0 / qq + n / 2⌋ < n ∧ 2 ≤ ⌊ξ 0 / qq + n / 2⌋ + m ∧ ⌊ξ 0 / qq + n / 2⌋ + m < n + 2 ∧ PP ξ < Pm)) : 0 ≤ D m := by
    have f1 := far ξ fun ⟨a, b, c⟩ => h ⟨by omega, by omega, by omega, by omega, c⟩
    --> f1 : R ≤ ‖ξ‖
    have f2 := far (ξ + sh (m - 2)) (by rw [e1, PP_sh]; /-> ⊢ ¬(2 ≤ ⌊ξ.ofLp 0 / qq + ↑n / 2⌋ + (↑m - 2) ∧ ⌊ξ.ofLp 0 / qq + ↑n / 2⌋ + (↑m - 2) < ↑n - 2 ∧ PP ξ < Pm) -/ exact fun ⟨a, b, c⟩ => h ⟨by omega, by omega, by omega, by omega, c⟩)
    --> f2 : R ≤ ‖ξ + sh (↑m - 2)‖
    have : |E m ξ| ≤ B m * (‖z ξ‖ * ‖z (ξ + sh (m - 2))‖) := by
      simp only [E, abs_mul, abs_pow, s1, one_pow, one_mul]; /-> ⊢ |e m ξ| * |⟪z ξ, z (ξ + sh (↑m - 2))⟫| ≤ B m * (‖z ξ‖ * ‖z (ξ + sh (↑m - 2))‖) -/ grw [abs_real_inner_le_norm, tl m ξ f1]
    simp only [D, o, if_pos f1, if_pos f2]
    --> ⊢ 0 ≤ E m ξ + B m / 2 * (1 * ‖z ξ‖ ^ 2 + 1 * ‖z (ξ + sh (↑m - 2))‖ ^ 2)
    linarith [(abs_le.1 this).1, mul_nonneg (B0 m) (sq_nonneg (‖z ξ‖ - ‖z (ξ + sh (m - 2))‖))]
  have p2 : ∑ i ∈ range n, core n Pm i ξ * (∑ m ∈ range 5, (if 2 ≤ i + m ∧ i + m < n + 2 then 1 else 0) * E m ξ + kn ξ * ‖z ξ‖ ^ 2) ≤ ∑ m ∈ range 5, D m + kn ξ * ‖z ξ‖ ^ 2 := by
    unfold core
    --> ⊢ ∑ i ∈ range n, (if ⌊ξ.ofLp 0 / qq + ↑n / 2⌋ = ↑i ∧ PP ξ < Pm then 1 else 0) * … ≤ …
    by_cases c : ∃ i < n, ⌊ξ 0 / qq + n / 2⌋ = i ∧ PP ξ < Pm
    --> c : ∃ i < n, ⌊ξ.ofLp 0 / qq + ↑n / 2⌋ = ↑i ∧ PP ξ < Pm
    · obtain ⟨i, hi, c, d⟩ := c
      --> i : ℕ;  hi : i < n;  c : ⌊ξ.ofLp 0 / qq + ↑n / 2⌋ = ↑i;  d : PP ξ < Pm
      rw [sum_eq_single_of_mem i (mem_range.2 hi) fun j _ h => by simp [c, h.symm], if_pos ⟨c, d⟩, one_mul]
      --> ⊢ … + kn ξ * ‖z ξ‖ ^ 2 ≤ …
      gcongr with m hm
      --> m : ℕ;  hm : m ∈ range 5  ⊢ (if 2 ≤ i + m ∧ i + m < n + 2 then 1 else 0) * E m ξ ≤ D m
      split_ifs
      --> h✝ : 2 ≤ i + m ∧ i + m < n + 2  ⊢ 1 * E m ξ ≤ D m
      · simp only [D]; grw [← o0, ← o0]; simp; /-> ⊢ 0 ≤ B m / 2 -/ all_goals linarith [B0 m]
      --> h✝ : ¬(2 ≤ i + m ∧ i + m < n + 2)  ⊢ 0 * E m ξ ≤ D m
      · rw [zero_mul]; /-> ⊢ 0 ≤ D m -/ exact d0 m (mem_range.1 hm) fun ⟨_, _, _, _, _⟩ => by omega
    --> c : ¬∃ i < n, ⌊ξ.ofLp 0 / qq + ↑n / 2⌋ = ↑i ∧ PP ξ < Pm
    · rw [sum_eq_zero fun i hi => by rw [if_neg fun h => c ⟨i, mem_range.1 hi, h⟩, zero_mul]]
      --> ⊢ 0 ≤ ∑ m ∈ range 5, D m + kn ξ * ‖z ξ‖ ^ 2
      exact add_nonneg (sum_nonneg fun m hm => d0 m (mem_range.1 hm) fun ⟨_, _, _, _, h⟩ => c ⟨⌊ξ 0 / qq + n / 2⌋.toNat, by omega, by omega, h⟩) (by positivity)
  have p3 : kn ξ * ‖z ξ‖ ^ 2 + (∑ m ∈ range 5, B m) * o ξ ≤ 2 * π ^ 2 * ‖ξ‖ ^ 2 * ‖z ξ‖ ^ 2 := by
    simp only [o, kn, ← mul_assoc, ← add_mul]; gcongr ?_ * _
    --> ⊢ (min (2 * π ^ 2 * ‖ξ‖ ^ 2) K + (∑ m ∈ range 5, B m) * if R ≤ ‖ξ‖ then 1 else 0) ≤ 2 * π ^ 2 * ‖ξ‖ ^ 2
    split_ifs with c
    --> c : R ≤ ‖ξ‖  ⊢ min (2 * π ^ 2 * ‖ξ‖ ^ 2) K + (∑ m ∈ range 5, B m) * 1 ≤ 2 * π ^ 2 * ‖ξ‖ ^ 2
    · grw [min_le_right, mul_one, hK, c]
    --> c : ¬R ≤ ‖ξ‖  ⊢ min (2 * π ^ 2 * ‖ξ‖ ^ 2) K + (∑ m ∈ range 5, B m) * 0 ≤ 2 * π ^ 2 * ‖ξ‖ ^ 2
    · simp
  simp only [D, sum_add_distrib, sum_sub_distrib, mul_add (B _ / 2), mul_sub (B _ / 2), ← sum_mul, ← sum_div] at p2 ⊢
  --> p2 : … ≤ ∑ x ∈ range 5, E x ξ + ((∑ i ∈ range 5, B i) / 2 * o ξ + ∑ x ∈ range 5, B x / 2 * o (ξ + sh (↑x - 2))) + kn ξ * ‖z ξ‖ ^ 2
  --> ⊢ (long)
  linarith

structure D2 where
  (n nX nY ng nt : ℕ)
  (a c0 eP : ℕ → ℝ)
  (t : ℕ → ℕ → ℝ)
  (c : ℕ → ℕ → ℕ → ℝ)
  (S : ℕ → ℕ)
  (dx dp : ℕ → ℕ → ℕ → ℕ)
  (G : ℕ → ℕ → ℕ → ℕ → ℕ → ℕ → ℝ)
  (rx rp : ℕ → ℝ)
  (K : ℝ)
namespace D2
variable (d : D2)
def h : ℝ := qq / (2 * d.nX)
def xc (i X : ℕ) : ℝ := ((i : ℝ) - d.n / 2) * qq + (2 * (X : ℝ) + 1) * d.h
def R : ℝ := ((d.n : ℝ) / 2 - 2) * qq
def ce (m i X g j : ℕ) : ℝ := d.c m g j * rexp ((d.t g j - d.a g * d.xc i X) * d.xc i X)
def Xc (m i X g : ℕ) : ℕ → ℝ := cv (fun k => ∑ j ∈ range d.nt, d.ce m i X g j * ec (d.t g j * d.h) k)
  (cv (ec (-2 * d.a g * d.xc i X * d.h)) (ev2 (ec (-d.a g * d.h ^ 2))))
def XB (m i X g : ℕ) : ℝ := (∑ j ∈ range d.nt, |d.ce m i X g j| * rexp (|d.t g j * d.h| * d.rx i)) *
  (rexp (|-2 * d.a g * d.xc i X * d.h| * d.rx i) * rexp (|-d.a g * d.h ^ 2| * d.rx i ^ 2))
def C (m i X Y u v : ℕ) : ℝ := ∑ g ∈ range d.ng, d.Xc m i X g u * (rexp (-d.a g * ctr d.eP Y) * ec (-d.a g * hw d.eP Y) v)
def Err (X Y m i : ℕ) : ℝ := (∑ g ∈ range d.ng, d.XB m i X g * (|rexp (-d.a g * ctr d.eP Y)| * rexp (|-d.a g * hw d.eP Y| * d.rp Y))) *
  (1 / d.rx i ^ d.dx m i Y + 1 / d.rp Y ^ d.dp m i Y) + ∑ v ∈ range (d.dp m i Y), ∑ u ∈ range (d.dx m i Y), |d.C m i X Y u v| * (dl (d.S Y) u + dl (d.S Y) v)
def Val (X Y k l m i : ℕ) : ℝ := d.c0 m + pv2 (d.dx m i Y) (d.dp m i Y) (d.C m i X Y) (nd (d.S Y) k) (nd (d.S Y) l)
def kin (X Y k l i : ℕ) : ℝ := min (2 * π ^ 2 * ((d.xc i X + d.h * nd (d.S Y) k) ^ 2 - (d.h / d.S Y) ^ 2 + pt d.eP Y (d.S Y) l)) d.K
def B (m : ℕ) : ℝ := |d.c0 m| + ∑ g ∈ range d.ng, ∑ j ∈ range d.nt, |d.c m g j| * rexp (d.t g j ^ 2 / (4 * d.a g) - d.a g * max 0 (d.R - |d.t g j / (2 * d.a g)|) ^ 2)
def e (m : ℕ) (ξ : Space) : ℝ := d.c0 m + ∑ g ∈ range d.ng, ∑ j ∈ range d.nt, d.c m g j * tg (d.a g) (d.t g j) ξ
def T : ℝ := ∑ X ∈ range d.nX, ∑ Y ∈ range d.nY, (∑ k ∈ range (d.S Y), ∑ l ∈ range (d.S Y), ∑ i ∈ range d.n, ∑ a ∈ range 2, ∑ b ∈ range 2,
  d.G X Y (k + a) (l + b) i i) * (d.h / d.S Y * (π * (hw d.eP Y / d.S Y)))
def OK : Prop := 0 < d.nX ∧ d.eP 0 = 0 ∧ 0 ≤ d.K ∧ 0 ≤ d.R ∧ d.R ^ 2 ≤ d.eP d.nY ∧ d.K + ∑ m ∈ range 5, d.B m ≤ 2 * π ^ 2 * d.R ^ 2 ∧
  (∀ g < d.ng, 0 < d.a g) ∧ ∀ Y < d.nY, 0 < d.S Y ∧ 0 ≤ d.eP Y ∧ 0 < hw d.eP Y
def OK2 : Prop := ∀ X < d.nX, ∀ Y < d.nY, ∀ k < d.S Y + 1, ∀ l < d.S Y + 1, psd d.n (d.G X Y k l) ∧
  psd d.n fun i j => d.G X Y k l i j + band (d.Val X Y k l) (fun i => d.kin X Y k l i - gsh d.n (d.Err X Y) i) i j
lemma fib (o : d.OK) (o2 : d.OK2) (r1 : ∀ i, 1 ≤ d.rx i) (r2 : ∀ i, 1 ≤ d.rp i) {s} (hs : s = 1 ∨ s = (-1 : ℝ)) : Fib (fun m ξ => s ^ m * d.e m ξ) d.T := by
  obtain ⟨h1, h2, h3, h4, h5, h6, h7, h8⟩ := o
  --> h1 : 0 < d.nX;  h2 : d.eP 0 = 0;  h3 : 0 ≤ d.K;  h4 : 0 ≤ d.R;  h5 : d.R ^ 2 ≤ d.eP d.nY
  --> h6 : d.K + ∑ m ∈ range 5, d.B m ≤ 2 * π ^ 2 * d.R ^ 2;  h7 : ∀ g < d.ng, 0 < d.a g
  --> h8 : ∀ Y < d.nY, 0 < d.S Y ∧ 0 ≤ d.eP Y ∧ 0 < hw d.eP Y
  have q0 := qq0
  --> q0 : 0 < qq
  have h0 : 0 < d.h := by unfold h; /-> ⊢ 0 < qq / (2 * ↑d.nX) -/ positivity
  refine fib_of hs (fun m => (BC.const _).add ⟨by fun_prop, (BI.sum fun g hg => .sum fun j _ => .mul _ (tg_bi (h7 g (mem_range.1 hg)) _)).b⟩)
    (fun m => by unfold B; positivity) h3 h4 (fun m ξ r => ?_) le_rfl h5 h6 ?_
  --> m : ℕ;  ξ : Space;  r : d.R ≤ ‖ξ‖  ⊢ |d.e m ξ| ≤ d.B m
  · grw [e, B, abs_add_le, abs_sum_le_sum_abs, abs_sum_le_sum_abs]
    --> ⊢ |d.c0 m| + ∑ i ∈ range d.ng, ∑ i_1 ∈ range d.nt, |d.c m i i_1 * tg (d.a i) (d.t i i_1) ξ| ≤ |d.c0 m| + ∑ g ∈ range d.ng, ∑ j ∈ range d.nt, |d.c m g j| * rexp (d.t g j ^ 2 / (4 * d.a g) - d.a g * max 0 (d.R - |d.t g j / (2 * d.a g)|) ^ 2)
    gcongr with g hg j _
    --> g : ℕ;  hg : g ∈ range d.ng;  j : ℕ;  a✝ : j ∈ range d.nt  ⊢ |d.c m g j * tg (d.a g) (d.t g j) ξ| ≤ …
    have p := h7 g (mem_range.1 hg)
    --> p : 0 < d.a g
    rw [abs_mul, tg_eq p, ← exp_add, abs_exp, neg_mul, ← sub_eq_add_neg]
    --> ⊢ |d.c m g j| * rexp (d.t g j ^ 2 / (4 * d.a g) - d.a g * ‖ξ - (d.t g j / (2 * d.a g)) • e0‖ ^ 2) ≤ …
    gcongr; refine max_le (norm_nonneg _) ?_
    --> ⊢ d.R - |d.t g j / (2 * d.a g)| ≤ ‖ξ - (d.t g j / (2 * d.a g)) • e0‖
    grw [← norm_sub_norm_le, norm_smul, e0_norm, mul_one, r, norm_eq_abs]
  --> ⊢ Cov d.n (fun ξ => band (fun m i => d.e m (ξ + sh ↑i)) fun i => min (2 * π ^ 2 * ‖ξ + sh ↑i‖ ^ 2) d.K) (fun ξ => ⌊ξ.ofLp 0 / qq + ↑d.n / 2⌋ = 0 ∧ PP ξ < d.eP d.nY) d.T
  let eX (X : ℕ) : ℝ := -(d.n / 2) * qq + 2 * X * d.h
  have w1 (X) : hw eX X = d.h := by simp [hw, eX]; /-> ⊢ (2 * (↑X + 1) * d.h - 2 * ↑X * d.h) / 2 = d.h -/ ring
  have w2 (e X S k) : hw (pt e X S) k = hw e X / S := by rw [hw]; simp [pt, nd]; /-> ⊢ (hw e X * (2 * (↑k + 1) / ↑S - 1) - hw e X * (2 * ↑k / ↑S - 1)) / 2 = hw e X / ↑S -/ ring
  have w3 {e X S} (k) (h : 0 < hw e X) (p : 0 < S) : pt e X S k < pt e X S (k + 1) := by unfold pt nd; gcongr; /-> ⊢ k < k + 1 -/ simp
  refine .sum (U := fun X ξ => In eX X (ξ 0) ∧ PP ξ < d.eP d.nY) (fun X hX => ?_) fun ξ ⟨a, b⟩ => ?_
  swap
  --> ξ : Space;  x✝ : ⌊ξ.ofLp 0 / qq + ↑d.n / 2⌋ = 0 ∧ PP ξ < d.eP d.nY
  --> a : ⌊ξ.ofLp 0 / qq + ↑d.n / 2⌋ = 0;  b : PP ξ < d.eP d.nY
  --> ⊢ ∃ k < d.nX, In eX k (ξ.ofLp 0) ∧ PP ξ < d.eP d.nY
  · obtain ⟨a1, a2⟩ := Int.floor_eq_zero_iff.1 a
    --> a1 : 0 ≤ ξ.ofLp 0 / qq + ↑d.n / 2;  a2 : ξ.ofLp 0 / qq + ↑d.n / 2 < 1
    field_simp at a1 a2
    --> a1 : 0 * qq * 2 ≤ ξ.ofLp 0 * 2 + qq * ↑d.n;  a2 : ξ.ofLp 0 * 2 + qq * ↑d.n < qq * 2
    simp only [b, and_true]; /-> ⊢ ∃ k < d.nX, In eX k (ξ.ofLp 0) -/ apply locate <;> simp only [eX, h] <;> field_simp <;> push_cast <;> nlinarith [show (0 : ℝ) < d.nX by positivity]
  --> X : ℕ;  hX : X < d.nX
  --> ⊢ Cov d.n … (fun ξ => In eX X (ξ.ofLp 0) ∧ PP ξ < d.eP d.nY) (∑ Y ∈ range d.nY, (∑ k ∈ range (d.S Y), ∑ l ∈ range (d.S Y), ∑ i ∈ range d.n, ∑ a ∈ range 2, ∑ b ∈ range 2, d.G X Y (k + a) (l + b) i i) * (d.h / ↑(d.S Y) * (π * (hw d.eP Y / ↑(d.S Y)))))
  refine .sum (U := fun Y ξ => In eX X (ξ 0) ∧ In d.eP Y (PP ξ)) (fun Y hY => ?_) fun ξ ⟨a, b⟩ =>
    (locate d.eP (by rw [h2, PP]; positivity) b).imp fun _ h => ⟨h.1, a, h.2⟩
  --> Y : ℕ;  hY : Y < d.nY  ⊢ Cov d.n … (fun ξ => In eX X (ξ.ofLp 0) ∧ In d.eP Y (PP ξ)) (… * …)
  obtain ⟨s0, y0, y1⟩ := h8 Y hY
  --> s0 : 0 < d.S Y;  y0 : 0 ≤ d.eP Y;  y1 : 0 < hw d.eP Y
  simp only [sum_mul]
  --> ⊢ Cov d.n … … (∑ x ∈ range (d.S Y), ∑ x_1 ∈ range (d.S Y), ∑ x_2 ∈ range d.n, ∑ x_3 ∈ range 2, ∑ i ∈ range 2, d.G X Y (x + x_3) (x_1 + i) x_2 x_2 * …)
  refine .sum (U := fun k ξ => In (pt eX X (d.S Y)) k (ξ 0) ∧ In d.eP Y (PP ξ)) (fun k hk => ?_) fun ξ ⟨a, b⟩ => (locate2 s0 a).imp fun _ h => ⟨h.1, h.2, b⟩
  --> k : ℕ;  hk : k < d.S Y
  --> ⊢ Cov d.n … (fun ξ => In (pt eX X (d.S Y)) k (ξ.ofLp 0) ∧ In d.eP Y (PP ξ)) (∑ x ∈ range (d.S Y), ∑ x_1 ∈ range d.n, ∑ x_2 ∈ range 2, ∑ i ∈ range 2, d.G X Y (k + x_2) (x + i) x_1 x_1 * …)
  refine .sum (U := fun l ξ => In (pt eX X (d.S Y)) k (ξ 0) ∧ In (pt d.eP Y (d.S Y)) l (PP ξ)) (fun l hl => ?_) fun ξ ⟨a, b⟩ => (locate2 s0 b).imp fun _ h => ⟨h.1, a, h.2⟩
  --> l : ℕ;  hl : l < d.S Y
  --> ⊢ Cov d.n … (fun ξ => In (pt eX X (d.S Y)) k (ξ.ofLp 0) ∧ In (pt d.eP Y (d.S Y)) l (PP ξ)) (∑ x ∈ range d.n, ∑ x_1 ∈ range 2, ∑ i ∈ range 2, d.G X Y (k + x_1) (l + i) x x * …)
  rw [← w1 X, ← w2 eX _ _ k, ← w2 d.eP _ _ l]
  --> ⊢ Cov d.n … … (∑ x ∈ range d.n, ∑ x_1 ∈ range 2, ∑ i ∈ range 2, d.G X Y (k + x_1) (l + i) x x * (hw (pt eX X (d.S Y)) k * (π * hw (pt d.eP Y (d.S Y)) l)))
  refine .cell (d.G X Y) hk hl (w3 k (by rwa [w1]) s0) (w3 l y1 s0) ?_ (fun k a l b => (o2 X hX Y hY k a l b).1) fun ξ θ ϑ c1 c2 e1 e2 => ?_
  --> ⊢ 0 ≤ pt d.eP Y (d.S Y) l
  · grw [pt, ← (abs_le.1 (nd_le hl.le)).1, ctr, hw]; /-> ⊢ 0 ≤ (d.eP (Y + 1) + d.eP Y) / 2 + (d.eP (Y + 1) - d.eP Y) / 2 * -1 -/ linarith
  --> ξ : Space;  θ ϑ : ℝ;  c1 : Cl (d.S Y) k θ;  c2 : Cl (d.S Y) l ϑ
  --> e1 : mix θ (pt eX X (d.S Y)) k = ξ.ofLp 0;  e2 : mix ϑ (pt d.eP Y (d.S Y)) l = PP ξ
  --> ⊢ psd d.n fun i j => bil θ ϑ (fun x1 x2 => d.G X Y x1 x2 i j) k l + band (fun m i => d.e m (ξ + sh ↑i)) (fun i => …) i j
  have q (a b : Fin 2) := (o2 X hX Y hY (k + a) (by omega) (l + b) (by omega)).2
  --> q : ∀ (a b : Fin 2), psd d.n fun i j => d.G X Y (k + ↑a) (l + ↑b) i j + band (d.Val X Y (k + ↑a) (l + ↑b)) (fun i => d.kin X Y (k + ↑a) (l + ↑b) i - gsh d.n (d.Err X Y) i) i j
  have q2 (a) := psd_add (psd_mul c2.b (q a 0)) (psd_mul c2.a (q a 1))
  --> q2 : ∀ (a : Fin 2), psd d.n fun i j => (1 - ϑ) * (d.G X Y (k + ↑a) (l + ↑0) i j + band (d.Val X Y (k + ↑a) (l + ↑0)) (fun i => d.kin X Y (k + ↑a) (l + ↑0) i - gsh d.n (d.Err X Y) i) i j) + ϑ * (d.G X Y (k + ↑a) (l + ↑1) i j + band (d.Val X Y (k + ↑a) (l + ↑1)) (fun i => d.kin X Y (k + ↑a) (l + ↑1) i - gsh d.n (d.Err X Y) i) i j)
  have x0 (i : ℕ) : (ξ + sh i) 0 = d.xc i X + d.h * mix θ (nd (d.S Y)) k := by
    rw [PiLp.add_apply, ← e1, mix_pt, w1]; simp [xc, ctr, eX]; /-> ⊢ (-(↑d.n / 2 * qq) + 2 * (↑X + 1) * d.h + (-(↑d.n / 2 * qq) + 2 * ↑X * d.h)) / 2 + d.h * mix θ (nd (d.S Y)) k + ↑i * qq = (↑i - ↑d.n / 2) * qq + (2 * ↑X + 1) * d.h + d.h * mix θ (nd (d.S Y)) k -/ ring
  refine psd_band (e := fun m i => bil θ ϑ (d.Val X Y · · m i) k l) (d := fun i => bil θ ϑ (d.kin X Y · · i) k l - gsh d.n (d.Err X Y) i) (E := d.Err X Y)
    (psd_cg (psd_add (psd_mul c1.b (q2 0)) (psd_mul c1.a (q2 1))) fun i j => ?_) (fun m i => ?_) fun i => ?_
  --> i j : ℕ  ⊢ (long)
  · obtain ⟨u, v, e⟩ : ∃ (u : ℕ → ℝ) (v : ℝ), ∀ e d, band e d i j = ∑ m ∈ range 5, u m * e m i + v * d i :=
      ⟨fun m => if j + 2 = i + m then 1 else 0, if i = j then 1 else 0, by simp [band]⟩
    simp only [e, sum_range_succ, sum_range_zero, bil, mix, Fin.val_zero, Fin.val_one, add_zero]; ring
  --> m i : ℕ  ⊢ |d.e m (ξ + sh ↑i) - bil θ ϑ (fun x1 x2 => d.Val X Y x1 x2 m i) k l| ≤ d.Err X Y m i
  · have p1 := zero_le_one.trans (r1 i)
    --> p1 : 0 ≤ d.rx i
    have := c1.two c2 (N := d.ng) (r1 i) (r2 Y) (fun g => (PS.sum (s := range d.nt) fun j _ => .smul (d.ce m i X g j) (.exp p1 (d.t g j * d.h))).mul
      ((PS.exp p1 (-2 * d.a g * d.xc i X * d.h)).mul (.exp2 (-d.a g * d.h ^ 2))))
      (fun g => .smul (rexp (-d.a g * ctr d.eP Y)) (.exp (zero_le_one.trans (r2 Y)) (-d.a g * hw d.eP Y))) (d.dx m i Y) (d.dp m i Y)
    refine le_of_eq_of_le (congrArg _ ?_) this
    rw [e, add_comm, add_sub_assoc, sub_eq_add_neg (∑ _ ∈ _, _)]; congr 1
    --> ⊢ ∑ g ∈ range d.ng, ∑ j ∈ range d.nt, d.c m g j * tg (d.a g) (d.t g j) (ξ + sh ↑i) = ∑ x ∈ range d.ng, (∑ j ∈ range d.nt, d.ce m i X x j * rexp (d.t x j * d.h * mix θ (nd (d.S Y)) k)) * (rexp (-2 * d.a x * d.xc i X * d.h * mix θ (nd (d.S Y)) k) * rexp (-d.a x * d.h ^ 2 * mix θ (nd (d.S Y)) k ^ 2)) * (rexp (-d.a x * ctr d.eP Y) * rexp (-d.a x * hw d.eP Y * mix ϑ (nd (d.S Y)) l))
    · simp only [sum_mul, ce, tg, nsq, x0, PP_sh, ← e2, mix_pt, mul_assoc, ← exp_add]; congr! 4; /-> a✝¹ : x✝¹ ∈ range d.ng;  a✝ : x✝ ∈ range d.nt  ⊢ (long) -/ ring
    --> ⊢ d.c0 m - … = -mix θ (fun k => mix ϑ (fun l => pv2 (d.dx m i Y) (d.dp m i Y) (fun i_1 j => ∑ a ∈ range d.ng, cv (fun i_2 => ∑ j ∈ range d.nt, d.ce m i X a j * ec (d.t a j * d.h) i_2) (cv (ec (-2 * d.a a * d.xc i X * d.h)) (ev2 (ec (-d.a a * d.h ^ 2)))) i_1 * (rexp (-d.a a * ctr d.eP Y) * ec (-d.a a * hw d.eP Y) j)) (nd (d.S Y) k) (nd (d.S Y) l)) l) k
    · simp only [bil, mix, Val]; unfold C Xc; ring
  --> i : ℕ
  --> ⊢ bil θ ϑ (fun x1 x2 => d.kin X Y x1 x2 i) k l - gsh d.n (d.Err X Y) i + gsh d.n (d.Err X Y) i ≤ …
  · rw [sub_add_cancel]
    --> ⊢ bil θ ϑ (fun x1 x2 => d.kin X Y x1 x2 i) k l ≤ min (2 * π ^ 2 * ‖ξ + sh ↑i‖ ^ 2) d.K
    have := c1.a; have := c1.b; have := c2.a; have := c2.b
    --> this✝² : 0 ≤ θ;  this✝¹ : 0 ≤ 1 - θ;  this✝ : 0 ≤ ϑ;  this : 0 ≤ 1 - ϑ
    simp only [bil, mix, kin]
    apply le_min
    · grw [min_le_left, min_le_left, min_le_left, min_le_left, nsq, x0, PP_sh, ← e2]
      simp only [mix, show nd (d.S Y) (k + 1) = nd (d.S Y) k + 2 / d.S Y by simp [nd]; /-> ⊢ 2 * (↑k + 1) / ↑(d.S Y) - 1 = 2 * ↑k / ↑(d.S Y) - 1 + 2 / ↑(d.S Y) -/ ring]
      linear_combination 2 * sq_nonneg (π * d.h / d.S Y * (2 * θ - 1))
    · grw [min_le_right, min_le_right, min_le_right, min_le_right]; /-> ⊢ (1 - θ) * ((1 - ϑ) * d.K + ϑ * d.K) + θ * ((1 - ϑ) * d.K + ϑ * d.K) ≤ d.K -/ linarith
end D2

structure Po where
  n : ℕ
  c : ℕ → ℝ
def Po.mul (p q : Po) : Po := ⟨p.n + q.n - 1, fun k => ∑ i ∈ range p.n, ∑ j ∈ range q.n, if i + j = k then p.c i * q.c j else 0⟩
def Po.one : Po := ⟨1, fun _ => 1⟩
def Po.ev (p : Po) (al K : ℝ) : ℝ := ∑ k ∈ range p.n, p.c k * rexp (-(al * k) * K)
lemma Po.ev_mul (p q : Po) (al K) : (p.mul q).ev al K = p.ev al K * q.ev al K := by
  simp only [ev, mul]; rw [sum_mul_sum]; simp only [sum_mul]
  --> ⊢ ∑ x ∈ range (p.n + q.n - 1), ∑ x_1 ∈ range p.n, ∑ i ∈ range q.n, (if x_1 + i = x then p.c x_1 * q.c i else 0) * rexp (-(al * ↑x) * K) = ∑ i ∈ range p.n, ∑ j ∈ range q.n, p.c i * rexp (-(al * ↑i) * K) * (q.c j * rexp (-(al * ↑j) * K))
  rw [← sum_comm_cycle]; congr! 2 with i hi j hj
  --> i : ℕ;  hi : i ∈ range p.n;  j : ℕ;  hj : j ∈ range q.n
  --> ⊢ ∑ z ∈ range (p.n + q.n - 1), (if i + j = z then p.c i * q.c j else 0) * rexp (-(al * ↑z) * K) = …
  simp only [ite_mul, zero_mul, sum_ite_eq]
  --> ⊢ (if i + j ∈ range (p.n + q.n - 1) then p.c i * q.c j * rexp (-(al * ↑(i + j)) * K) else 0) = …
  rw [if_pos (by grind), mul_mul_mul_comm, ← exp_add]; push_cast; /-> ⊢ p.c i * q.c j * rexp (-(al * (↑i + ↑j)) * K) = p.c i * q.c j * rexp (-(al * ↑i) * K + -(al * ↑j) * K) -/ ring_nf
@[simp] lemma Po.ev_one (al K) : one.ev al K = 1 := by simp [ev, one]
def El (al : ℝ) (p : Po) (o t : ℝ) (x : Space) (φ : ℝ) (ξ : Space) : ℂ := (p.ev al (‖ξ‖ ^ 2) * tg o t ξ) • ee (2 * π * ⟪ξ, x⟫ + φ)
@[fun_prop] lemma El_c (al p o t x φ) : Continuous (El al p o t x φ) := by unfold El Po.ev; /-> ⊢ Continuous fun ξ => ((∑ k ∈ range p.n, p.c k * rexp (-(al * ↑k) * ‖ξ‖ ^ 2)) * tg o t ξ) • ee (2 * π * ⟪ξ, x⟫ + φ) -/ fun_prop
structure IP (g : Space → ℝ) (u v : Space → ℂ) (r : ℝ) : Prop where
  h : HI volume (fun ξ => g ξ * ⟪u ξ, v ξ⟫) r
lemma IP.l {ι g v} {s : Finset ι} {w r : ι → ℝ} {u : ι → Space → ℂ} (h : ∀ i ∈ s, IP g (u i) v (r i)) : IP g (fun ξ => ∑ i ∈ s, w i • u i ξ) v (∑ i ∈ s, w i * r i) :=
  ⟨(HI.sum fun i hi => (h i hi).h.mul (w i)).cg fun ξ => by simp only [sum_inner, mul_sum, real_inner_smul_left, mul_left_comm]⟩
lemma IP.r {ι g v} {s : Finset ι} {w r : ι → ℝ} {u : ι → Space → ℂ} (h : ∀ i ∈ s, IP g v (u i) (r i)) : IP g v (fun ξ => ∑ i ∈ s, w i • u i ξ) (∑ i ∈ s, w i * r i) :=
  ⟨(HI.sum fun i hi => (h i hi).h.mul (w i)).cg fun ξ => by simp only [inner_sum, mul_sum, real_inner_smul_right, mul_left_comm]⟩
lemma IP.el {al o o' t t' x y φ θ} {g : Space → ℝ} {p q r : Po} (a0 : 0 < al) (h : 0 < o) (k : 0 < o')
    (e : ∀ ξ, r.ev al (‖ξ‖ ^ 2) = g ξ * (p.ev al (‖ξ‖ ^ 2) * q.ev al (‖ξ‖ ^ 2))) :
    IP g (El al p o t x φ) (El al q o' t' y θ) (∑ k ∈ range r.n, r.c k * WW (al * k + (o + o')) (t + t') (x - y) (φ - θ)) :=
  ⟨(HI.sum fun i _ => (WW_hi (by positivity) ..).mul _).cg fun ξ => by
    --> ⊢ g ξ * ⟪El al p o t x φ ξ, El al q o' t' y θ ξ⟫ = ∑ i ∈ range r.n, r.c i * (tg (al * ↑i + (o + o')) (t + t') ξ * cos (2 * π * ⟪ξ, x - y⟫ + (φ - θ)))
    trans r.ev al (‖ξ‖ ^ 2) * (tg o t ξ * tg o' t' ξ) * cos (2 * π * ⟪ξ, x - y⟫ + (φ - θ))
    --> ⊢ … = r.ev al (‖ξ‖ ^ 2) * (tg o t ξ * tg o' t' ξ) * cos (2 * π * ⟪ξ, x - y⟫ + (φ - θ))
    · rw [e, El, El, smul_in, ee_in, inner_sub_right]; /-> ⊢ g ξ * (p.ev al (‖ξ‖ ^ 2) * tg o t ξ * (q.ev al (‖ξ‖ ^ 2) * tg o' t' ξ) * cos (2 * π * ⟪ξ, x⟫ + φ - (2 * π * ⟪ξ, y⟫ + θ))) = g ξ * (p.ev al (‖ξ‖ ^ 2) * q.ev al (‖ξ‖ ^ 2)) * (tg o t ξ * tg o' t' ξ) * cos (2 * π * (⟪ξ, x⟫ - ⟪ξ, y⟫) + (φ - θ)) -/ ring_nf
    --> ⊢ r.ev al (‖ξ‖ ^ 2) * (tg o t ξ * tg o' t' ξ) * cos (2 * π * ⟪ξ, x - y⟫ + (φ - θ)) = …
    · simp only [Po.ev, sum_mul, ← mul_assoc (r.c _)]; congr! 2; simp only [tg, mul_assoc, ← exp_add]; /-> x✝ : ℕ;  a✝ : x✝ ∈ range r.n  ⊢ r.c x✝ * rexp (-(al * ↑x✝) * ‖ξ‖ ^ 2 + (-o * ‖ξ‖ ^ 2 + t * ξ.ofLp 0 + (-o' * ‖ξ‖ ^ 2 + t' * ξ.ofLp 0))) = r.c x✝ * rexp (-(al * ↑x✝ + (o + o')) * ‖ξ‖ ^ 2 + (t + t') * ξ.ofLp 0) -/ ring_nf⟩
lemma IP.val {g u v r s} (h : IP g u v r) (e : s = r) : IP g u v s := by rwa [e]
structure Ls where
  n : ℕ
  f : ℕ → ℕ → ℝ
def Ls.ev (l : Ls) (F : (ℕ → ℝ) → ℝ) : ℝ := ∑ i ∈ range l.n, F (l.f i)
def Ls.app (l m : Ls) : Ls := ⟨l.n + m.n, fun i z => if i < l.n then l.f i z else m.f (i - l.n) z⟩
def g2 (n m : ℕ) (f : ℕ → ℕ → ℕ → ℝ) : Ls := ⟨n * m, fun i => f (i / m) (i % m)⟩
def g3 (n m k : ℕ) (f : ℕ → ℕ → ℕ → ℕ → ℝ) : Ls := g2 (n * m) k fun i => f (i / m) (i % m)
lemma Ls.ev_mk (n f F) : (Ls.mk n f).ev F = ∑ i ∈ range n, F (f i) := rfl
lemma Ls.ev_app (l m : Ls) (F) : (l.app m).ev F = l.ev F + m.ev F := by simp +contextual only [ev, app, sum_range_add]; /-> ⊢ ((∑ i ∈ range l.n, F fun z => if i < l.n then l.f i z else m.f (i - l.n) z) + ∑ x ∈ range m.n, F fun z => if l.n + x < l.n then l.f (l.n + x) z else m.f (l.n + x - l.n) z) = ∑ i ∈ range l.n, F (l.f i) + ∑ i ∈ range m.n, F (m.f i) -/ congr! 2 <;> simp_all
lemma sum_flat (n m) (F : ℕ → ℕ → ℝ) : ∑ i ∈ range (n * m), F (i / m) (i % m) = ∑ i ∈ range n, ∑ j ∈ range m, F i j := by
  induction n with
  | zero => simp
  | succ n ih =>
    rw [add_one_mul, sum_range_add, ih, sum_range_succ]; congr 1; refine sum_congr rfl fun j hj => ?_
    rw [mem_range] at hj
    rw [mul_comm, Nat.mul_add_div (by omega), Nat.div_eq_of_lt hj, Nat.mul_add_mod, Nat.mod_eq_of_lt hj, add_zero]
lemma ev_g2 (n m f F) : (g2 n m f).ev F = ∑ i ∈ range n, ∑ j ∈ range m, F (f i j) := sum_flat n m fun i j => F (f i j)
lemma ev_g3 (n m k f F) : (g3 n m k f).ev F = ∑ i ∈ range n, ∑ j ∈ range m, ∑ l ∈ range k, F (f i j l) :=
  (ev_g2 ..).trans (sum_flat n m fun i j => ∑ l ∈ range k, F (f i j l))
def v3 (a b c : ℝ) (z : ℕ) : ℝ := if z = 0 then a else if z = 1 then b else c
@[simp] lemma v30 (a b c) : v3 a b c 0 = a := rfl
@[simp] lemma v31 (a b c) : v3 a b c 1 = b := rfl
@[simp] lemma v32 (a b c) : v3 a b c 2 = c := rfl
/-- coefficient, exponent and tilt of a product of Gaussians -/
def gp (c s A l : ℝ) : ℕ → ℝ := v3 (c * nrm (A + l ^ 2 * s)) (s * A / (A + l ^ 2 * s)) 0
def gw (c s A l t : ℝ) : ℕ → ℝ := v3 (c * (nrm (A + l ^ 2 * s) * rexp (t ^ 2 / (4 * (A + l ^ 2 * s))))) (s * A / (A + l ^ 2 * s)) (l * s * t / (A + l ^ 2 * s))
def eK (K : ℝ) (v : ℕ → ℝ) : ℝ := v 0 * rexp (-v 1 * K)
def eT (ξ : Space) (v : ℕ → ℝ) : ℝ := v 0 * tg (v 1) (v 2) ξ
def eL (q : ℝ) (v : ℕ → ℝ) : ℝ := v 0 * rexp (-v 1 * q ^ 2 - v 2 * q)
lemma GS.gp {s A} (hs : 0 < s) (hA : 0 < A) (c l : ℝ) : GS (fun x => gs s x * (c * gs A (l • x))) fun K => eK K (gp c s A l) :=
  ((GS.atom (a := s * A / (A + l ^ 2 * s)) (by positivity)).mul _).cg (fun x => by rw [mul_left_comm, GP0 hs hA, ← mul_assoc]; rfl) fun _ => rfl
structure KS (m : ℤ) (k : Space → Space → ℝ) (e : Space → ℝ) : Prop where
  b : BI e
  h : ∀ y x, k y x = Ker e 0 m y x
lemma KS.add {m f g F G} (h : KS m f F) (k : KS m g G) : KS m (fun y x => f y x + g y x) fun a => F a + G a :=
  ⟨h.b.add k.b, fun y x => by rw [h.h, k.h]; /-> ⊢ Ker F 0 m y x + Ker G 0 m y x = Ker (fun a => F a + G a) 0 m y x -/ exact ((h.b.hi ..).add (k.b.hi ..)).eq ((h.b.add k.b).hi ..) fun _ => by ring⟩
lemma KS.mul {m f F} (c) (h : KS m f F) : KS m (fun y x => c * f y x) fun a => c * F a :=
  ⟨h.b.mul c, fun y x => by simp only [h.h, Ker, mul_assoc, integral_const_mul]⟩
lemma KS.sum {m ι} {s : Finset ι} {f : ι → Space → Space → ℝ} {F : ι → Space → ℝ} (h : ∀ i ∈ s, KS m (f i) (F i)) :
    KS m (fun y x => ∑ i ∈ s, f i y x) fun a => ∑ i ∈ s, F i a := by
  simpa only [Finset.sum_fn] using sum_ind2 (KS m) ⟨.zero, by simp [Ker]⟩ KS.add h
lemma KS.cg {m} {f g : Space → Space → ℝ} {F G : Space → ℝ} (h : KS m f F) (a : ∀ y x, g y x = f y x) (b : ∀ x, G x = F x) : KS m g G := by rwa [funext₂ a, funext b]
lemma KS.atom {m a} (p : 0 < a) (t) : KS m (fun y x => WW a t (y - x) (-ph m x)) fun ξ => tg a t ξ :=
  ⟨tg_bi p t, fun y x => by rw [Ker, (WW_hi p ..).2]; /-> ⊢ WW a t (y - x) (-ph m x) = WW a t (y - x) (ph 0 y - ph m x) -/ simp⟩
lemma GS.ks {f F} (h : GS f F) : KS 0 (fun y x => f (y - x)) fun ξ => F (‖ξ‖ ^ 2) := by
  induction h with
  --> ⊢ KS 0 (fun y x => (fun x => 0) (y - x)) fun ξ => (fun x => 0) (‖ξ‖ ^ 2)
  | zero => exact ⟨.zero, by simp [Ker]⟩
  --> a✝ : ℝ;  p : 0 < a✝
  --> ⊢ KS 0 (fun y x => (fun x => gs a✝ x) (y - x)) fun ξ => (fun K => rexp (-a✝ * K)) (‖ξ‖ ^ 2)
  | atom p => exact (KS.atom p 0).cg (by simp [WW0]) (by simp [tg])
  --> a✝¹ : GS f✝ F✝;  a✝ : GS g✝ G✝;  h : KS 0 (fun y x => f✝ (y - x)) fun ξ => F✝ (‖ξ‖ ^ 2)
  --> k : KS 0 (fun y x => g✝ (y - x)) fun ξ => G✝ (‖ξ‖ ^ 2)
  --> ⊢ KS 0 (fun y x => (fun x => f✝ x + g✝ x) (y - x)) fun ξ => (fun K => F✝ K + G✝ K) (‖ξ‖ ^ 2)
  | add _ _ h k => exact h.add k
  --> c : ℝ;  a✝ : GS f✝ F✝;  h : KS 0 (fun y x => f✝ (y - x)) fun ξ => F✝ (‖ξ‖ ^ 2)
  --> ⊢ KS 0 (fun y x => (fun x => c * f✝ x) (y - x)) fun ξ => (fun K => c * F✝ K) (‖ξ‖ ^ 2)
  | mul c _ h => exact h.mul c
lemma KS.gw {m s A} (hs : 0 < s) (hA : 0 < A) (c l t : ℝ) : KS m (fun y x => gs s (y - x) * (c * WW A t (l • (y - x)) (-ph m x))) fun ξ => eT ξ (gw c s A l t) :=
  ((KS.atom (a := s * A / (A + l ^ 2 * s)) (by positivity) _).mul _).cg (fun y x => by rw [mul_left_comm, gs_WW hs hA, ← mul_assoc]; rfl) fun _ => rfl
lemma Loc.gw {m : ℤ} {s A} (hs : 0 < s) (hA : 0 < A) (c l t : ℝ) : Loc (fun y x => gs s (y - x) * (c * WW A t (l • (y - x)) (-ph m x))) fun y => eL (m * qq) (gw c s A l t) * cos (ph m y) :=
  ((Loc.atom (a := s * A / (A + l ^ 2 * s)) (by positivity) _ m).mul _).cg (fun y x => by rw [mul_left_comm, gs_WW hs hA, ← mul_assoc]; rfl) fun _ => mul_assoc (_root_.gw c s A l t 0) ..

structure LB where
  (al eps kp tw a0 : ℝ)
  G : Po
  (nA ns nb nh nt nJ ng nm nr nZ nE nI : ℕ)
  (s l o tl ga gr aE cE aI cI be : ℕ → ℝ)
  (fc hc wc : ℕ → ℕ → ℕ → ℝ)
  (mc rc Z : ℕ → ℕ → ℝ)
namespace LB
variable (d : LB)
structure Pos : Prop where
  al : 0 < d.al
  eps : 0 < d.eps
  kp : 0 < d.kp
  tw : 0 < d.tw
  a0 : 0 < d.a0
  s : ∀ i, 0 < d.s i
  o : ∀ i, 0 < d.o i
  ga : ∀ i, 0 < d.ga i
  gr : ∀ i, 0 < d.gr i
  aE : ∀ i, 0 < d.aE i
  aI : ∀ i, 0 < d.aI i
  be : ∀ i, 0 < d.be i
  ns : d.ns ≤ d.nb
def N (τ : ℕ) : ℕ := if τ = 0 then d.ns else d.nb
def f (τ b : ℕ) : Po := ⟨d.nA, d.fc τ b⟩
def h (m j : ℕ) : Po := ⟨d.nh, d.hc m j⟩
def ff (τ υ b c : ℕ) : Po := d.G.mul ((d.f τ b).mul (d.f υ c))
def fh (τ b m j : ℕ) : Po := d.G.mul ((d.f τ b).mul (d.h m j))
def hh (m n i j : ℕ) : Po := d.G.mul ((d.h m i).mul (d.h n j))
def nff : ℕ := d.G.n + (d.nA + d.nA - 1) - 1
def nfh : ℕ := d.G.n + (d.nA + d.nh - 1) - 1
def uA (x : Space) : Space → ℂ := El d.al .one d.eps 0 x 0
def uF (τ : ℕ) (x y ξ : Space) : ℂ := ∑ b ∈ range (d.N τ), gs (d.s b) (y - x) • El d.al (d.f τ b) (d.o b) 0 (x + d.l b • (y - x)) 0 ξ
def uH (m j : ℕ) (x : Space) : Space → ℂ := El d.al (d.h m j) d.al (d.tl j) x (ph (m - 2) x)
def Kff (τ υ : ℕ) (u r : Space) (w : ℝ → ℝ → Space) : ℝ := ∑ b ∈ range (d.N τ), ∑ c ∈ range (d.N υ), ∑ k ∈ range d.nff,
  gs (d.s b) u * (gs (d.s c) r * ((d.ff τ υ b c).c k * gs (d.al * k + (d.o b + d.o c)) (w (d.l b) (d.l c))))
def Kaf (τ : ℕ) (u r : Space) : ℝ := ∑ b ∈ range (d.N τ), ∑ k ∈ range d.nA, gs (d.s b) r * (d.fc τ b k * gs (d.al * k + (d.eps + d.o b)) (u - d.l b • r))
def Kah (m j : ℕ) (y x : Space) : ℝ := ∑ k ∈ range d.nh, d.hc m j k * WW (d.al * k + (d.eps + d.al)) (d.tl j) (y - x) (-ph (m - 2) x)
def Kfh (w : ℝ → ℝ) (τ m j : ℕ) (y x : Space) : ℝ := ∑ b ∈ range (d.N τ), ∑ k ∈ range d.nfh,
  gs (d.s b) (y - x) * ((d.fh τ b m j).c k * WW (d.al * k + (d.o b + d.al)) (d.tl j) (w (d.l b) • (y - x)) (-ph (m - 2) x))
def Khh (m n i j : ℕ) (u : Space) (φ : ℝ) : ℝ := ∑ k ∈ range (d.hh m n i j).n, (d.hh m n i j).c k * WW (d.al * k + (d.al + d.al)) (d.tl i + d.tl j) u φ
def Gf (ξ : Space) : ℝ := d.G.ev d.al (‖ξ‖ ^ 2)
def ea (ξ : Space) : ℝ := rexp (-(d.eps + d.eps) * ‖ξ‖ ^ 2) / d.Gf ξ
abbrev HH := Lp ℂ 2 (volume : Measure Space)
structure Feat (a : Space → HH) (h : ℕ → ℕ → Space → HH) (f : ℕ → Space × Space → HH) : Prop where
  aa : ∀ y x, ⟪a y, a x⟫ = Ker d.ea 0 0 y x
  af : ∀ τ y x v, ⟪a y, f τ (x, v)⟫ = d.Kaf τ (y - x) (v - x)
  ah : ∀ m j y x, ⟪a y, h m j x⟫ = d.Kah m j y x
  ff : ∀ τ υ p q, ⟪f τ p, f υ q⟫ = d.Kff τ υ (p.2 - p.1) (q.2 - q.1) fun l m => p.1 + l • (p.2 - p.1) - (q.1 + m • (q.2 - q.1))
  f1 : ∀ τ m j y x, ⟪f τ (x, y), h m j x⟫ = d.Kfh id τ m j y x
  f2 : ∀ τ m j y x, ⟪f τ (y, x), h m j x⟫ = d.Kfh (1 - ·) τ m j y x
  hh : ∀ (m n : ℕ) i j y x, ⟪h m i y, h n j x⟫ = d.Khh m n i j (y - x) (ph (m - 2) y - ph (n - 2) x)
variable {d}
lemma Feat.c {a h f} (F : d.Feat a h f) (b : BI d.ea) : Continuous a ∧ (∀ m j, Continuous (h m j)) ∧ ∀ τ, Continuous (f τ) := by
  refine ⟨?_, fun _ _ => ?_, fun _ => ?_⟩ <;> apply cont_of_inner <;> simp only [F.aa, F.hh, F.ff, Khh, WW, Kff] <;> fp
lemma feat (P : d.Pos) (G0 : ∀ ξ, 0 < d.Gf ξ) (b : BI d.ea) : ∃ a h f, d.Feat a h f := by
  have s0 (ξ) : √(d.Gf ξ) ≠ 0 := (sqrt_pos.2 (G0 ξ)).ne'
  have cG : Continuous d.Gf := by unfold Gf Po.ev; /-> ⊢ Continuous fun ξ => ∑ k ∈ range d.G.n, d.G.c k * rexp (-(d.al * ↑k) * ‖ξ‖ ^ 2) -/ fun_prop
  have aa (y x) : HI volume (fun ξ => (d.Gf ξ)⁻¹ * ⟪d.uA y ξ, d.uA x ξ⟫) (Ker d.ea 0 0 y x) := (b.hi ..).cg fun ξ => by
    --> y x ξ : Space
    --> ⊢ (d.Gf ξ)⁻¹ * ⟪d.uA y ξ, d.uA x ξ⟫ = d.ea ξ * cos (2 * π * ⟪ξ, y - x⟫ + (ph 0 y - ph 0 x))
    simp only [uA, El, smul_in, ee_in, Po.ev_one, one_mul, tg_mul, ph0, inner_sub_right]; rw [tg, ea]; /-> ⊢ (d.Gf ξ)⁻¹ * (rexp (-(d.eps + d.eps) * ‖ξ‖ ^ 2 + (0 + 0) * ξ.ofLp 0) * cos (2 * π * ⟪ξ, y⟫ + 0 - (2 * π * ⟪ξ, x⟫ + 0))) = rexp (-(d.eps + d.eps) * ‖ξ‖ ^ 2) / d.Gf ξ * cos (2 * π * (⟪ξ, y⟫ - ⟪ξ, x⟫) + (0 - 0)) -/ ring_nf
  have af (τ y x v) : IP (fun _ => 1) (d.uA y) (d.uF τ x v) _ := .r fun b _ => .el (r := d.f τ b) P.al P.eps (P.o b) (by simp)
  --> af : ∀ (τ : ℕ) (y x v : Space), IP (fun x => 1) (d.uA y) (d.uF τ x v) (∑ i ∈ range (d.N τ), gs (d.s i) (v - x) * ∑ k ∈ range (d.f τ i).n, (d.f τ i).c k * WW (d.al * ↑k + (d.eps + d.o i)) (0 + 0) (y - (x + d.l i • (v - x))) (0 - 0))
  have ah (m j y x) : IP (fun _ => 1) (d.uA y) (d.uH m j x) _ := .el (r := d.h m j) P.al P.eps P.al (by simp)
  --> ah : ∀ (m j : ℕ) (y x : Space), IP (fun x => 1) (d.uA y) (d.uH m j x) (∑ k ∈ range (d.h m j).n, (d.h m j).c k * WW (d.al * ↑k + (d.eps + d.al)) (0 + d.tl j) (y - x) (0 - ph (↑m - 2) x))
  have ff (τ υ y u x v) : IP d.Gf (d.uF τ y u) (d.uF υ x v) _ := .l fun b _ => .r fun c _ => .el (r := d.ff τ υ b c) P.al (P.o b) (P.o c) (by simp [ff, Po.ev_mul, Gf])
  --> ff : ∀ (τ υ : ℕ) (y u x v : Space), IP d.Gf (d.uF τ y u) (d.uF υ x v) (∑ i ∈ range (d.N τ), gs (d.s i) (u - y) * ∑ i_1 ∈ range (d.N υ), gs (d.s i_1) (v - x) * ∑ k ∈ range (d.ff τ υ i i_1).n, (d.ff τ υ i i_1).c k * WW (d.al * ↑k + (d.o i + d.o i_1)) (0 + 0) (y + d.l i • (u - y) - (x + d.l i_1 • (v - x))) (0 - 0))
  have fh (τ m j y u x) : IP d.Gf (d.uF τ y u) (d.uH m j x) _ := .l fun b _ => .el (r := d.fh τ b m j) P.al (P.o b) P.al (by simp [fh, Po.ev_mul, Gf])
  --> fh : ∀ (τ m j : ℕ) (y u x : Space), IP d.Gf (d.uF τ y u) (d.uH m j x) (∑ i ∈ range (d.N τ), gs (d.s i) (u - y) * ∑ k ∈ range (d.fh τ i m j).n, (d.fh τ i m j).c k * WW (d.al * ↑k + (d.o i + d.al)) (0 + d.tl j) (y + d.l i • (u - y) - x) (0 - ph (↑m - 2) x))
  have hh (m n i j y x) : IP d.Gf (d.uH m i y) (d.uH n j x) _ := .el (r := d.hh m n i j) P.al P.al P.al (by simp [hh, Po.ev_mul, Gf])
  --> hh : ∀ (m n i j : ℕ) (y x : Space), IP d.Gf (d.uH m i y) (d.uH n j x) (∑ k ∈ range (d.hh m n i j).n, (d.hh m n i j).c k * WW (d.al * ↑k + (d.al + d.al)) (d.tl i + d.tl j) (y - x) (ph (↑m - 2) y - ph (↑n - 2) x))
  obtain ⟨k, hk⟩ := ex_feat (X := Space ⊕ (ℕ × ℕ × Space) ⊕ (ℕ × Space × Space)) ℂ (Sum.elim (fun x ξ => (√(d.Gf ξ))⁻¹ • d.uA x ξ)
    (Sum.elim (fun p ξ => √(d.Gf ξ) • d.uH p.1 p.2.1 p.2.2 ξ) fun p ξ => √(d.Gf ξ) • d.uF p.1 p.2.1 p.2.2 ξ))
    (by rintro (_ | _ | _) <;> simp only [Sum.elim_inl, Sum.elim_inr, uA, uH, uF] <;> fun_prop (disch := exact s0))
    (by rintro (_ | _ | _) <;> simp only [Sum.elim_inl, Sum.elim_inr, smul_in, ← mul_inv, mul_self_sqrt (G0 _).le]
        --> val✝ : Space  ⊢ Integrable (fun z => (d.Gf z)⁻¹ * ⟪d.uA val✝ z, d.uA val✝ z⟫) volume
        exacts [(aa ..).1, (hh ..).h.1, (ff ..).h.1])
  --> k : Space ⊕ ℕ × ℕ × Space ⊕ ℕ × Space × Space → ↥(Lp ℂ 2 volume)
  --> hk : ∀ (x y : Space ⊕ ℕ × ℕ × Space ⊕ ℕ × Space × Space), ⟪k x, k y⟫ = ∫ (z : Space), ⟪Sum.elim (fun x ξ => (√(d.Gf ξ))⁻¹ • d.uA x ξ) (Sum.elim (fun p ξ => √(d.Gf ξ) • d.uH p.1 p.2.1 p.2.2 ξ) fun p ξ => √(d.Gf ξ) • d.uF p.1 p.2.1 p.2.2 ξ) x z, Sum.elim (fun x ξ => (√(d.Gf ξ))⁻¹ • d.uA x ξ) (Sum.elim (fun p ξ => √(d.Gf ξ) • d.uH p.1 p.2.1 p.2.2 ξ) fun p ξ => √(d.Gf ξ) • d.uF p.1 p.2.1 p.2.2 ξ) y z⟫
  refine ⟨fun x => k (.inl x), fun m j x => k (.inr (.inl (m, j, x))), fun τ p => k (.inr (.inr (τ, p))), ?_⟩
  --> ⊢ d.Feat (fun x => k (Sum.inl x)) (fun m j x => k (Sum.inr (Sum.inl (m, j, x)))) fun τ p => k (Sum.inr (Sum.inr (τ, p)))
  constructor <;> intros <;> simp only [hk, Sum.elim_inl, Sum.elim_inr, smul_in, ← mul_inv, mul_self_sqrt (G0 _).le, inv_mul_cancel₀ (s0 _),
    (aa _ _).2, (af _ _ _ _).h.2, (ah _ _ _ _).h.2, (ff _ _ _ _ _ _).h.2, (fh _ _ _ _ _ _).h.2, (hh _ _ _ _ _ _).h.2, mul_sum, zero_add, zero_sub, neg_zero, WW0]
  --> τ✝ : ℕ;  y✝ x✝ v✝ : Space
  --> ⊢ ∑ x ∈ range (d.N τ✝), ∑ i ∈ range (d.f τ✝ x).n, gs (d.s x) (v✝ - x✝) * ((d.f τ✝ x).c i * gs (d.al * ↑i + (d.eps + d.o x)) (y✝ - (x✝ + d.l x • (v✝ - x✝)))) = d.Kaf τ✝ (y✝ - x✝) (v✝ - x✝)
  · simp only [Kaf, sub_sub]; /-> ⊢ … = ∑ x ∈ range (d.N τ✝), ∑ x_1 ∈ range d.nA, gs (d.s x) (v✝ - x✝) * (d.fc τ✝ x x_1 * gs (d.al * ↑x_1 + (d.eps + d.o x)) (y✝ - (x✝ + d.l x • (v✝ - x✝)))) -/ rfl
  --> m✝ j✝ : ℕ;  y✝ x✝ : Space
  --> ⊢ ∑ x ∈ range (d.h m✝ j✝).n, (d.h m✝ j✝).c x * WW (d.al * ↑x + (d.eps + d.al)) (d.tl j✝) (y✝ - x✝) (-ph (↑m✝ - 2) x✝) = d.Kah m✝ j✝ y✝ x✝
  · rfl
  --> τ✝ υ✝ : ℕ;  p✝ q✝ : Space × Space
  --> ⊢ ∑ x ∈ range (d.N τ✝), ∑ x_1 ∈ range (d.N υ✝), ∑ i ∈ range (d.ff τ✝ υ✝ x x_1).n, gs (d.s x) (p✝.2 - p✝.1) * (gs (d.s x_1) (q✝.2 - q✝.1) * ((d.ff τ✝ υ✝ x x_1).c i * gs (d.al * ↑i + (d.o x + d.o x_1)) (p✝.1 + d.l x • (p✝.2 - p✝.1) - (q✝.1 + d.l x_1 • (q✝.2 - q✝.1))))) = d.Kff τ✝ υ✝ (p✝.2 - p✝.1) (q✝.2 - q✝.1) fun l m => p✝.1 + l • (p✝.2 - p✝.1) - (q✝.1 + m • (q✝.2 - q✝.1))
  · rfl
  --> τ✝ m✝ j✝ : ℕ;  y✝ x✝ : Space
  --> ⊢ ∑ x ∈ range (d.N τ✝), ∑ i ∈ range (d.fh τ✝ x m✝ j✝).n, gs (d.s x) (y✝ - x✝) * ((d.fh τ✝ x m✝ j✝).c i * WW (d.al * ↑i + (d.o x + d.al)) (d.tl j✝) (x✝ + d.l x • (y✝ - x✝) - x✝) (-ph (↑m✝ - 2) x✝)) = d.Kfh id τ✝ m✝ j✝ y✝ x✝
  · simp only [add_sub_cancel_left]; /-> ⊢ ∑ x ∈ range (d.N τ✝), ∑ x_1 ∈ range (d.fh τ✝ x m✝ j✝).n, gs (d.s x) (y✝ - x✝) * ((d.fh τ✝ x m✝ j✝).c x_1 * WW (d.al * ↑x_1 + (d.o x + d.al)) (d.tl j✝) (d.l x • (y✝ - x✝)) (-ph (↑m✝ - 2) x✝)) = d.Kfh id τ✝ m✝ j✝ y✝ x✝ -/ rfl
  --> τ✝ m✝ j✝ : ℕ;  y✝ x✝ : Space
  --> ⊢ ∑ x ∈ range (d.N τ✝), ∑ i ∈ range (d.fh τ✝ x m✝ j✝).n, gs (d.s x) (x✝ - y✝) * ((d.fh τ✝ x m✝ j✝).c i * WW (d.al * ↑i + (d.o x + d.al)) (d.tl j✝) (y✝ + d.l x • (x✝ - y✝) - x✝) (-ph (↑m✝ - 2) x✝)) = d.Kfh (fun x => 1 - x) τ✝ m✝ j✝ y✝ x✝
  · refine sum_congr rfl fun _ _ => sum_congr rfl fun _ _ => ?_
    --> x✝² : x✝³ ∈ range (d.N τ✝);  x✝ : x✝¹ ∈ range d.nfh
    --> ⊢ gs (d.s x✝³) (x✝⁴ - y✝) * ((d.fh τ✝ x✝³ m✝ j✝).c x✝¹ * WW (d.al * ↑x✝¹ + (d.o x✝³ + d.al)) (d.tl j✝) (y✝ + d.l x✝³ • (x✝⁴ - y✝) - x✝⁴) (-ph (↑m✝ - 2) x✝⁴)) = gs (d.s x✝³) (y✝ - x✝⁴) * ((d.fh τ✝ x✝³ m✝ j✝).c x✝¹ * WW (d.al * ↑x✝¹ + (d.o x✝³ + d.al)) (d.tl j✝) ((fun x => 1 - x) (d.l x✝³) • (y✝ - x✝⁴)) (-ph (↑m✝ - 2) x✝⁴))
    rw [gs_comm]; congr 3; /-> ⊢ y✝ + d.l x✝³ • (x✝⁴ - y✝) - x✝⁴ = (fun x => 1 - x) (d.l x✝³) • (y✝ - x✝⁴) -/ module
  --> m✝ n✝ i✝ j✝ : ℕ;  y✝ x✝ : Space
  --> ⊢ ∑ k ∈ range (d.hh m✝ n✝ i✝ j✝).n, (d.hh m✝ n✝ i✝ j✝).c k * WW (d.al * ↑k + (d.al + d.al)) (d.tl i✝ + d.tl j✝) (y✝ - x✝) (ph (↑m✝ - 2) y✝ - ph (↑n✝ - 2) x✝) = d.Khh m✝ n✝ i✝ j✝ (y✝ - x✝) (ph (↑m✝ - 2) y✝ - ph (↑n✝ - 2) x✝)
  · rfl
variable (d)
def Xk (τ : ℕ) (u r : Space) : ℝ := d.Kff 0 τ u r fun l m => (1 - l) • u - m • r
def ss (b c : ℕ) : ℝ := d.s b * d.s c / (d.s c + d.s b)
def lS : Ls := g3 d.ns d.ns d.nff fun b c k => gp ((d.ff 0 0 b c).c k * nrm (d.s c + d.s b)) (d.ss b c) (d.al * k + (d.o b + d.o c)) (1 - d.l b - d.l c)
def cA (b c k : ℕ) : ℝ := d.al * k + (d.o b + d.o c) + (d.l c - d.l b) ^ 2 * d.ss b c
def cL (b c : ℕ) : ℝ := d.l c - (d.l c - d.l b) * (d.s b / (d.s c + d.s b))
def Kc (τ υ : ℕ) (u : Space) : ℝ := ∑ b ∈ range (d.N τ), ∑ c ∈ range (d.N υ), ∑ k ∈ range d.nff, gs (d.s c + d.s b) u * ((d.ff τ υ b c).c k * gs (d.cA b c k) (d.cL b c • u))
def Hq (m n i j : ℕ) : ℝ := ∑ k ∈ range (d.hh m n i j).n, (d.hh m n i j).c k * (rexp ((d.tl i + d.tl j) ^ 2 / (4 * (d.al * k + (d.al + d.al)))) * nrm (d.al * k + (d.al + d.al)))
def Hc : ℝ := ∑ m ∈ range 5, ∑ i ∈ range d.nt, ∑ j ∈ range d.nt, d.Hq m m i j
def vl (τ m : ℕ) : ℝ := ∑ j ∈ range d.nt, ∑ b ∈ range (d.N τ), ∑ k ∈ range d.nfh, eL (((m : ℝ) - 2) * qq) (gw ((d.fh τ b m j).c k) (d.s b) (d.al * k + (d.o b + d.al)) (d.l b) (d.tl j))
def Kl (s : ℝ) (τ : ℕ) (y x : Space) : ℝ := ∑ m ∈ range 5, s ^ m * ∑ j ∈ range d.nt, d.Kfh id τ m j y x
def gl (m j : ℕ) : Ls := (g2 d.ns d.nfh fun b k => gw (2 * (d.fh 0 b m j).c k) (d.s b) (d.al * k + (d.o b + d.al)) (1 - d.l b) (d.tl j)).app
  (.app ⟨d.nh, fun k => v3 (-2 * d.hc m j k) (d.al * k + (d.eps + d.al)) (d.tl j)⟩ ⟨d.nI, fun k => v3 (if m = 2 ∧ j = 0 then d.cI k else 0) (d.aI k) 0⟩)
def KI (u : Space) : ℝ := ∑ k ∈ range d.nI, d.cI k * gs (d.aI k) u
variable {d} (P : d.Pos)
include P
lemma Pos.lat (k : ℕ) {a b} (_ : 0 < a) (_ : 0 < b) : 0 < d.al * k + (a + b) := by have := P.al; /-> this : 0 < d.al -/ positivity
lemma Pos.ss (b c) : 0 < d.ss b c := by have := P.s b; have := P.s c; unfold LB.ss; /-> this✝ : 0 < d.s b;  this : 0 < d.s c  ⊢ 0 < d.s b * d.s c / (d.s c + d.s b) -/ positivity
lemma Pos.cA (b c k) : 0 < d.cA b c k := add_pos_of_pos_of_nonneg (P.lat k (P.o b) (P.o c)) (mul_nonneg (sq_nonneg _) (P.ss b c).le)
lemma gsS : GS (fun u => d.Xk 0 u u) fun K => d.lS.ev (eK K) := by
  simp only [lS, ev_g3, Xk, Kff, N, if_true]
  --> ⊢ GS (fun u => ∑ x ∈ range d.ns, ∑ x_1 ∈ range d.ns, ∑ x_2 ∈ range d.nff, gs (d.s x) u * (gs (d.s x_1) u * ((d.ff 0 0 x x_1).c x_2 * gs (d.al * ↑x_2 + (d.o x + d.o x_1)) ((1 - d.l x) • u - d.l x_1 • u)))) fun K => ∑ i ∈ range d.ns, ∑ j ∈ range d.ns, ∑ l ∈ range d.nff, eK K (gp ((d.ff 0 0 i j).c l * nrm (d.s j + d.s i)) (d.ss i j) (d.al * ↑l + (d.o i + d.o j)) (1 - d.l i - d.l j))
  refine .sum fun b _ => .sum fun c _ => .sum fun k _ => (GS.gp (P.ss b c) (P.lat k (P.o b) (P.o c)) _ _).cg (fun u => ?_) fun _ => rfl
  --> b : ℕ;  x✝² : b ∈ range d.ns;  c : ℕ;  x✝¹ : c ∈ range d.ns;  k : ℕ;  x✝ : k ∈ range d.nff;  u : Space
  --> ⊢ gs (d.s b) u * (gs (d.s c) u * ((d.ff 0 0 b c).c k * gs (d.al * ↑k + (d.o b + d.o c)) ((1 - d.l b) • u - d.l c • u))) = gs (d.ss b c) u * ((d.ff 0 0 b c).c k * nrm (d.s c + d.s b) * gs (d.al * ↑k + (d.o b + d.o c)) ((1 - d.l b - d.l c) • u))
  have := GP0 (P.s b) (P.s c) 1 u
  --> this : gs (d.s b) u * gs (d.s c) (1 • u) = nrm (d.s c + 1 ^ 2 * d.s b) * gs (d.s b * d.s c / (d.s c + 1 ^ 2 * d.s b)) u
  simp only [one_smul, one_pow, one_mul] at this
  --> this : gs (d.s b) u * gs (d.s c) u = nrm (d.s c + d.s b) * gs (d.s b * d.s c / (d.s c + d.s b)) u
  rw [← mul_assoc, this, ← sub_smul, ss]; /-> ⊢ nrm (d.s c + d.s b) * gs (d.s b * d.s c / (d.s c + d.s b)) u * ((d.ff 0 0 b c).c k * …) = gs (d.s b * d.s c / (d.s c + d.s b)) u * ((d.ff 0 0 b c).c k * nrm (d.s c + d.s b) * gs (d.al * ↑k + (d.o b + d.o c)) ((1 - d.l b - d.l c) • u)) -/ ring
lemma Kc_hi (τ υ y z) : HI volume (fun x => d.Kff τ υ (y - x) (z - x) fun l m => x + l • (y - x) - (x + m • (z - x))) (d.Kc τ υ (y - z)) := by
  refine .sum fun b _ => .sum fun c _ => .sum fun k _ => ?_
  --> b : ℕ;  x✝² : b ∈ range (d.N τ);  c : ℕ;  x✝¹ : c ∈ range (d.N υ);  k : ℕ;  x✝ : k ∈ range d.nff
  --> ⊢ HI volume (fun x => gs (d.s b) (y - x) * (gs (d.s c) (z - x) * ((d.ff τ υ b c).c k * gs (d.al * ↑k + (d.o b + d.o c)) ((fun l m => x + l • (y - x) - (x + m • (z - x))) (d.l b) (d.l c))))) (gs (d.s c + d.s b) (y - z) * ((d.ff τ υ b c).c k * gs (d.cA b c k) (d.cL b c • (y - z))))
  have := (G3 (P.s b) (P.s c) (P.lat k (P.o b) (P.o c)) (d.l c - d.l b) (y - z) (d.l c • (y - z))).mul ((d.ff τ υ b c).c k)
  --> this : HI volume (fun x => (d.ff τ υ b c).c k * (gs (d.s b) x * gs (d.s c) (y - z - x) * gs (d.al * ↑k + (d.o b + d.o c)) (d.l c • (y - z) - (d.l c - d.l b) • x))) ((d.ff τ υ b c).c k * (gs (d.s c + d.s b) (y - z) * gs (d.al * ↑k + (d.o b + d.o c) + (d.l c - d.l b) ^ 2 * (d.s b * d.s c / (d.s c + d.s b))) (d.l c • (y - z) - ((d.l c - d.l b) * (d.s b / (d.s c + d.s b))) • (y - z))))
  have H {f : Space → ℝ} {v} (h : HI volume f v) : HI volume (fun x => f (y - x)) v := ⟨h.1.comp_sub_left y, (integral_sub_left_eq_self ..).trans h.2⟩
  refine ((H this).cg fun x => ?_).val (by rw [← sub_smul, cA, cL, ss]; ring)
  --> x : Space
  --> ⊢ … = (d.ff τ υ b c).c k * (gs (d.s b) (y - x) * gs (d.s c) (y - z - (y - x)) * gs (d.al * ↑k + (d.o b + d.o c)) (d.l c • (y - z) - (d.l c - d.l b) • (y - x)))
  rw [← mul_assoc, mul_left_comm, gs_comm _ z]; /-> ⊢ (d.ff τ υ b c).c k * (gs (d.s b) (y - x) * gs (d.s c) (x - z) * …) = … -/ congr 2 <;> [congr 2; congr 1] <;> module
lemma locK (s τ) : Loc (d.Kl s τ) fun y => ∑ m ∈ range 5, s ^ m * (d.vl τ m * cos (ph (m - 2) y)) := by
  simp only [vl, sum_mul]
  --> ⊢ Loc (d.Kl s τ) fun y => ∑ x ∈ range 5, s ^ x * ∑ x_1 ∈ range d.nt, ∑ x_2 ∈ range (d.N τ), ∑ i ∈ range d.nfh, eL ((↑x - 2) * qq) (gw ((d.fh τ x_2 x x_1).c i) (d.s x_2) (d.al * ↑i + (d.o x_2 + d.al)) (d.l x_2) (d.tl x_1)) * cos (ph (↑x - 2) y)
  exact .sum fun m _ => .mul _ (.sum fun j _ => .sum fun b _ => .sum fun k _ => (Loc.gw (P.s b) (P.lat k (P.o b) P.al) ..).cg (fun _ _ => rfl) (by simp))
lemma ksG (m j : ℕ) : KS (m - 2) (fun y x => 2 * d.Kfh (1 - ·) 0 m j y x + (-2 * d.Kah m j y x + (if m = 2 ∧ j = 0 then 1 else 0) * d.KI (y - x))) fun ξ => (d.gl m j).ev (eT ξ) := by
  simp only [gl, Ls.ev_app, ev_g2, Ls.ev_mk, Kfh, Kah, KI, mul_sum]
  refine .add (.sum fun b _ => .sum fun k _ => (KS.gw (P.s b) (P.lat k (P.o b) P.al) ..).cg (fun _ _ => by ring) fun _ => rfl)
    (.add (.sum fun k _ => ((KS.atom (P.lat k P.eps P.al) (d.tl j)).mul (-2 * d.hc m j k)).cg (fun _ _ => by ring) fun _ => rfl)
    (.sum fun k _ => ((KS.atom (P.aI k) 0).mul (if m = 2 ∧ j = 0 then d.cI k else 0)).cg (fun _ _ => ?_) fun _ => rfl))
  --> k : ℕ;  x✝² : k ∈ range d.nI;  x✝¹ x✝ : Space
  --> ⊢ (if m = 2 ∧ j = 0 then 1 else 0) * (d.cI k * gs (d.aI k) (x✝¹ - x✝)) = (if m = 2 ∧ j = 0 then d.cI k else 0) * WW (d.aI k) 0 (x✝¹ - x✝) (-ph (↑m - 2) x✝)
  split_ifs with h <;> simp [h, WW0]
omit P
lemma hole {a h f} (F : d.Feat a h f) {s} (hs : s = 1 ∨ s = (-1 : ℝ)) (n : ℕ) : HI volume (fun x =>
    ⟪∑ m ∈ range 5, ∑ j ∈ range d.nt, s ^ m • h m j x, ∑ m ∈ range 5, ∑ j ∈ range d.nt, s ^ m • h m j x⟫ * ind (-ell) (n * ell + ell) x) (d.Hc * VV n) := by
  have s2 (i : ℕ) : s ^ i * s ^ i = 1 := by rcases hs with rfl | rfl <;> simp [← mul_pow]
  refine ((HI.sum (s := range 5) fun m _ => .sum (s := range d.nt) fun i _ => .sum (s := range 5) fun l _ => .sum (s := range d.nt) fun j _ =>
    (cos_hi n (m - l)).mul (s ^ m * s ^ l * d.Hq m l i j)).cg fun x => ?_).val ?_
  --> x : Space
  --> ⊢ … = ∑ i ∈ range 5, ∑ i_1 ∈ range d.nt, ∑ i_2 ∈ range 5, ∑ i_3 ∈ range d.nt, s ^ i * s ^ i_2 * d.Hq i i_2 i_1 i_3 * (cos (ph (↑i - ↑i_2) x) * ind (-ell) (↑n * ell + ell) x)
  · simp only [sum_inner, sum_mul]; simp only [inner_sum, sum_mul, smul_in, F.hh, Khh, Hq, mul_sum, WW, sub_self, gs_zero, ph, PiLp.zero_apply]
    congr! 5; push_cast; /-> a✝⁴ : x✝⁴ ∈ range 5;  a✝³ : x✝³ ∈ range d.nt;  a✝² : x✝² ∈ range 5;  a✝¹ : x✝¹ ∈ range d.nt;  a✝ : x✝ ∈ range (d.hh x✝⁴ x✝² x✝³ x✝¹).n  ⊢ (long) -/ ring_nf
  --> ⊢ d.Hc * VV n = ∑ i ∈ range 5, ∑ i_1 ∈ range d.nt, ∑ i_2 ∈ range 5, ∑ i_3 ∈ range d.nt, s ^ i * s ^ i_2 * d.Hq i i_2 i_1 i_3 * if ↑i - ↑i_2 = 0 then VV n else 0
  · simp only [Hc, sum_mul]; congr! 2 with m hm
    --> m : ℕ;  hm : m ∈ range 5;  a✝ : x✝ ∈ range d.nt
    --> ⊢ ∑ i ∈ range d.nt, d.Hq m m x✝ i * VV n = ∑ i ∈ range 5, ∑ i_1 ∈ range d.nt, s ^ m * s ^ i * d.Hq m i x✝ i_1 * if ↑m - ↑i = 0 then VV n else 0
    simp [sub_eq_zero, mem_range.1 hm, s2]
end LB

def at5 (c : ℕ → ℝ) (A B C : ℝ) (z : ℕ) : ℝ := if z < 2 then c z else v3 A B C (z - 2)
def ga5 (c : ℕ → ℝ) (w s A m l : ℝ) : ℕ → ℝ := at5 (fun τ => c τ * (nrm s * nrm A)) (w + m ^ 2 / A) (m * l / A) (1 / s + l ^ 2 / A)
def eQ (τ : ℕ) (u r : Space) (v : ℕ → ℝ) : ℝ := v τ * qf (v 2) (v 3) (v 4) u r
lemma eQ_at {τ} (h : τ < 2) (u r c A B C) : eQ τ u r (at5 c A B C) = c τ * qf A B C u r := by rw [eQ, at5, if_pos h]; /-> ⊢ c τ * qf (at5 c A B C 2) (at5 c A B C 3) (at5 c A B C 4) u r = c τ * qf A B C u r -/ rfl
lemma eQ_ga {τ} (h : τ < 2) (u r c w s A m l) : eQ τ u r (ga5 c w s A m l) = c τ * (rexp (-(π ^ 2 * w) * ‖u‖ ^ 2) * (gs s r * gs A (m • u - l • r))) := by
  rw [ga5, eQ_at h, gs, gs, mul_mul_mul_comm (nrm s), mul_left_comm (rexp _), ← exp_add, ← exp_add, mul_assoc, qf]
  --> ⊢ c τ * (nrm s * nrm A * rexp (-π ^ 2 * ((w + m ^ 2 / A) * ‖u‖ ^ 2 - 2 * (m * l / A) * ⟪u, r⟫ + (1 / s + l ^ 2 / A) * ‖r‖ ^ 2))) = c τ * (nrm s * nrm A * rexp (-(π ^ 2 * w) * ‖u‖ ^ 2 + (-(π ^ 2 / s) * ‖r‖ ^ 2 + -(π ^ 2 / A) * ‖m • u - l • r‖ ^ 2)))
  congr 3; vec; /-> ⊢ -π ^ 2 * … = -(π ^ 2 * w) * ‖u‖ ^ 2 + (-(π ^ 2 / s) * ‖r‖ ^ 2 + -(π ^ 2 / A) * (m ^ 2 * ‖u‖ ^ 2 - 2 * (l * (m * ⟪u, r⟫)) + l ^ 2 * ‖r‖ ^ 2)) -/ ring
def gm (l : Ls) (κ : ℝ) (i j : ℕ) : ℝ :=
  let B := l.f i 3 + l.f j 3
  let D := (l.f i 2 + l.f j 2) * ((l.f i 4 - κ / 2) + (l.f j 4 - κ / 2)) - B * B
  (l.f i 0 * l.f j 0 + l.f i 1 * l.f j 1) / (D * √D)
def Gram (l : Ls) (κ g : ℝ) : Prop := (∀ i < l.n, 0 < l.f i 2 ∧ l.f i 3 ^ 2 / l.f i 2 < l.f i 4 - κ / 2) ∧
  ∑ i ∈ range l.n, (2 * ∑ j ∈ range i, gm l κ i j + gm l κ i i) ≤ g
lemma sum_tri2 (f : ℕ → ℕ → ℝ) (h : ∀ i j, f i j = f j i) (n) : ∑ i ∈ range n, (2 * ∑ j ∈ range i, f i j + f i i) = ∑ i ∈ range n, ∑ j ∈ range n, f i j := …  -- left out, as it's much like another proof
lemma Gram.ex {l k g t} (h : Gram l (1 / k) g) (t0 : 0 < t) : ∃ (D : ℕ → Space → ℝ) (d : ℕ → ℝ),
    (∀ τ r, HI volume (fun u => l.ev (eQ τ u r) ^ 2 / (t * gs k r)) (D τ r)) ∧ (∀ τ, HI volume (D τ) (d τ)) ∧ d 0 + d 1 ≤ g / (π ^ 3 * (t * nrm k)) := by
  have A {i j} (hi : i ∈ range l.n) (hj : j ∈ range l.n) := add_pos (h.1 i (mem_range.1 hi)).1 (h.1 j (mem_range.1 hj)).1
  --> A : ∀ {i j : ℕ}, i ∈ range l.n → j ∈ range l.n → 0 < l.f i 2 + l.f j 2
  have B {i j} (hi : i ∈ range l.n) (hj : j ∈ range l.n) : 0 < (l.f i 2 + l.f j 2) * ((l.f i 4 - 1 / k / 2) + (l.f j 4 - 1 / k / 2)) - (l.f i 3 + l.f j 3) * (l.f i 3 + l.f j 3) := by
    obtain ⟨a, b⟩ := h.1 i (mem_range.1 hi); obtain ⟨c, d⟩ := h.1 j (mem_range.1 hj)
    --> a : 0 < l.f i 2;  b : l.f i 3 ^ 2 / l.f i 2 < l.f i 4 - 1 / k / 2;  c : 0 < l.f j 2
    --> d : l.f j 3 ^ 2 / l.f j 2 < l.f j 4 - 1 / k / 2
    refine sub_pos.2 (lt_of_le_of_lt ?_ (mul_lt_mul_of_pos_left (add_lt_add b d) (A hi hj)))
    --> ⊢ … ≤ (l.f i 2 + l.f j 2) * (l.f i 3 ^ 2 / l.f i 2 + l.f j 3 ^ 2 / l.f j 2)
    field_simp; /-> ⊢ (l.f i 3 + l.f j 3) ^ 2 * l.f i 2 * l.f j 2 ≤ (l.f i 2 + l.f j 2) * (l.f i 3 ^ 2 * l.f j 2 + l.f j 3 ^ 2 * l.f i 2) -/ linarith [sq_nonneg (l.f i 3 * l.f j 2 - l.f j 3 * l.f i 2)]
  refine ⟨_, _, fun τ r => (HI.sum fun i hi => .sum fun j hj => (qf_hi (A hi hj) (l.f i 3 + l.f j 3) ((l.f i 4 - 1 / k / 2) + (l.f j 4 - 1 / k / 2)) r).mul (l.f i τ * l.f j τ / (t * nrm k))).cg fun u => ?_,
    fun τ => .sum fun i hi => .sum fun j hj => (qf_hi2 (A hi hj) (B hi hj)).mul _, ?_⟩
  --> τ : ℕ;  r u : Space
  --> ⊢ l.ev (eQ τ u r) ^ 2 / (t * gs k r) = ∑ i ∈ range l.n, ∑ i_1 ∈ range l.n, l.f i τ * l.f i_1 τ / (t * nrm k) * qf (l.f i 2 + l.f i_1 2) (l.f i 3 + l.f i_1 3) (l.f i 4 - 1 / k / 2 + (l.f i_1 4 - 1 / k / 2)) u r
  · rw [sq, Ls.ev, sum_mul_sum]; simp only [sum_div]; congr! 2
    --> a✝¹ : x✝¹ ∈ range l.n;  a✝ : x✝ ∈ range l.n
    --> ⊢ eQ τ u r (l.f x✝¹) * eQ τ u r (l.f x✝) / (t * gs k r) = l.f x✝¹ τ * l.f x✝ τ / (t * nrm k) * qf (l.f x✝¹ 2 + l.f x✝ 2) (l.f x✝¹ 3 + l.f x✝ 3) (l.f x✝¹ 4 - 1 / k / 2 + (l.f x✝ 4 - 1 / k / 2)) u r
    rw [eQ, eQ, mul_mul_mul_comm, gs, ← mul_assoc t, ← div_mul_div_comm, qf, qf, qf, ← exp_add, ← exp_sub]; congr 2; /-> ⊢ -π ^ 2 * (l.f x✝¹ 2 * ‖u‖ ^ 2 - 2 * l.f x✝¹ 3 * ⟪u, r⟫ + l.f x✝¹ 4 * ‖r‖ ^ 2) + -π ^ 2 * (l.f x✝ 2 * ‖u‖ ^ 2 - 2 * l.f x✝ 3 * ⟪u, r⟫ + l.f x✝ 4 * ‖r‖ ^ 2) - -(π ^ 2 / k) * ‖r‖ ^ 2 = -π ^ 2 * ((l.f x✝¹ 2 + l.f x✝ 2) * ‖u‖ ^ 2 - 2 * (l.f x✝¹ 3 + l.f x✝ 3) * ⟪u, r⟫ + … * ‖r‖ ^ 2) -/ ring
  · have := nrm_nn k
    --> this : 0 ≤ nrm k  ⊢ (long)
    grw [← h.2, sum_tri2 _ fun i j => by simp only [gm]; ring_nf]
    simp only [sum_div, ← sum_add_distrib, gm]; refine sum_le_sum fun i _ => sum_le_sum fun j _ => le_of_eq ?_
    --> i : ℕ;  x✝¹ : i ∈ range l.n;  j : ℕ;  x✝ : j ∈ range l.n  ⊢ (long)
    generalize _ * √_ = x; /-> x : ℝ  ⊢ l.f i 0 * l.f j 0 / (t * nrm k) * (1 / x / π ^ 3) + l.f i 1 * l.f j 1 / (t * nrm k) * (1 / x / π ^ 3) = (l.f i 0 * l.f j 0 + l.f i 1 * l.f j 1) / x / (π ^ 3 * (t * nrm k)) -/ ring
def P1 (n : ℕ) (a c : ℕ → ℝ) (p : ℕ → ℕ) : Prop := ∀ K, 0 ≤ K → 0 ≤ ∑ i ∈ range n, c i * (rexp (-a i * K) * pl (p i) K)
def PLs (l : Ls) (c : ℝ) : Prop := P1 l.n (l.f · 1) (c * l.f · 0) fun _ => 0
def PR (n : ℕ) (a c : ℕ → ℝ) : Prop := P1 n (π ^ 2 / a ·) (fun i => c i * nrm (a i)) fun _ => 0
lemma PLs.h {l c} (h : PLs l c) {K} (k : 0 ≤ K) : 0 ≤ c * l.ev (eK K) := by simpa [pl, Ls.ev, eK, mul_sum, mul_assoc] using h K k
lemma PR.h {n a c} (h : PR n a c) (x) : 0 ≤ ∑ i ∈ range n, c i * gs (a i) x := by simpa [pl, gs, mul_assoc] using h _ (sq_nonneg ‖x‖)
def spn (up : ℕ) {N} (i : Fin N) : ℕ := if i.val < up then 0 else 1
def tau (up σ : ℕ) {N} (i : Fin N) : ℕ := if spn up i = σ then 0 else 1
lemma tau2 (up σ) {N} (i : Fin N) : tau up σ i < 2 := by unfold tau; /-> ⊢ (if spn up i = σ then 0 else 1) < 2 -/ split_ifs <;> simp
def SS (σ : ℕ) : Fam := fun s => univ.filter fun i => tau s.up σ i = 0
lemma SS_an (σ s) : Anti (SS σ s) s.ψ := fun i hi j hj n => s.st.2.2.1 i j n (by simp only [SS, mem_filter, tau, spn] at hi hj; /-> hi : i ∈ {i | (if (if ↑i < s.up then 0 else 1) = σ then 0 else 1) = 0};  hj : j ∈ {i | (if (if ↑i < s.up then 0 else 1) = σ then 0 else 1) = 0}  ⊢ ↑i < s.up ↔ ↑j < s.up -/ grind)
namespace LB
variable (d : LB)
def wf (τ j : ℕ) (x : Space) : ℝ := ∑ g ∈ range d.ng, d.wc τ j g * gs (d.ga g) x
def mf (j : ℕ) (x : Space) : ℝ := ∑ i ∈ range d.nm, d.mc j i * gs (d.be i) x
def pA (i k g : ℕ) : ℝ := d.be k + d.be i * d.ga g / (d.ga g + d.be i)
def Kp (τ j : ℕ) (u r : Space) : ℝ := ∑ i ∈ range d.nm, ∑ k ∈ range d.nm, ∑ g ∈ range d.ng, d.wc τ j g * d.mc j k * d.mc j i *
  (gs (d.ga g + d.be i) r * gs (d.pA i k g) (u - (d.be i / (d.ga g + d.be i)) • r))
def lR : Ls := (g3 d.ns d.nb d.nff fun b c k => ga5 (fun τ => if c < d.N τ then -2 * nrm (d.s b) * (d.ff 0 τ b c).c k else 0) (1 / d.s b) (d.s c) (d.al * k + (d.o b + d.o c)) (1 - d.l b) (d.l c)).app <|
  (g2 d.nb d.nA fun b k => ga5 (fun τ => if b < d.N τ then 2 * d.fc τ b k else 0) 0 (d.s b) (d.al * k + (d.eps + d.o b)) 1 (d.l b)).app <|
  (g2 d.nm d.ng fun i g => ga5 (fun τ => ∑ j ∈ range d.nJ, -2 * d.wc τ j g * d.mc j i) 0 (d.ga g) (d.be i) 1 0).app <|
  (g3 d.nm d.nm d.ng fun i k g => ga5 (fun τ => ∑ j ∈ range d.nJ, d.wc τ j g * d.mc j k * d.mc j i) 0 (d.ga g + d.be i) (d.pA i k g) 1 (d.be i / (d.ga g + d.be i))).app <|
  .app ⟨d.nZ, fun i => at5 (d.Z i) (d.Z i 2) (d.Z i 3) (d.Z i 4)⟩ ⟨d.nZ, fun i => at5 (-d.Z i ·) (d.Z i 2 - 2 * d.Z i 3 + d.Z i 4) (d.Z i 4 - d.Z i 3) (d.Z i 4)⟩
def Kz (τ : ℕ) (u r : Space) : ℝ := ∑ i ∈ range d.nZ, d.Z i τ * qf (d.Z i 2) (d.Z i 3) (d.Z i 4) u r
def UU (τ : ℕ) (x : Space) : ℝ := ∑ i ∈ range d.nr, d.rc τ i * gs (d.gr i) x + (∑ j ∈ range d.nJ, d.wf τ j x + d.tw * gs d.kp x)
def cc (τ υ b c k : ℕ) : ℝ := if b < d.N τ then if c < d.N υ then (d.ff τ υ b c).c k else 0 else 0
def lP (e : ℝ) : Ls := .app ⟨d.nr, fun i => v3 ((d.rc 0 i + e * d.rc 1 i) / 2) (d.gr i) 0⟩ <|
  (g2 d.nJ d.ng fun j g => v3 ((d.wc 0 j g + e * d.wc 1 j g) / 2) (d.ga g) 0).app <| .app ⟨1, fun _ => v3 ((d.tw + e * d.tw) / 2) d.kp 0⟩ <|
  g3 d.nb d.nb d.nff fun b c k => gp ((d.cc 0 0 b c k + d.cc 1 1 b c k + e * (d.cc 0 1 b c k + d.cc 1 0 b c k)) / 2) (d.s c + d.s b) (d.cA b c k) (d.cL b c)
def KP (e : ℝ) (x : Space) : ℝ := (d.UU 0 x + e * d.UU 1 x) / 2 + (d.Kc 0 0 x + d.Kc 1 1 x + e * (d.Kc 0 1 x + d.Kc 1 0 x)) / 2
def lE : Ls := (g2 d.nE d.G.n fun i k => v3 (d.cE i * d.G.c k) (d.aE i + d.al * k) 0).app ⟨1, fun _ => v3 (-1) (d.eps + d.eps) 0⟩
def lI : Ls := .app ⟨d.nI, fun i => v3 (-d.cI i) (d.aI i) 0⟩ <| .app ⟨d.nE, fun i => v3 (-d.cE i) (d.aE i) 0⟩ d.lS
structure OK (g : ℝ) : Prop where
  P : d.Pos
  G : P1 d.G.n (fun k => d.al * k) d.G.c fun _ => 0
  E : PLs d.lE 1
  I : PLs d.lI 1
  w : ∀ τ < 2, ∀ j < d.nJ, PR d.ng d.ga (d.wc τ j)
  r : ∀ τ < 2, PR d.nr d.gr (d.rc τ)
  m : PLs (d.lP (-1)) (-1)
  p : P1 ((d.lP 1).n + 1) (fun i => if i = 0 then d.a0 else (d.lP 1).f (i - 1) 1) (fun i => if i = 0 then 1 / (2 * π) else -(d.lP 1).f (i - 1) 0) fun i => i
  g : Gram d.lR (1 / d.kp) g
def c0 (B : ℝ) (m : ℕ) : ℝ := (if m % 2 = 1 then -B / 4 else 0) - 2 * (d.vl 0 m + (-1) ^ m * d.vl 1 m)
def ef (m : ℕ) (ξ : Space) : ℝ := ∑ j ∈ range d.nt, (d.gl m j).ev (eT ξ)
def U0 : ℝ := ∑ i ∈ range d.nr, d.rc 0 i * nrm (d.gr i) + (∑ j ∈ range d.nJ, ∑ g ∈ range d.ng, d.wc 0 j g * nrm (d.ga g) + d.tw * nrm d.kp)
def val (g T μ : ℝ) : ℝ := μ + d.U0 - 2 * (T + d.Hc) / rho - g / (π ^ 3 * (d.tw * nrm d.kp)) / 4 - (rho * (d.lP 1).ev (· 0) + d.a0 * (nrm d.a0 + rho) / π)
@[fun_prop] lemma c1 (τ j) : Continuous (d.wf τ j) := by unfold wf; /-> ⊢ Continuous fun x => ∑ g ∈ range d.ng, d.wc τ j g * gs (d.ga g) x -/ fun_prop
@[fun_prop] lemma c2 (j) : Continuous (d.mf j) := by unfold mf; /-> ⊢ Continuous fun x => ∑ i ∈ range d.nm, d.mc j i * gs (d.be i) x -/ fun_prop
@[fun_prop] lemma c3 (τ j) : Continuous fun p : Space × Space => d.Kp τ j p.1 p.2 := by unfold Kp; /-> ⊢ Continuous fun p => ∑ i ∈ range d.nm, ∑ k ∈ range d.nm, ∑ g ∈ range d.ng, d.wc τ j g * d.mc j k * d.mc j i * (gs (d.ga g + d.be i) p.2 * gs (d.pA i k g) (p.1 - (d.be i / (d.ga g + d.be i)) • p.2)) -/ fun_prop
@[fun_prop] lemma c4 (τ) : Continuous fun p : Space × Space => d.Kz τ p.1 p.2 := by unfold Kz qf; /-> ⊢ Continuous fun p => ∑ i ∈ range d.nZ, d.Z i τ * rexp (-π ^ 2 * (d.Z i 2 * ‖p.1‖ ^ 2 - 2 * d.Z i 3 * ⟪p.1, p.2⟫ + d.Z i 4 * ‖p.2‖ ^ 2)) -/ fun_prop
@[fun_prop] lemma c5 (τ) : Continuous fun p : Space × Space => d.Xk τ p.1 p.2 := by unfold Xk Kff; /-> ⊢ Continuous fun p => ∑ b ∈ range (d.N 0), ∑ c ∈ range (d.N τ), ∑ k ∈ range d.nff, gs (d.s b) p.1 * (gs (d.s c) p.2 * ((d.ff 0 τ b c).c k * gs (d.al * ↑k + (d.o b + d.o c)) ((fun l m => (1 - l) • p.1 - m • p.2) (d.l b) (d.l c)))) -/ fun_prop
@[fun_prop] lemma c6 (τ) : Continuous fun p : Space × Space => d.Kaf τ p.1 p.2 := by unfold Kaf; /-> ⊢ Continuous fun p => ∑ b ∈ range (d.N τ), ∑ k ∈ range d.nA, gs (d.s b) p.2 * (d.fc τ b k * gs (d.al * ↑k + (d.eps + d.o b)) (p.1 - d.l b • p.2)) -/ fun_prop
@[fun_prop] lemma c7 (τ) : Continuous (d.UU τ) := by unfold UU; /-> ⊢ Continuous fun x => ∑ i ∈ range d.nr, d.rc τ i * gs (d.gr i) x + (∑ j ∈ range d.nJ, d.wf τ j x + d.tw * gs d.kp x) -/ fun_prop
@[fun_prop] lemma c8 (τ υ) : Continuous (d.Kc τ υ) := by unfold Kc; /-> ⊢ Continuous fun u => ∑ b ∈ range (d.N τ), ∑ c ∈ range (d.N υ), ∑ k ∈ range d.nff, gs (d.s c + d.s b) u * ((d.ff τ υ b c).c k * gs (d.cA b c k) (d.cL b c • u)) -/ fun_prop
variable {d}
lemma Pos.ext (P : d.Pos) (τ) (F : ℕ → ℝ) : ∑ i ∈ range d.nb, (if i < d.N τ then F i else 0) = ∑ i ∈ range (d.N τ), F i := by
  rw [← sum_filter]; congr 1; ext; have := P.ns; simp only [N]; /-> this : d.ns ≤ d.nb  ⊢ a✝ ∈ {a ∈ range d.nb | a < if τ = 0 then d.ns else d.nb} ↔ a✝ ∈ range (if τ = 0 then d.ns else d.nb) -/ grind
lemma lR_eq (P : d.Pos) {τ} (h : τ < 2) (u r) : d.lR.ev (eQ τ u r) = -2 * d.Xk τ u r + (2 * d.Kaf τ u r + (-2 * ∑ j ∈ range d.nJ, d.wf τ j r * d.mf j u +
    (∑ j ∈ range d.nJ, d.Kp τ j u r + (d.Kz τ u r + -1 * d.Kz τ (-u) (r - u))))) := by
  simp only [lR, Ls.ev_app, ev_g2, ev_g3, Ls.ev_mk, eQ_ga h, eQ_at h, ite_mul, zero_mul, sum_ite_irrel, sum_const_zero, P.ext, mul_zero, neg_zero, exp_zero, one_mul, one_smul, zero_smul, sub_zero, Xk, Kff, Kaf, mf, Kp, Kz, mul_sum]
  simp only [wf, sum_mul, mul_sum]
  congr 1; refine sum_congr rfl fun b _ => ?_; congr! 2; rw [gs.eq_1 (d.s b) u]; ring_nf
  congr 1; congr! 2; /-> a✝¹ : x✝¹ ∈ range (d.N τ);  a✝ : x✝ ∈ range d.nA  ⊢ 2 * d.fc τ x✝¹ x✝ * (gs (d.s x✝¹) r * gs (d.al * ↑x✝ + (d.eps + d.o x✝¹)) (u - d.l x✝¹ • r)) = 2 * (gs (d.s x✝¹) r * (d.fc τ x✝¹ x✝ * gs (d.al * ↑x✝ + (d.eps + d.o x✝¹)) (u - d.l x✝¹ • r))) -/ ring
  congr 1; rw [sum_comm_cycle]; congr! 3; /-> a✝² : x✝² ∈ range d.nJ;  a✝¹ : x✝¹ ∈ range d.nm;  a✝ : x✝ ∈ range d.ng  ⊢ -2 * d.wc τ x✝² x✝ * d.mc x✝² x✝¹ * (gs (d.ga x✝) r * gs (d.be x✝¹) u) = -2 * (d.wc τ x✝² x✝ * gs (d.ga x✝) r * (d.mc x✝² x✝¹ * gs (d.be x✝¹) u)) -/ ring
  congr 1; rw [sum_comm (s := range d.nJ)]; /-> ⊢ ∑ x ∈ range d.nm, ∑ x_1 ∈ range d.nm, ∑ x_2 ∈ range d.ng, ∑ i ∈ range d.nJ, d.wc τ i x_2 * d.mc i x_1 * d.mc i x * (gs (d.ga x_2 + d.be x) r * gs (d.pA x x_1 x_2) (u - (d.be x / (d.ga x_2 + d.be x)) • r)) = ∑ y ∈ range d.nm, ∑ x ∈ range d.nJ, ∑ k ∈ range d.nm, ∑ g ∈ range d.ng, d.wc τ x g * d.mc x k * d.mc x y * (gs (d.ga g + d.be y) r * gs (d.pA y k g) (u - (d.be y / (d.ga g + d.be y)) • r)) -/ exact sum_congr rfl fun _ _ => sum_comm_cycle
  --> ⊢ ∑ x ∈ range d.nZ, d.Z x τ * qf (d.Z x 2) (d.Z x 3) (d.Z x 4) u r + ∑ x ∈ range d.nZ, -d.Z x τ * qf (d.Z x 2 - 2 * d.Z x 3 + d.Z x 4) (d.Z x 4 - d.Z x 3) (d.Z x 4) u r = ∑ x ∈ range d.nZ, d.Z x τ * qf (d.Z x 2) (d.Z x 3) (d.Z x 4) u r + ∑ i ∈ range d.nZ, -1 * (d.Z i τ * qf (d.Z i 2) (d.Z i 3) (d.Z i 4) (-u) (r - u))
  congr! 2; simp only [qf]; vec; rw [real_inner_comm u r]; /-> a✝ : x✝ ∈ range d.nZ  ⊢ -d.Z x✝ τ * rexp (-π ^ 2 * ((d.Z x✝ 2 - 2 * d.Z x✝ 3 + d.Z x✝ 4) * ‖u‖ ^ 2 - 2 * (d.Z x✝ 4 - d.Z x✝ 3) * ⟪u, r⟫ + d.Z x✝ 4 * ‖r‖ ^ 2)) = -1 * (d.Z x✝ τ * rexp (-π ^ 2 * (d.Z x✝ 2 * ‖u‖ ^ 2 - 2 * d.Z x✝ 3 * (-⟪u, r⟫ - -‖u‖ ^ 2) + d.Z x✝ 4 * (‖r‖ ^ 2 - 2 * ⟪u, r⟫ + ‖u‖ ^ 2)))) -/ ring_nf
lemma gsP (P : d.Pos) (e) : GS (d.KP e) fun K => (d.lP e).ev (eK K) := by
  simp only [lP, Ls.ev_app, ev_g2, ev_g3, Ls.ev_mk]
  refine GS.cg (.add (.sum fun i _ => .mul _ (.atom (P.gr i))) (.add (.sum fun j _ => .sum fun i _ => .mul _ (.atom (P.ga i))) (.add (.sum fun i _ => .mul _ (.atom P.kp))
    (.sum fun b _ => .sum fun c _ => .sum fun k _ => .gp (add_pos (P.s c) (P.s b)) (P.cA b c k) _ _)))) (fun x => ?_) fun _ => rfl
  --> x : Space  ⊢ (long)
  have this (τ υ) : d.Kc τ υ x = ∑ b ∈ range d.nb, ∑ c ∈ range d.nb, ∑ k ∈ range d.nff, gs (d.s c + d.s b) x * (d.cc τ υ b c k * gs (d.cA b c k) (d.cL b c • x)) := by
    simp only [cc, ite_mul, mul_ite, zero_mul, mul_zero, sum_ite_irrel, sum_const_zero, P.ext, Kc]
  rw [KP, UU, UU, show ∀ a b c a' b' c' z : ℝ, (a + (b + c) + e * (a' + (b' + c'))) / 2 + z = (a + e * a') / 2 + ((b + e * b') / 2 + ((c + e * c') / 2 + z)) by intros; /-> ⊢ (a✝ + (b✝ + c✝) + e * (a'✝ + (b'✝ + c'✝))) / 2 + z✝ = (a✝ + e * a'✝) / 2 + ((b✝ + e * b'✝) / 2 + ((c✝ + e * c'✝) / 2 + z✝)) -/ ring]
  congr 1; swap; congr 1; swap; congr 1
  --> ⊢ (d.tw * gs d.kp x + e * (d.tw * gs d.kp x)) / 2 = ∑ i ∈ range 1, v3 ((d.tw + e * d.tw) / 2) d.kp 0 0 * gs d.kp x
  all_goals simp only [this, wf, mul_sum, ← sum_add_distrib, sum_div, v30, sum_range_one]
  --> ⊢ (d.tw * gs d.kp x + e * (d.tw * gs d.kp x)) / 2 = (d.tw + e * d.tw) / 2 * gs d.kp x
  all_goals (repeat refine sum_congr rfl fun _ _ => ?_); ring
lemma pterm {g} (O : d.OK g) (s : St) {τ l} (hτ : τ < 2) (hl : l ∈ range d.nJ) {i j} (n : j ≠ i) :
    2 * JJ s.ψ i (fun y X => d.wf τ l (X j - X i) * d.mf l (y - X i)) ≤ Ex s.ψ (fun X => d.wf τ l (X j - X i)) + JJ s.ψ i fun y X => d.Kp τ l (y - X i) (X j - X i) := by
  refine Pterm s.cc _ (d.wf τ l) (by fun_prop) (O.w τ hτ l (mem_range.1 hl)).h (by fun_prop) _ (d.c3 _ _) (fun y x v => ?_) n
  --> y x v : Space
  --> ⊢ HI volume (fun z => d.wf τ l (v - z) * d.mf l (y - z) * d.mf l (x - z)) (d.Kp τ l (y - x) (v - x))
  refine (HI.sum fun i _ => .sum fun k _ => .sum fun g _ => .mul (f := fun z => gs (d.be i) (x - z) * gs (d.ga g) (v - z) * gs (d.be k) (y - z)) _ ?_).cg fun z => ?_
  --> O : d.OK g✝;  n : j ≠ i✝;  i : ℕ;  x✝² : i ∈ range d.nm;  k : ℕ;  x✝¹ : k ∈ range d.nm;  g : ℕ
  --> x✝ : g ∈ range d.ng
  --> ⊢ HI volume (fun z => gs (d.be i) (x - z) * gs (d.ga g) (v - z) * gs (d.be k) (y - z)) (gs (d.ga g + d.be i) (v - x) * gs (d.pA i k g) (y - x - (d.be i / (d.ga g + d.be i)) • (v - x)))
  · have := G3 (O.P.be i) (O.P.ga g) (O.P.be k) 1 (v - x) (y - x)
    --> this : HI volume (fun x_1 => gs (d.be i) x_1 * gs (d.ga g) (v - x - x_1) * gs (d.be k) (y - x - 1 • x_1)) (gs (d.ga g + d.be i) (v - x) * gs (d.be k + 1 ^ 2 * (d.be i * d.ga g / (d.ga g + d.be i))) (y - x - (1 * (d.be i / (d.ga g + d.be i))) • (v - x)))
    have H {f : Space → ℝ} {v} (h : HI volume f v) : HI volume (fun z => f (z - x)) v := ⟨h.1.comp_sub_right x, (integral_sub_right_eq_self ..).trans h.2⟩
    simpa [gs_comm _ x, pA] using H this
  --> z : Space
  --> ⊢ … = ∑ i ∈ range d.nm, ∑ i_1 ∈ range d.nm, ∑ i_2 ∈ range d.ng, d.wc τ l i_2 * d.mc l i_1 * d.mc l i * (gs (d.be i) (x - z) * gs (d.ga i_2) (v - z) * gs (d.be i_1) (y - z))
  · rw [mf.eq_1 _ _ (x - z), mul_sum]; congr! 1; rw [mf, mul_sum]; simp only [wf, sum_mul]; congr! 2; /-> a✝² : x✝² ∈ range d.nm;  a✝¹ : x✝¹ ∈ range d.nm;  a✝ : x✝ ∈ range d.ng  ⊢ d.wc τ l x✝ * gs (d.ga x✝) (v - z) * (d.mc l x✝¹ * gs (d.be x✝¹) (y - z)) * (d.mc l x✝² * gs (d.be x✝²) (x - z)) = d.wc τ l x✝ * d.mc l x✝¹ * d.mc l x✝² * (gs (d.be x✝²) (x - z) * gs (d.ga x✝) (v - z) * gs (d.be x✝¹) (y - z)) -/ ring
lemma two {g} (O : d.OK g) : ∃ e : ℕ → ℝ, e 0 + e 1 ≤ g / (π ^ 3 * (d.tw * nrm d.kp)) / 4 ∧ ∀ σ (s : St),
    ∑ i ∈ SS σ s, ∑ j ∈ univ.erase i, (2 * JJ s.ψ i (fun y X => d.Kaf (tau s.up σ j) (y - X i) (X j - X i) - d.Xk (tau s.up σ j) (y - X i) (X j - X i)) -
      Ex s.ψ fun X => d.UU (tau s.up σ j) (X i - X j)) ≤ ∑ j : Fin (s.n ^ 3), e (tau s.up σ j) := by
  have t0 := mul_pos two_pos O.P.tw
  --> t0 : 0 < 2 * d.tw
  obtain ⟨D, e, h1, h2, h3⟩ := O.g.ex t0
  --> D : ℕ → Space → ℝ;  e : ℕ → ℝ
  --> h1 : ∀ (τ : ℕ) (r : Space), HI volume (fun u => d.lR.ev (eQ τ u r) ^ 2 / (2 * d.tw * gs d.kp r)) (D τ r)
  --> h2 : ∀ (τ : ℕ), HI volume (D τ) (e τ);  h3 : e 0 + e 1 ≤ g / (π ^ 3 * (2 * d.tw * nrm d.kp))
  refine ⟨(e · / 2), by linear_combination h3 / 2, fun σ s => ?_⟩
  --> σ : ℕ;  s : St  ⊢ … ≤ ∑ j, (fun x => e x / 2) (tau s.up σ j)
  rw [sum_comm' (t' := univ) (s' := fun j => (SS σ s).erase j) (by grind)]
  --> ⊢ ∑ y, ∑ x ∈ (SS σ s).erase y, ((2 * JJ s.ψ x fun y_1 X => d.Kaf (tau s.up σ y) (y_1 - X x) (X y - X x) - d.Xk (tau s.up σ y) (y_1 - X x) (X y - X x)) - Ex s.ψ fun X => d.UU (tau s.up σ y) (X x - X y)) ≤ …
  refine sum_le_sum fun j _ => ?_
  --> j : Fin (s.n ^ 3);  x✝ : j ∈ univ
  --> ⊢ ∑ x ∈ (SS σ s).erase j, ((2 * JJ s.ψ x fun y X => d.Kaf (tau s.up σ j) (y - X x) (X j - X x) - d.Xk (tau s.up σ j) (y - X x) (X j - X x)) - Ex s.ψ fun X => d.UU (tau s.up σ j) (X x - X j)) ≤ (fun x => e x / 2) (tau s.up σ j)
  have hτ := tau2 s.up σ j
  --> hτ : tau s.up σ j < 2
  generalize tau s.up σ j = τ at *
  --> τ : ℕ;  hτ : τ < 2
  --> ⊢ ∑ x ∈ (SS σ s).erase j, ((2 * JJ s.ψ x fun y X => d.Kaf τ (y - X x) (X j - X x) - d.Xk τ (y - X x) (X j - X x)) - Ex s.ψ fun X => d.UU τ (X x - X j)) ≤ (fun x => e x / 2) τ
  have := Rterm s.cc (SS_an σ s) (fun u r => d.lR.ev (eQ τ u r)) (fun r => 2 * d.tw * gs d.kp r) (by fun_prop)
    (fun _ => mul_pos t0 (by have := O.P.kp; unfold gs nrm; positivity)) (by unfold Ls.ev eQ qf; fun_prop) _ _ (h1 τ) (h2 τ) j
  --> this : ∑ i ∈ (SS σ s).erase j, ((2 * JJ s.ψ i fun y X => d.lR.ev (eQ τ (y - X i) (X j - X i))) - Ex s.ψ fun X => 2 * d.tw * gs d.kp (X j - X i)) ≤ Ex s.ψ fun x => e τ
  rw [Ex_const s.one] at this
  --> this : ∑ i ∈ (SS σ s).erase j, ((2 * JJ s.ψ i fun y X => d.lR.ev (eQ τ (y - X i) (X j - X i))) - Ex s.ψ fun X => 2 * d.tw * gs d.kp (X j - X i)) ≤ e τ
  beta_reduce
  --> ⊢ ∑ x ∈ (SS σ s).erase j, ((2 * JJ s.ψ x fun y X => d.Kaf τ (y - X x) (X j - X x) - d.Xk τ (y - X x) (X j - X x)) - Ex s.ψ fun X => d.UU τ (X x - X j)) ≤ e τ / 2
  grw [← this, sum_div]
  --> ⊢ … ≤ ∑ i ∈ (SS σ s).erase j, ((2 * JJ s.ψ i fun y X => d.lR.ev (eQ τ (y - X i) (X j - X i))) - Ex s.ψ fun X => 2 * d.tw * gs d.kp (X j - X i)) / 2
  refine sum_le_sum fun i hi => ?_
  --> i : Fin (s.n ^ 3);  hi : i ∈ (SS σ s).erase j
  --> ⊢ ((2 * JJ s.ψ i fun y X => d.Kaf τ (y - X i) (X j - X i) - d.Xk τ (y - X i) (X j - X i)) - Ex s.ψ fun X => d.UU τ (X i - X j)) ≤ …
  have k1 := sum_nonneg fun l hl => sub_nonneg.2 (pterm O s hτ hl (ne_of_mem_erase hi).symm)
  --> k1 : 0 ≤ ∑ i_1 ∈ range d.nJ, (((Ex s.ψ fun X => d.wf τ i_1 (X j - X i)) + JJ s.ψ i fun y X => d.Kp τ i_1 (y - X i) (X j - X i)) - 2 * JJ s.ψ i fun y X => d.wf τ i_1 (X j - X i) * d.mf i_1 (y - X i))
  have k2 := sub_eq_zero.2 (JJ_swap s.ψ i fun y X => d.Kz τ (y - X i) (X j - X i))
  --> k2 : ((JJ s.ψ i fun y X => d.Kz τ (y - X i) (X j - X i)) - JJ s.ψ i fun y X => d.Kz τ (X i - Function.update X i y i) (Function.update X i y j - Function.update X i y i)) = 0
  refine (le_add_of_nonneg_right (add_nonneg k1 k2.ge)).trans ?_
  --> ⊢ … + (∑ i_1 ∈ range d.nJ, (((Ex s.ψ fun X => d.wf τ i_1 (X j - X i)) + JJ s.ψ i fun y X => d.Kp τ i_1 (y - X i) (X j - X i)) - 2 * JJ s.ψ i fun y X => d.wf τ i_1 (X j - X i) * d.mf i_1 (y - X i)) + ((JJ s.ψ i fun y X => d.Kz τ (y - X i) (X j - X i)) - JJ s.ψ i fun y X => d.Kz τ (X i - Function.update X i y i) (Function.update X i y j - Function.update X i y i))) ≤ …
  have c := s.cc
  --> c : CC s.ψ
  simp only [lR_eq O.P hτ]
  --> ⊢ … ≤ ((2 * JJ s.ψ i fun y X => -2 * d.Xk τ (y - X i) (X j - X i) + (2 * d.Kaf τ (y - X i) (X j - X i) + (-2 * ∑ j_1 ∈ range d.nJ, d.wf τ j_1 (X j - X i) * d.mf j_1 (y - X i) + (∑ j_1 ∈ range d.nJ, d.Kp τ j_1 (y - X i) (X j - X i) + (d.Kz τ (y - X i) (X j - X i) + -1 * d.Kz τ (-(y - X i)) (X j - X i - (y - X i))))))) - …) / 2
  rw [sum_sub_distrib, sum_add_distrib]
  --> ⊢ … + ((((∑ x ∈ range d.nJ, Ex s.ψ fun X => d.wf τ x (X j - X i)) + ∑ x ∈ range d.nJ, JJ s.ψ i fun y X => d.Kp τ x (y - X i) (X j - X i)) - ∑ x ∈ range d.nJ, 2 * JJ s.ψ i fun y X => d.wf τ x (X j - X i) * d.mf x (y - X i)) + …) ≤ …
  refine (by intros; linarith : ∀ a U w K M Z R o : ℝ, w + 2⁻¹ * o ≤ U → 2 * (a + K - M + Z) = R → a - U + (w + K - M + Z) ≤ (R - o) / 2) _ _ _ _ _ _ _ _ ?_ ?_
  --> ⊢ (… + 2⁻¹ * …) ≤ Ex s.ψ fun X => d.UU τ (X i - X j)
  · refine ((HI.sum fun _ _ => c.E _).add (.mul _ (c.E _))).le (c.E _) fun X => ?_
    --> X : Cf (s.n ^ 3)
    --> ⊢ ∑ i_1 ∈ range d.nJ, d.wf τ i_1 (X j - X i) * s.ψ X ^ 2 + 2⁻¹ * (2 * d.tw * gs d.kp (X j - X i) * s.ψ X ^ 2) ≤ d.UU τ (X i - X j) * s.ψ X ^ 2
    grw [UU, ← (O.r τ hτ).h, ← sum_mul]; simp only [wf, gs_comm _ (X j)]; /-> ⊢ (∑ i_1 ∈ range d.nJ, ∑ x ∈ range d.ng, d.wc τ i_1 x * gs (d.ga x) (X i - X j)) * s.ψ X ^ 2 + 2⁻¹ * (2 * d.tw * gs d.kp (X i - X j) * s.ψ X ^ 2) ≤ (0 + (∑ j_1 ∈ range d.nJ, ∑ g ∈ range d.ng, d.wc τ j_1 g * gs (d.ga g) (X i - X j) + d.tw * gs d.kp (X i - X j))) * s.ψ X ^ 2 -/ linarith
  --> ⊢ 2 * (((… + …) - …) + …) = 2 * …
  · refine (HI.mul _ (.add (.sub (.add (.mul _ (c.J _ _)) (.sum fun _ _ => c.J _ _)) (.sum fun _ _ => .mul _ (c.J _ _))) (.sub (c.J _ _) (c.J _ _)))).eq (.mul _ (c.J _ _)) fun p => ?_
    --> p : Cf (s.n ^ 3) × Space  ⊢ (long)
    simp only [Function.update_self, Function.update_of_ne (ne_of_mem_erase hi).symm, neg_sub, sub_sub_sub_cancel_right, ← mul_sum, ← sum_mul]; ring
lemma Feat.X {a h f} (F : d.Feat a h f) (τ y x v) : ⟪f 0 (y, x), f τ (x, v)⟫ = d.Xk τ (y - x) (v - x) := by
  simp only [F.ff, Xk, Kff, gs_comm _ x]; congr! 7; /-> a✝² : x✝² ∈ range (d.N 0);  a✝¹ : x✝¹ ∈ range (d.N τ);  a✝ : x✝ ∈ range d.nff  ⊢ y + d.l x✝² • (x - y) - (x + d.l x✝¹ • (v - x)) = (1 - d.l x✝²) • (y - x) - d.l x✝¹ • (v - x) -/ module
lemma ea_ok {g} (O : d.OK g) (ξ) : 0 < d.Gf ξ ∧ d.ea ξ ≤ ∑ i ∈ range d.nE, d.cE i * tg (d.aE i) 0 ξ := by
  have h1 : 0 ≤ d.Gf ξ := by simpa [pl, Gf, Po.ev] using O.G _ (sq_nonneg ‖ξ‖)
  have h2 : rexp (-(d.eps + d.eps) * ‖ξ‖ ^ 2) ≤ (∑ i ∈ range d.nE, d.cE i * tg (d.aE i) 0 ξ) * d.Gf ξ := by
    refine sub_nonneg.1 ((O.E.h (sq_nonneg ‖ξ‖)).trans_eq ?_)
    --> ⊢ 1 * d.lE.ev (eK (‖ξ‖ ^ 2)) = … - rexp (-(d.eps + d.eps) * ‖ξ‖ ^ 2)
    simp only [lE, Ls.ev_app, ev_g2, Ls.ev_mk, Gf, Po.ev, sum_mul_sum, eK, v30, v31, one_mul, sum_range_one, neg_one_mul, ← sub_eq_add_neg]
    --> ⊢ ∑ i ∈ range d.nE, ∑ j ∈ range d.G.n, d.cE i * d.G.c j * rexp (-(d.aE i + d.al * ↑j) * ‖ξ‖ ^ 2) - rexp (-(d.eps + d.eps) * ‖ξ‖ ^ 2) = ∑ i ∈ range d.nE, ∑ j ∈ range d.G.n, d.cE i * tg (d.aE i) 0 ξ * (d.G.c j * rexp (-(d.al * ↑j) * ‖ξ‖ ^ 2)) - rexp (-(d.eps + d.eps) * ‖ξ‖ ^ 2)
    congr! 3; rw [mul_mul_mul_comm, tg, ← exp_add]; /-> x✝¹ : ℕ;  a✝¹ : x✝¹ ∈ range d.nE;  x✝ : ℕ;  a✝ : x✝ ∈ range d.G.n  ⊢ d.cE x✝¹ * d.G.c x✝ * rexp (-(d.aE x✝¹ + d.al * ↑x✝) * ‖ξ‖ ^ 2) = d.cE x✝¹ * d.G.c x✝ * rexp (-d.aE x✝¹ * ‖ξ‖ ^ 2 + 0 * ξ.ofLp 0 + -(d.al * ↑x✝) * ‖ξ‖ ^ 2) -/ ring_nf
  have := h1.lt_of_ne' fun h => (exp_pos _).not_ge (by rwa [h, mul_zero] at h2)
  --> this : 0 < d.Gf ξ
  exact ⟨this, (div_le_iff₀ this).2 h2⟩
lemma ea_bi {g} (O : d.OK g) : BI d.ea := by
  have b := BI.sum (s := range d.nE) fun i _ => (tg_bi (O.P.aE i) 0).mul (d.cE i)
  --> b : BI fun x => ∑ i ∈ range d.nE, d.cE i * tg (d.aE i) 0 x
  have h (ξ) : |d.ea ξ| ≤ _ := (abs_of_pos (div_pos (exp_pos _) (ea_ok O ξ).1)).trans_le (ea_ok O ξ).2
  --> h : ∀ (ξ : Space), |d.ea ξ| ≤ ∑ i ∈ range d.nE, d.cE i * tg (d.aE i) 0 ξ
  exact ⟨b.i.mono' (Measurable.aestronglyMeasurable (by unfold ea Gf Po.ev; fun_prop)) (.of_forall h), _, fun ξ => (h ξ).trans (le_of_abs_le (b.b.choose_spec ξ))⟩
lemma one {g a h f} (O : d.OK g) (F : d.Feat a h f) (n0 : 0 < d.nt) {t : ℝ} (ht : t ^ 2 = 1) (s : St) (i) :
    JJ s.ψ i (fun y X => ⟪a y, a (X i)⟫ - ⟪f 0 (y, X i), f 0 (X i, y)⟫ + 2 * ⟪a y - f 0 (y, X i), ∑ m ∈ range 5, ∑ j ∈ range d.nt, t ^ m • h m j (X i)⟫) +
    ∑ m ∈ range 5, JJ s.ψ i (fun y X => Ker (fun ξ => t ^ m * d.ef m ξ) 0 (m - 2) y (X i)) ≤ 0 := by
  obtain ⟨_, _, _⟩ := F.c (ea_bi O)
  --> left✝¹ : Continuous a;  left✝ : ∀ (m j : ℕ), Continuous (h m j);  right✝ : ∀ (τ : ℕ), Continuous (f τ)
  have k (m : ℕ) : KS _ _ fun ξ => t ^ m * d.ef m ξ := .mul _ (.sum fun j _ => ksG O.P m j)
  --> k : ∀ (m : ℕ), KS (↑m - 2) (fun y x => t ^ m * ∑ i ∈ range d.nt, (2 * d.Kfh (fun x => 1 - x) 0 m i y x + (-2 * d.Kah m i y x + (if m = 2 ∧ i = 0 then 1 else 0) * d.KI (y - x)))) fun ξ => t ^ m * d.ef m ξ
  have b (m) := (k m).b
  --> b : ∀ (m : ℕ), BI fun ξ => t ^ m * d.ef m ξ
  have k2 := ((gsS O.P).ks.add (.mul (-1) ⟨ea_bi O, F.aa⟩)).add (.mul (-1) (GS.sum (s := range d.nI) fun i _ => .mul (d.cI i) (.atom (O.P.aI i))).ks)
  --> k2 : KS 0 (fun y x => d.Xk 0 (y - x) (y - x) + -1 * ⟪a y, a x⟫ + -1 * ∑ i ∈ range d.nI, d.cI i * gs (d.aI i) (y - x)) fun a => d.lS.ev (eK (‖a‖ ^ 2)) + -1 * d.ea a + -1 * ∑ i ∈ range d.nI, d.cI i * rexp (-d.aI i * ‖a‖ ^ 2)
  have b2 := k2.b
  --> b2 : BI fun a => d.lS.ev (eK (‖a‖ ^ 2)) + -1 * d.ea a + -1 * ∑ i ∈ range d.nI, d.cI i * rexp (-d.aI i * ‖a‖ ^ 2)
  refine le_trans ?_ (mul_nonpos_of_nonpos_of_nonneg (a := -1) (by simp) (JJ_nn b2 (fun ξ => ?_) s i))
  --> ⊢ … ≤ -1 * JJ s.ψ i fun y X => Ker (fun a => d.lS.ev (eK (‖a‖ ^ 2)) + -1 * d.ea a + -1 * ∑ i ∈ range d.nI, d.cI i * rexp (-d.aI i * ‖a‖ ^ 2)) 0 0 y (X i)
  · refine ((s.cc.J _ _).add (.sum fun m _ => s.cc.J _ _ (by fp))).le (.mul _ (s.cc.J _ _ (by fp))) fun ⟨X, y⟩ => le_of_eq ?_
    --> x✝ : Cf (s.n ^ 3) × Space;  X : Cf (s.n ^ 3);  y : Space  ⊢ (long)
    simp only [← (k _).h, ← k2.h, F.X, inner_sum, real_inner_smul_right, inner_sub_left, F.ah, F.f2, ← mul_sum, sum_add_distrib, sum_sub_distrib, ← sum_mul, sum_range_succ, sum_range_zero, KI]
    simp [n0, ht, inner_add_right, inner_sum, real_inner_smul_right, F.ah, F.f2, ← mul_sum]; ring
  --> ξ : Space
  --> ⊢ 0 ≤ d.lS.ev (eK (‖ξ‖ ^ 2)) + -1 * d.ea ξ + -1 * ∑ i ∈ range d.nI, d.cI i * rexp (-d.aI i * ‖ξ‖ ^ 2)
  · have h1 := O.I.h (sq_nonneg ‖ξ‖)
    --> h1 : 0 ≤ 1 * d.lI.ev (eK (‖ξ‖ ^ 2))
    have h2 := (ea_ok O ξ).2
    --> h2 : d.ea ξ ≤ ∑ i ∈ range d.nE, d.cE i * tg (d.aE i) 0 ξ
    simp [lI, Ls.ev_app, Ls.ev_mk, eK, tg] at h1 h2 ⊢; /-> h1 : ∑ x ∈ range d.nE, d.cE x * rexp (-(d.aE x * ‖ξ‖ ^ 2)) + ∑ x ∈ range d.nI, d.cI x * rexp (-(d.aI x * ‖ξ‖ ^ 2)) ≤ d.lS.ev (eK (‖ξ‖ ^ 2));  h2 : d.ea ξ ≤ ∑ x ∈ range d.nE, d.cE x * rexp (-(d.aE x * ‖ξ‖ ^ 2))  ⊢ ∑ x ∈ range d.nI, d.cI x * rexp (-(d.aI x * ‖ξ‖ ^ 2)) + d.ea ξ ≤ d.lS.ev (eK (‖ξ‖ ^ 2)) -/ linarith
def Ec (s : St) (m : ℕ) (i : Fin (s.n ^ 3)) : ℝ := Ex s.ψ fun X => cos (ph (m - 2) (X i))
lemma cut {g a h f} (O : d.OK g) (F : d.Feat a h f) (t : ℝ) (S : Fam) : Ng fun s => ∑ i ∈ S s,
    (JJ s.ψ i (fun y X => ⟪a y, a (X i)⟫ - ⟪f 0 (y, X i), f 0 (X i, y)⟫ + 2 * ⟪a y - f 0 (y, X i), ∑ m ∈ range 5, ∑ j ∈ range d.nt, t ^ m • h m j (X i)⟫) -
    JJ s.ψ i (fun y X => ⟪a y, a (X i)⟫ - ⟪f 0 (y, X i), f 0 (X i, y)⟫ + 2 * ⟪a y - f 0 (y, X i), chi s.n (X i) • ∑ m ∈ range 5, ∑ j ∈ range d.nt, t ^ m • h m j (X i)⟫)) := by
  obtain ⟨_, _, _⟩ := F.c (ea_bi O)
  --> left✝¹ : Continuous a;  left✝ : ∀ (m j : ℕ), Continuous (h m j);  right✝ : ∀ (τ : ℕ), Continuous (f τ)
  have k (m : ℕ) : ∃ e, KS (m - 2) (fun y x => ∑ j ∈ range d.nt, 2 * t ^ m * (d.Kah m j y x + -1 * d.Kfh (1 - ·) 0 m j y x)) e := by
    unfold Kah Kfh
    --> ⊢ ∃ e, KS (↑m - 2) (fun y x => ∑ j ∈ range d.nt, 2 * t ^ m * (∑ k ∈ range d.nh, d.hc m j k * WW (d.al * ↑k + (d.eps + d.al)) (d.tl j) (y - x) (-ph (↑m - 2) x) + -1 * ∑ b ∈ range (d.N 0), ∑ k ∈ range d.nfh, gs (d.s b) (y - x) * ((d.fh 0 b m j).c k * WW (d.al * ↑k + (d.o b + d.al)) (d.tl j) ((fun x => 1 - x) (d.l b) • (y - x)) (-ph (↑m - 2) x)))) e
    exact ⟨_, .sum fun j _ => .mul _ (.add (.sum fun k _ => .mul _ (.atom (O.P.lat k O.P.eps O.P.al) _)) (.mul _ (.sum fun b _ => .sum fun k _ => .gw (O.P.s b) (O.P.lat k (O.P.o b) O.P.al) _ _ _)))⟩
  choose e k using k
  --> e : ℕ → Space → ℝ;  k : ∀ (m : ℕ), KS (↑m - 2) … (e m)
  have b (m) := (k m).b
  --> b : ∀ (m : ℕ), BI (e m)
  refine (Ng.sum (range 5) fun m _ => cut_ng (b m) S 0 (m - 2) _ (.inr rfl)).cg fun s => ?_
  --> s : St
  --> ⊢ … = ∑ i ∈ range 5, ∑ i_1 ∈ S s, ((JJ s.ψ i_1 fun y X => Ker (e i) 0 (↑i - 2) y (X i_1)) - JJ s.ψ i_1 fun y X => 1 * chi s.n (X i_1) * Ker (e i) 0 (↑i - 2) y (X i_1))
  refine Eq.trans (sum_congr rfl fun i _ => ((s.cc.J _ _).sub (s.cc.J _ _)).eq (.sum fun m _ => .sub (s.cc.J _ _ (by fp)) (s.cc.J _ _ (by fp))) fun p => ?_) sum_comm
  --> i : Fin (s.n ^ 3);  x✝ : i ∈ S s;  p : Cf (s.n ^ 3) × Space  ⊢ (long)
  simp only [← (k _).h, inner_sum, real_inner_smul_right, inner_sub_left, F.ah, F.f2, mul_assoc, ← mul_sum, sum_add_distrib, sum_sub_distrib, sum_range_succ, sum_range_zero, inner_add_right, inner_zero_right]; ring
lemma spin {g T} {c : ℕ → ℝ} (O : d.OK g) (n0 : 0 < d.nt) {t} (ht : t = 1 ∨ t = (-1 : ℝ)) (fb : Fib (fun m ξ => t ^ m * (c m + d.ef m ξ)) T) (σ) : Ps fun s =>
    ∑ i, ((if tau s.up σ i = 0 then kinI s.ψ i + ∑ m ∈ range 5, t ^ m * c m * Ec s m i - d.U0 else 0) + (two O).choose (tau s.up σ i) + 2 * ∑ m ∈ range 5, t ^ m * d.vl (tau s.up σ i) m * Ec s m i) +
    ∑ i, ∑ j, ((if tau s.up σ i = 0 then 1 else 0) * Ex s.ψ (fun X => d.UU (tau s.up σ j) (X i - X j)) + Ex s.ψ fun X => d.Kc (tau s.up σ i) (tau s.up σ j) (X i - X j)) + (T + d.Hc) * (s.n ^ 3 / rho) := by
  obtain ⟨a, h, f, F⟩ := feat O.P (fun ξ => (ea_ok O ξ).1) (ea_bi O)
  --> a : Space → ↥HH;  h : ℕ → ℕ → Space → ↥HH;  f : ℕ → Space × Space → ↥HH;  F : d.Feat a h f
  obtain ⟨ca, ch, cf⟩ := F.c (ea_bi O)
  --> ca : Continuous a;  ch : ∀ (m j : ℕ), Continuous (h m j);  cf : ∀ (τ : ℕ), Continuous (f τ)
  simp only [mul_add] at fb
  --> fb : Fib (fun m ξ => t ^ m * c m + t ^ m * d.ef m ξ) T
  obtain ⟨E, e, k⟩ := one_body (fun m => .mul _ (.sum fun j _ => (ksG O.P m j).b)) fb (SS σ) (SS_an σ)
  --> E : St → ℝ;  e : Ng E
  --> k : ∀ (s : St), 0 ≤ (fun s => ∑ i ∈ SS σ s, (kinI s.ψ i + ∑ m ∈ range 5, ((t ^ m * c m * Ex s.ψ fun X => cos (ph (↑m - 2) (X i))) + JJ s.ψ i fun y X => Ker (fun x => t ^ m * ∑ i ∈ range d.nt, (d.gl m i).ev (eT x)) 0 (↑m - 2) y (X i))) + T * (↑s.n ^ 3 / rho)) s + E s
  have L := locK O.P t
  --> L : ∀ (τ : ℕ), Loc (d.Kl t τ) fun y => ∑ m ∈ range 5, t ^ m * (d.vl τ m * cos (ph (↑m - 2) y))
  have cl (n τ) := lp_c n (L τ).c
  --> cl : ∀ (n τ : ℕ), Continuous (lp' n (d.Kl t τ))
  have e2 : Ng fun s => ∑ i, (∑ m ∈ range 5, t ^ m * d.vl (tau s.up σ i) m * Ec s m i - Ex s.ψ fun X => lp' s.n (d.Kl t (tau s.up σ i)) (X i)) := by
    refine (Ng.sum (range 2) fun τ _ => (L τ).h fun s => univ.filter (tau s.up σ · = τ)).cg fun s => ?_
    --> s : St
    --> ⊢ … = ∑ i ∈ range 2, ∑ i_1 with tau s.up σ i_1 = i, Ex s.ψ fun X => ∑ m ∈ range 5, t ^ m * (d.vl i m * cos (ph (↑m - 2) (X i_1))) - lp' s.n (d.Kl t i) (X i_1)
    simp only [sum_filter]; rw [sum_comm]; refine sum_congr rfl fun i _ => ?_
    --> i : Fin (s.n ^ 3);  x✝ : i ∈ univ
    --> ⊢ … = ∑ x ∈ range 2, if tau s.up σ i = x then Ex s.ψ fun X => ∑ m ∈ range 5, t ^ m * (d.vl x m * cos (ph (↑m - 2) (X i))) - lp' s.n (d.Kl t x) (X i) else 0
    rw [sum_ite_eq, if_pos (mem_range.2 (tau2 ..))]
    --> ⊢ … = Ex s.ψ fun X => ∑ m ∈ range 5, t ^ m * (d.vl (tau s.up σ i) m * cos (ph (↑m - 2) (X i))) - lp' s.n (d.Kl t (tau s.up σ i)) (X i)
    exact ((HI.sum fun _ _ => .mul _ (s.cc.E _)).sub (s.cc.E _)).eq (s.cc.E _) fun _ => by simp only [sub_mul, sum_mul, mul_assoc]
  refine ⟨_, ((e.add (e2.mul (-2))).add (VV_ng.mul d.Hc)).add ((cut O F t (SS σ)).mul (-1)), fun s => ?_⟩
  --> s : St  ⊢ (long)
  have t2 := T2 s.cc (SS_an σ s) a (fun x => chi s.n x • ∑ m ∈ range 5, ∑ j ∈ range d.nt, t ^ m • h m j x) (fun j => f (tau s.up σ j)) (f 0) ca (by fun_prop) (fun _ => cf _)
    (fun i hi => by rw [(mem_filter.1 hi).2]) (fun X => d.Hc * VV s.n + 2 * ∑ i, lp' s.n (d.Kl t (tau s.up σ i)) (X i) + ∑ i, ∑ j, d.Kc (tau s.up σ i) (tau s.up σ j) (X i - X j)) (by fun_prop) fun X => by
      --> X : Cf (s.n ^ 3)
      --> ⊢ ∃ v, HI volume (fun x => ⟪chi s.n x • ∑ m ∈ range 5, ∑ j ∈ range d.nt, t ^ m • h m j x + ∑ j, f (tau s.up σ j) (x, X j), chi s.n x • ∑ m ∈ range 5, ∑ j ∈ range d.nt, t ^ m • h m j x + ∑ j, f (tau s.up σ j) (x, X j)⟫) v ∧ v ≤ d.Hc * VV s.n + 2 * ∑ i, lp' s.n (d.Kl t (tau s.up σ i)) (X i) + ∑ i, ∑ j, …
      have I := hole F ht s.n
      --> I : HI volume (fun x => ⟪∑ m ∈ range 5, ∑ j ∈ range d.nt, t ^ m • h m j x, ∑ m ∈ range 5, ∑ j ∈ range d.nt, t ^ m • h m j x⟫ * ind (-ell) (↑s.n * ell + ell) x) (d.Hc * VV s.n)
      have I2 := ((chi_cc s.n).sq.mul (g := fun x => ⟪∑ m ∈ range 5, ∑ j ∈ range d.nt, t ^ m • h m j x, ∑ m ∈ range 5, ∑ j ∈ range d.nt, t ^ m • h m j x⟫) (by fun_prop)).int.hi (μ := volume)
      --> I2 : HI volume (fun x => ⟪∑ m ∈ range 5, ∑ j ∈ range d.nt, t ^ m • h m j x, ∑ m ∈ range 5, ∑ j ∈ range d.nt, t ^ m • h m j x⟫ * chi s.n x ^ 2) (∫ (x : Space), ⟪∑ m ∈ range 5, ∑ j ∈ range d.nt, t ^ m • h m j x, ∑ m ∈ range 5, ∑ j ∈ range d.nt, t ^ m • h m j x⟫ * chi s.n x ^ 2)
      refine ⟨_, ((I2.add (.mul 2 (.sum (s := univ) fun i _ => lp_hi s.n (L (tau s.up σ i)).c (X i)))).add (.sum (s := univ) fun i _ => .sum (s := univ) fun j _ => Kc_hi O.P (tau s.up σ i) (tau s.up σ j) (X i) (X j))).cg fun x => ?_, ?_⟩
      --> x : Space
      --> ⊢ … = ⟪∑ m ∈ range 5, ∑ j ∈ range d.nt, t ^ m • h m j x, ∑ m ∈ range 5, ∑ j ∈ range d.nt, t ^ m • h m j x⟫ * chi s.n x ^ 2 + 2 * ∑ i, d.Kl t (tau s.up σ i) (X i) x * chi s.n x + ∑ i, ∑ i_1, d.Kff (tau s.up σ i) (tau s.up σ i_1) (X i - x) (X i_1 - x) fun l m => x + l • (X i - x) - (x + m • (X i_1 - x))
      · rw [real_inner_add_add_self]; congr 1; congr 1
        --> ⊢ ⟪chi s.n x • ∑ m ∈ range 5, ∑ j ∈ range d.nt, t ^ m • h m j x, chi s.n x • ∑ m ∈ range 5, ∑ j ∈ range d.nt, t ^ m • h m j x⟫ = ⟪∑ m ∈ range 5, ∑ j ∈ range d.nt, t ^ m • h m j x, ∑ m ∈ range 5, ∑ j ∈ range d.nt, t ^ m • h m j x⟫ * chi s.n x ^ 2
        · rw [smul_in]; /-> ⊢ chi s.n x * chi s.n x * … = ⟪∑ m ∈ range 5, ∑ j ∈ range d.nt, t ^ m • h m j x, ∑ m ∈ range 5, ∑ j ∈ range d.nt, t ^ m • h m j x⟫ * chi s.n x ^ 2 -/ ring
        --> ⊢ 2 * ⟪…, ∑ j, f (tau s.up σ j) (x, X j)⟫ = …
        · rw [real_inner_comm, sum_inner]; /-> ⊢ 2 * ∑ i, ⟪f (tau s.up σ i) (x, X i), …⟫ = … -/ simp only [real_inner_smul_right, inner_sum, F.f1, Kl, mul_comm (chi _ _), ← mul_sum]
        --> ⊢ ⟪∑ j, f (tau s.up σ j) (x, X j), ∑ j, f (tau s.up σ j) (x, X j)⟫ = …
        · rw [sum_inner]; /-> ⊢ ∑ i, ⟪f (tau s.up σ i) (x, X i), ∑ j, f (tau s.up σ j) (x, X j)⟫ = … -/ simp only [inner_sum, F.ff]
      --> ⊢ (∫ (x : Space), ⟪…, …⟫ * chi s.n x ^ 2) + … + ∑ i, ∑ i_1, d.Kc (tau s.up σ i) (tau s.up σ i_1) (X i - X i_1) ≤ d.Hc * VV s.n + 2 * ∑ i, lp' s.n (d.Kl t (tau s.up σ i)) (X i) + …
      · gcongr ?_ + _ + _
        --> ⊢ ∫ (x : Space), … ≤ d.Hc * VV s.n
        refine I2.le I fun x => mul_le_mul_of_nonneg_left ((pow_le_of_le_one (chi_nn ..) (chi_le1 ..) two_ne_zero).trans (chi_le ..)) real_inner_self_nonneg
  rw [(s.cc.E _).eq (((s.cc.E fun _ => d.Hc * VV s.n).add (.mul 2 (.sum (s := univ) fun i _ => s.cc.E fun X => lp' s.n (d.Kl t (tau s.up σ i)) (X i)))).add
    (.sum (s := univ) fun i _ => .sum (s := univ) fun j _ => s.cc.E fun X => d.Kc (tau s.up σ i) (tau s.up σ j) (X i - X j)))
    (v := Ex s.ψ fun X => d.Hc * VV s.n + 2 * ∑ i, lp' s.n (d.Kl t (tau s.up σ i)) (X i) + ∑ i, ∑ j, d.Kc (tau s.up σ i) (tau s.up σ j) (X i - X j))
    fun _ => by simp only [add_mul, sum_mul, mul_assoc], Ex_const s.one] at t2
  have t3 := (two O).choose_spec.2 σ s
  --> t3 : ∑ i ∈ SS σ s, ∑ j ∈ univ.erase i, ((2 * JJ s.ψ i fun y X => d.Kaf (tau s.up σ j) (y - X i) (X j - X i) - d.Xk (tau s.up σ j) (y - X i) (X j - X i)) - Ex s.ψ fun X => d.UU (tau s.up σ j) (X i - X j)) ≤ ∑ j, ⋯.choose (tau s.up σ j)
  --> ⊢ (long)
  have t4 := sum_nonpos (s := SS σ s) fun i _ => one O F n0 (sq_eq_one_iff.2 ht) s i
  --> t4 : ∑ i ∈ SS σ s, ((JJ s.ψ i fun y X => ⟪a y, a (X i)⟫ - ⟪f 0 (y, X i), f 0 (X i, y)⟫ + 2 * ⟪a y - f 0 (y, X i), ∑ m ∈ range 5, ∑ j ∈ range d.nt, t ^ m • h m j (X i)⟫) + ∑ m ∈ range 5, JJ s.ψ i fun y X => Ker (fun ξ => t ^ m * d.ef m ξ) 0 (↑m - 2) y (X i)) ≤ 0
  --> ⊢ (long)
  have t5 := k s
  --> t5 : 0 ≤ (fun s => ∑ i ∈ SS σ s, (kinI s.ψ i + ∑ m ∈ range 5, ((t ^ m * c m * Ex s.ψ fun X => cos (ph (↑m - 2) (X i))) + JJ s.ψ i fun y X => Ker (fun x => t ^ m * ∑ i ∈ range d.nt, (d.gl m i).ev (eT x)) 0 (↑m - 2) y (X i))) + T * (↑s.n ^ 3 / rho)) s + E s
  --> ⊢ (long)
  have u0 : d.UU 0 0 = d.U0 := by simp only [UU, U0, wf, gs_zero]
  have t6 : ∑ i ∈ SS σ s, ∑ j, Ex s.ψ (fun X => d.UU (tau s.up σ j) (X i - X j)) = ∑ i ∈ SS σ s, (d.U0 + ∑ j ∈ univ.erase i, Ex s.ψ fun X => d.UU (tau s.up σ j) (X i - X j)) :=
    sum_congr rfl fun i hi => by simp only [← add_sum_erase _ _ (mem_univ i), (mem_filter.1 hi).2, sub_self, u0, Ex_const s.one]
  simp only [inner_sub_left, F.af, F.X, sum_add_distrib, sum_sub_distrib, ite_mul, one_mul, zero_mul, sum_ite_irrel, sum_const_zero, ← mul_sum, Ec, SS, ef] at t2 t3 t4 t5 t6 ⊢
  --> t3 : ((2 * ∑ i with tau s.up σ i = 0, ∑ i_1 ∈ univ.erase i, JJ s.ψ i fun y X => d.Kaf (tau s.up σ i_1) (y - X i) (X i_1 - X i) - d.Xk (tau s.up σ i_1) (y - X i) (X i_1 - X i)) - ∑ x with tau s.up σ x = 0, ∑ x_1 ∈ univ.erase x, Ex s.ψ fun X => d.UU (tau s.up σ x_1) (X x - X x_1)) ≤ ∑ j, ⋯.choose (tau s.up σ j)
  --> t4 : ((∑ x with tau s.up σ x = 0, JJ s.ψ x fun y X => ⟪a y, a (X x)⟫ - d.Xk 0 (y - X x) (y - X x) + 2 * (⟪a y, ∑ m ∈ range 5, ∑ j ∈ range d.nt, t ^ m • h m j (X x)⟫ - ⟪f 0 (y, X x), ∑ m ∈ range 5, ∑ j ∈ range d.nt, t ^ m • h m j (X x)⟫)) + ∑ x with tau s.up σ x = 0, ∑ m ∈ range 5, JJ s.ψ x fun y X => Ker (fun ξ => t ^ m * ∑ j ∈ range d.nt, (d.gl m j).ev (eT ξ)) 0 (↑m - 2) y (X x)) ≤ 0
  --> t5 : 0 ≤ ∑ x with tau s.up σ x = 0, kinI s.ψ x + ((∑ x with tau s.up σ x = 0, ∑ x_1 ∈ range 5, t ^ x_1 * c x_1 * Ex s.ψ fun X => cos (ph (↑x_1 - 2) (X x))) + ∑ x with tau s.up σ x = 0, ∑ x_1 ∈ range 5, JJ s.ψ x fun y X => Ker (fun x => t ^ x_1 * ∑ i ∈ range d.nt, (d.gl x_1 i).ev (eT x)) 0 (↑x_1 - 2) y (X x)) + T * (↑s.n ^ 3 / rho) + E s
  --> t6 : (∑ i with tau s.up σ i = 0, …) = ∑ x with tau s.up σ x = 0, d.U0 + ∑ x with tau s.up σ x = 0, ∑ j ∈ univ.erase x, Ex s.ψ fun X => d.UU (tau s.up σ j) (X x - X j)
  --> ⊢ (long)
  simp only [← sum_filter, sum_add_distrib, sum_sub_distrib]
  linear_combination t2 + t3 + t4 + t5 - t6
def zee {N} (up : ℕ) (ψ : Cf N → ℝ) : ℝ := ∑ i : Fin N, (if i.val < up then 1 / 2 else -1 / 2) * Ex ψ fun X => cos (ph 1 (X i))
lemma main {g T B μ} (O : d.OK g) (n0 : 0 < d.nt) (fb : ∀ t, t = 1 ∨ t = (-1 : ℝ) → Fib (fun m ξ => t ^ m * (d.c0 B m - (if m = 2 then μ else 0) + d.ef m ξ)) T) :
    Ps fun s => kinetic s.ψ + Ex s.ψ (coulomb s.n) - B * zee s.up s.ψ - s.n ^ 3 * d.val g T μ := by
  obtain ⟨E, e, k⟩ := (spin O n0 (.inl rfl) (fb _ (.inl rfl)) 0).add (spin O n0 (.inr rfl) (fb _ (.inr rfl)) 1)
  --> E : St → ℝ;  e : Ng E
  obtain ⟨E', e', k'⟩ := pair_lb (gsP O.P 1) (gsP O.P (-1)) O.P.a0 (fun K h => by
    --> K : ℝ;  h : 0 ≤ K  ⊢ 2 * π * (d.lP 1).ev (eK K) * K ≤ rexp (-d.a0 * K)
    have := mul_nonneg two_pi_pos.le (O.p K h)
    --> this : 0 ≤ 2 * π * ∑ i ∈ range ((d.lP 1).n + 1), (fun i => if i = 0 then 1 / (2 * π) else -(d.lP 1).f (i - 1) 0) i * (rexp (-(fun i => if i = 0 then d.a0 else (d.lP 1).f (i - 1) 1) i * K) * pl ((fun i => i) i) K)
    simp only [sum_range_succ', pl, Nat.add_one_ne_zero, if_false, if_true, Nat.add_sub_cancel, neg_mul, sum_neg_distrib, ← mul_assoc, ← sum_mul, mul_add, mul_one_div_cancel two_pi_pos.ne'] at this
    --> this : 0 ≤ 2 * π * -((∑ i ∈ range (d.lP 1).n, (d.lP 1).f i 0 * rexp (-((d.lP 1).f i 1 * K))) * K) + 1 * rexp (-(d.a0 * K)) * 1
    simp only [Ls.ev, eK, neg_mul]; linarith) (fun K h => by linarith [O.m.h h]) fun s i => if i.val < s.up then 1 else -1
  --> E' : St → ℝ;  e' : Ng E'
  --> k' : ∀ (s : St), QQ s.n s.ψ 1 0 (d.KP 1) + QQ s.n s.ψ (fun i => if ↑i < s.up then 1 else -1) 0 (d.KP (-1)) ≤ Ex s.ψ (coulomb s.n) + ↑s.n ^ 3 * (rho * (d.lP 1).ev (eK 0) + d.a0 * (nrm d.a0 + rho) / π) + E' s
  refine ⟨_, e.add e', fun s => (k s).trans ?_⟩
  --> s : St  ⊢ (long)
  have k2 := k' s
  --> k2 : QQ s.n s.ψ 1 0 (d.KP 1) + QQ s.n s.ψ (fun i => if ↑i < s.up then 1 else -1) 0 (d.KP (-1)) ≤ Ex s.ψ (coulomb s.n) + ↑s.n ^ 3 * (rho * (d.lP 1).ev (eK 0) + d.a0 * (nrm d.a0 + rho) / π) + E' s
  --> ⊢ (long)
  simp only [Ls.ev, eK, mul_zero, exp_zero, mul_one] at k2
  --> k2 : … ≤ Ex s.ψ (coulomb s.n) + ↑s.n ^ 3 * (rho * ∑ i ∈ range (d.lP 1).n, (d.lP 1).f i 0 + d.a0 * (nrm d.a0 + rho) / π) + E' s
  --> ⊢ (long)
  refine (by intros; linarith : ∀ x y a b c a' b' e r : ℝ, a + a' ≤ x → b + b' = y → x + y + 2 * c + e ≤ r → a + b + c + (a' + b' + c) + e ≤ r)
    (kinetic s.ψ - B * zee s.up s.ψ + ∑ _i : Fin (s.n ^ 3), (g / (π ^ 3 * (d.tw * nrm d.kp)) / 4 - μ - d.U0))
    (QQ s.n s.ψ 1 0 (d.KP 1) + QQ s.n s.ψ (fun i => if i.val < s.up then 1 else -1) 0 (d.KP (-1))) _ _ _ _ _ _ _ ?_ ?_ ?_
  · rw [s.st.kin, zee, mul_sum, ← sum_sub_distrib, ← sum_add_distrib, ← sum_add_distrib]
    refine sum_le_sum fun i _ => ?_
    --> i : Fin (s.n ^ 3);  x✝ : i ∈ univ  ⊢ (long)
    have := (two O).choose_spec.1
    --> this : ⋯.choose 0 + ⋯.choose 1 ≤ g / (π ^ 3 * (d.tw * nrm d.kp)) / 4  ⊢ (long)
    generalize (two O).choose = z at this
    --> z : ℕ → ℝ;  this : z 0 + z 1 ≤ g / (π ^ 3 * (d.tw * nrm d.kp)) / 4  ⊢ (long)
    have e1 : Ec s 1 i = Ex s.ψ fun X => cos (ph 1 (X i)) := by norm_num [Ec, ph]
    have e2 : Ec s 2 i = 1 := by simp [Ec, Ex_const s.one]
    have e3 : Ec s 3 i = Ex s.ψ fun X => cos (ph 1 (X i)) := rfl
    by_cases h : i.val < s.up <;> norm_num [tau, spn, h, sum_range_succ, c0, e1, e2, e3] <;> linear_combination this
  · have := (gsP O.P 1).c; have := (gsP O.P (-1)).c
    --> this✝ : Continuous (d.KP 1);  this : Continuous (d.KP (-1))  ⊢ (long)
    simp only [QQ0, ← sum_add_distrib]; congr! 2 with i _ j _
    --> i : Fin (s.n ^ 3);  a✝¹ : i ∈ univ;  j : Fin (s.n ^ 3);  a✝ : j ∈ univ  ⊢ (long)
    have c := s.cc
    --> c : CC s.ψ  ⊢ (long)
    refine ((((c.E _).mul _).add (c.E _)).add (((c.E _).mul _).add (c.E _))).eq (((c.E _).mul _).add ((c.E _).mul _)) fun X => ?_
    --> X : Cf (s.n ^ 3)  ⊢ (long)
    by_cases h : i.val < s.up <;> by_cases k : j.val < s.up <;> simp [tau, spn, h, k, KP] <;> ring
  --> ⊢ kinetic s.ψ - B * zee s.up s.ψ + ∑ _i, (g / (π ^ 3 * (d.tw * nrm d.kp)) / 4 - μ - d.U0) + (QQ s.n s.ψ 1 0 (d.KP 1) + QQ s.n s.ψ (fun i => if ↑i < s.up then 1 else -1) 0 (d.KP (-1))) + 2 * ((T + d.Hc) * (↑s.n ^ 3 / rho)) + E s ≤ (fun s => …) s + (E s + E' s)
  · simp only [val, sum_const, card_univ, Fintype.card_fin, nsmul_eq_mul, Nat.cast_pow, Ls.ev]
    --> ⊢ kinetic s.ψ - B * zee s.up s.ψ + ↑s.n ^ 3 * … + … + 2 * ((T + d.Hc) * (↑s.n ^ 3 / rho)) + E s ≤ … - ↑s.n ^ 3 * (μ + d.U0 - 2 * (T + d.Hc) / rho - g / (π ^ 3 * (d.tw * nrm d.kp)) / 4 - (rho * ∑ x ∈ range (d.lP 1).n, (d.lP 1).f x 0 + d.a0 * (nrm d.a0 + rho) / π)) + (E s + E' s)
    linear_combination k2
end LB

def FC (σ : Space → ℂ) (ξ : Space) : ℂ := ∫ x, ee (2 * π * ⟪ξ, x⟫) * σ x
def Qc (σ : Space → ℂ) (a : ℝ) : ℝ := ∫ x, ⟪σ x, ∫ y, gs a (x - y) • σ y⟫
lemma FC_int {σ : Space → ℂ} (I : Integrable σ) (ξ : Space) : Integrable fun x => ee (2 * π * ⟪ξ, x⟫) * σ x :=
  I.bdd_mul (c := 1) (Continuous.aestronglyMeasurable (by fun_prop)) (by simp)
lemma gs_smul {σ : Space → ℂ} (I : Integrable σ) {a} (p : 0 < a) (x : Space) : Integrable fun y => gs a (x - y) • σ y :=
  I.bdd_smul (φ := fun y => gs a (x - y)) _ (Continuous.aestronglyMeasurable (by fun_prop)) (.of_forall fun _ => (gs_bc p).b.choose_spec _)
lemma Qc_hi {σ : Space → ℂ} (I : Integrable σ) (m : Measurable σ) {a} (p : 0 < a) :
    HI volume (fun ξ => rexp (-a * ‖ξ‖ ^ 2) * ‖FC σ ξ‖ ^ 2) (Qc σ a) ∧ HI volume (fun x => ⟪σ x, ∫ y, gs a (x - y) • σ y⟫) (Qc σ a) := by
  let F (ξ : Space) (p : Space × Space) := ⟪ee (2 * π * ⟪ξ, p.1⟫) * σ p.1, ee (2 * π * ⟪ξ, p.2⟫) * σ p.2⟫
  have b (ξ p) : ‖F ξ p‖ ≤ ‖σ p.1‖ * ‖σ p.2‖ := (norm_inner_le_norm _ _).trans (by simp)
  have I2 := I.norm.mul_prod I.norm
  --> I2 : Integrable (fun z => ‖σ z.1‖ * ‖σ z.2‖) (volume.prod volume)
  have J : Integrable (fun p : Space × Space × Space => rexp (-a * ‖p.1‖ ^ 2) * F p.1 p.2) (volume.prod (volume.prod volume)) :=
    ((ex_int p).mul_prod I2).mono' (Measurable.aestronglyMeasurable (by fun_prop)) (.of_forall fun _ => by grw [norm_mul, b, norm_eq_abs, abs_exp])
  have e1 (ξ) : ∫ p, F ξ p ∂volume.prod volume = ‖FC σ ξ‖ ^ 2 := by
    rw [integral_prod _ (I2.mono' (Measurable.aestronglyMeasurable (by fun_prop)) (.of_forall (b ξ))), ← real_inner_self_eq_norm_sq, FC, ← integral_inner (FC_int I ξ)]
    --> ⊢ ∫ (x : Space) (y : Space), F ξ (x, y) = ∫ (x : Space), ⟪∫ (x : Space), ee (2 * π * ⟪ξ, x⟫) * σ x, ee (2 * π * ⟪ξ, x⟫) * σ x⟫
    exact int_cg fun x => by rw [real_inner_comm, ← integral_inner (FC_int I ξ)]
  have e2 (x y) : ∫ ξ, rexp (-a * ‖ξ‖ ^ 2) * F ξ (x, y) = ⟪σ x, gs a (x - y) • σ y⟫ := by
    have (z : ℂ) : ∃ r θ : ℝ, z = r • ee θ := ⟨_, _, (Complex.norm_mul_exp_arg_mul_I z).symm⟩
    obtain ⟨r, θ, h⟩ := this (σ x); obtain ⟨s, ϑ, k⟩ := this (σ y)
    --> r θ : ℝ;  h : σ x = r • ee θ;  s ϑ : ℝ;  k : σ y = s • ee ϑ
    simp only [F, h, k, mul_smul_comm, smul_smul, smul_in, ← ee_add, ee_in]
    --> ⊢ ∫ (ξ : Space), rexp (-a * ‖ξ‖ ^ 2) * (r * s * cos (2 * π * ⟪ξ, x⟫ + θ - (2 * π * ⟪ξ, y⟫ + ϑ))) = r * (gs a (x - y) * s) * cos (θ - ϑ)
    rw [mul_comm (gs _ _), ← mul_assoc r, mul_assoc (r * s), ← GI0 p, ← integral_const_mul]
    --> ⊢ … = ∫ (a_1 : Space), r * s * (rexp (-a * ‖a_1‖ ^ 2) * cos (2 * π * ⟪a_1, x - y⟫ + (θ - ϑ)))
    exact int_cg fun _ => by rw [inner_sub_right]; /-> ⊢ rexp (-a * ‖x✝‖ ^ 2) * (r * s * cos (2 * π * ⟪x✝, x⟫ + θ - (2 * π * ⟪x✝, y⟫ + ϑ))) = r * s * (rexp (-a * ‖x✝‖ ^ 2) * cos (2 * π * (⟪x✝, x⟫ - ⟪x✝, y⟫) + (θ - ϑ))) -/ ring_nf
  have J2 := J.integral_prod_right
  --> J2 : Integrable (fun y => ∫ (x : Space), rexp (-a * ‖(x, y).1‖ ^ 2) * F (x, y).1 (x, y).2) (volume.prod volume)
  have J3 := (integral_prod _ J).symm.trans ((integral_prod_symm _ J).trans (integral_prod _ J2))
  --> J3 : ∫ (x : Space), ∫ (y : Space × Space), rexp (-a * ‖(x, y).1‖ ^ 2) * F (x, y).1 (x, y).2 ∂volume.prod volume = ∫ (x : Space) (y : Space) (x_1 : Space), rexp (-a * ‖(x_1, x, y).1‖ ^ 2) * F (x_1, x, y).1 (x_1, x, y).2
  have J4 := J.integral_prod_left
  --> J4 : Integrable (fun x => ∫ (y : Space × Space), rexp (-a * ‖(x, y).1‖ ^ 2) * F (x, y).1 (x, y).2 ∂volume.prod volume) volume
  have J5 := J2.integral_prod_left
  --> J5 : Integrable (fun x => ∫ (y : Space) (x_1 : Space), rexp (-a * ‖(x_1, x, y).1‖ ^ 2) * F (x_1, x, y).1 (x_1, x, y).2) volume
  simp only [integral_const_mul, e1, e2, integral_inner (gs_smul I p _)] at J3 J4 J5
  --> J3 : ∫ (x : Space), rexp (-a * ‖x‖ ^ 2) * ‖FC σ x‖ ^ 2 = ∫ (x : Space), ⟪σ x, ∫ (x_1 : Space), gs a (x - x_1) • σ x_1⟫
  --> J4 : Integrable (fun x => rexp (-a * ‖x‖ ^ 2) * ‖FC σ x‖ ^ 2) volume
  --> J5 : Integrable (fun x => ⟪σ x, ∫ (x_1 : Space), gs a (x - x_1) • σ x_1⟫) volume
  exact ⟨⟨J4, J3⟩, J5.hi⟩
lemma Qc_le {σ : Space → ℂ} (I : Integrable σ) (m : Measurable σ) {a B} (p : 0 < a) (b : ∀ x, ‖σ x‖ ≤ B) : Qc σ a ≤ (∫ x, ‖σ x‖) * B :=
  (Qc_hi I m p).2.le (I.norm.hi.mulr B) fun x => by
    --> ⊢ ⟪σ x, ∫ (y : Space), gs a (x - y) • σ y⟫ ≤ ‖σ x‖ * B
    have := (gs_hi p x).mulr B
    --> this : HI volume (fun x_1 => gs a (x - x_1) * B) (1 * B)
    grw [real_inner_le_norm, norm_integral_le_of_norm_le (f := fun y => gs a (x - y) • σ y) this.1 (.of_forall fun y => by grw [norm_smul, b, norm_of_nonneg (gs_nn ..)]), this.2, one_mul]
abbrev cj : ℂ →+* ℂ := starRingEnd ℂ
lemma ee_cj (a) : cj (ee a) = ee (-a) := by apply Complex.ext <;> simp
section
variable {N : ℕ} (sp : Fin N → Bool)
def SG : Subgroup (Equiv.Perm (Fin N)) where
  carrier := {p | ∀ i, sp (p i) = sp i}
  mul_mem' a b i := (a _).trans (b _)
  one_mem' _ := rfl
  inv_mem' {p} a i := by simpa using (a (p⁻¹ i)).symm
instance : Fintype (SG sp) := .ofFinite _
def sg (p : Equiv.Perm (Fin N)) : ℂ := (p.sign : ℤ) * ((√(Fintype.card (SG sp)))⁻¹ : ℝ)
lemma sg_sq (p) : sg sp p * sg sp p = (Fintype.card (SG sp) : ℂ)⁻¹ := by
  rw [sg, mul_mul_mul_comm, ← Complex.ofReal_mul, ← mul_inv, mul_self_sqrt (by simp), ← Int.cast_mul, ← Units.val_mul]; /-> ⊢ ↑↑(Equiv.Perm.sign p * Equiv.Perm.sign p) * ↑(↑(Fintype.card ↥(SG sp)))⁻¹ = (↑(Fintype.card ↥(SG sp)))⁻¹ -/ simp
lemma sg_sw (p) {i j} (h : i ≠ j) : sg sp (p * Equiv.swap i j) = -sg sp p := by simp [sg, h]
lemma sw_mem {i j} (h : sp i = sp j) : Equiv.swap i j ∈ SG sp := fun k => by grind
def SD (u : Fin N → Fin N → Space → ℂ) (X : Cf N) : ℂ := ∑ p : SG sp, sg sp p * ∏ i, u i (p.1 i) (X i)
def Tm (M : Fin N → Fin N → Fin N → ℂ) : ℂ := ∑ p : SG sp, ∑ q : SG sp, sg sp p * sg sp q * ∏ i, M i (p.1 i) (q.1 i)
lemma SD_int {u v : Fin N → Fin N → Space → ℂ} (hu : ∀ i a, CC (u i a)) (hv : ∀ i a, CC (v i a)) :
    ∫ X, cj (SD sp u X) * SD sp v X = Tm sp fun i a b => ∫ x, cj (u i a x) * v i b x := by
  have I (p q : SG sp) := (Integrable.fintype_prod (μ := fun _ => volume) fun i => ((hv i (q.1 i)).mul (Complex.continuous_conj.comp' (hu i (p.1 i)).c)).int).const_mul (sg sp p * sg sp q)
  --> I : ∀ (p q : ↥(SG sp)), Integrable (fun x => sg sp ↑p * sg sp ↑q * ∏ i, (starRingEnd ℂ) (u i (↑p i) (x i)) * v i (↑q i) (x i)) (Measure.pi fun x => volume)
  simp only [Tm, ← integral_fintype_prod_volume_eq_prod, ← integral_const_mul]
  --> ⊢ … = ∑ x, ∑ x_1, ∫ (a : Fin N → Space), sg sp ↑x * sg sp ↑x_1 * ∏ i, cj (u i (↑x i) (a i)) * v i (↑x_1 i) (a i)
  refine Eq.trans ?_ ((integral_finset_sum _ fun p _ => integrable_finset_sum _ fun q _ => I p q).trans (sum_congr rfl fun p _ => integral_finset_sum _ fun q _ => I p q))
  --> ⊢ … = ∫ (a : Fin N → Space), ∑ i, ∑ i_1, sg sp ↑i * sg sp ↑i_1 * ∏ i_2, (starRingEnd ℂ) (u i_2 (↑i i_2) (a i_2)) * v i_2 (↑i_1 i_2) (a i_2) ∂Measure.pi fun x => volume
  congr 1; ext X
  --> X : Cf N
  --> ⊢ cj (SD sp u X) * SD sp v X = ∑ i, ∑ i_1, sg sp ↑i * sg sp ↑i_1 * ∏ i_2, (starRingEnd ℂ) (u i_2 (↑i i_2) (X i_2)) * v i_2 (↑i_1 i_2) (X i_2)
  simp only [SD, map_sum, sum_mul_sum, map_mul, map_prod, prod_mul_distrib, sg, Complex.conj_ofReal, map_intCast]; congr! 2; ring
lemma Tm_key {M : Fin N → Fin N → Fin N → ℂ} {i j} (h : ∀ l, l ≠ i → l ≠ j → ∀ a b, sp a = sp b → M l a b = if a = b then 1 else 0)
    (p q : SG sp) (k : ∏ i, M i (p.1 i) (q.1 i) ≠ 0) : q = p ∨ sp i = sp j ∧ q.1 = p.1 * Equiv.swap i j := by
  have e (l) (a : l ≠ i) (b : l ≠ j) : p.1 l = q.1 l := by
    simpa [h l a b _ _ ((p.2 l).trans (q.2 l).symm)] using prod_ne_zero_iff.1 k l (mem_univ _)
  obtain ⟨a, ha⟩ := p.1.surjective (q.1 i); obtain ⟨b, hb⟩ := p.1.surjective (q.1 j)
  --> a : Fin N;  ha : ↑p a = ↑q i;  b : Fin N;  hb : ↑p b = ↑q j
  have a1 : a = i ∨ a = j := by by_contra! z; /-> z : a ≠ i ∧ a ≠ j  ⊢ False -/ exact z.1 (q.1.injective ((e a z.1 z.2).symm.trans ha))
  have b1 : b = i ∨ b = j := by by_contra! z; /-> z : b ≠ i ∧ b ≠ j  ⊢ False -/ exact z.2 (q.1.injective ((e b z.1 z.2).symm.trans hb))
  have := q.1.injective (a₁ := i) (a₂ := j)
  --> this : ↑q i = ↑q j → i = j
  clear h k
  rcases a1 with rfl | rfl
  --> e : ∀ (l : Fin N), l ≠ a → l ≠ j → ↑p l = ↑q l;  ha : ↑p a = ↑q a;  b1 : b = a ∨ b = j
  --> this : ↑q a = ↑q j → a = j  ⊢ q = p ∨ sp a = sp j ∧ ↑q = ↑p * Equiv.swap a j
  · left; ext1; ext1 l; /-> l : Fin N  ⊢ ↑q l = ↑p l -/ grind
  --> e : ∀ (l : Fin N), l ≠ i → l ≠ a → ↑p l = ↑q l;  hb : ↑p b = ↑q a;  b1 : b = i ∨ b = a
  --> this : ↑q i = ↑q a → i = a  ⊢ q = p ∨ sp i = sp a ∧ ↑q = ↑p * Equiv.swap i a
  · right; refine ⟨by rw [← q.2 i, ← ha, p.2], ?_⟩; ext1 l; rw [Equiv.Perm.mul_apply]; /-> l : Fin N  ⊢ ↑q l = ↑p ((Equiv.swap i a) l) -/ grind
lemma Tm1 {M : Fin N → Fin N → Fin N → Fin N → ℂ} (A : Fin N → ℂ) (h : ∀ i l, l ≠ i → ∀ a b, sp a = sp b → M i l a b = if a = b then 1 else 0)
    (k : ∀ i a, sp a = sp i → M i i a a = A a) : ∑ i, Tm sp (M i) = ∑ a, A a := by
  trans ∑ i, ∑ p : SG sp, (Fintype.card (SG sp) : ℂ)⁻¹ * A (p.1 i)
  --> ⊢ ∑ i, Tm sp (M i) = ∑ i, ∑ p, (↑(Fintype.card ↥(SG sp)))⁻¹ * A (↑p i)
  · refine sum_congr rfl fun i _ => sum_congr rfl fun p _ => ?_
    --> i : Fin N;  x✝¹ : i ∈ univ;  p : ↥(SG sp);  x✝ : p ∈ univ
    --> ⊢ ∑ q, sg sp ↑p * sg sp ↑q * ∏ i_1, M i i_1 (↑p i_1) (↑q i_1) = (↑(Fintype.card ↥(SG sp)))⁻¹ * A (↑p i)
    rw [Fintype.sum_eq_single p, sg_sq, Fintype.prod_eq_single i fun l n => by simp [h i l n], k _ _ (p.2 i)]
    --> ⊢ ∀ (x : ↥(SG sp)), x ≠ p → sg sp ↑p * sg sp ↑x * ∏ i_1, M i i_1 (↑p i_1) (↑x i_1) = 0
    intro q n; contrapose! n
    --> q : ↥(SG sp);  n : sg sp ↑p * sg sp ↑q * ∏ i_1, M i i_1 (↑p i_1) (↑q i_1) ≠ 0  ⊢ q = p
    simpa [← Equiv.Perm.one_def] using Tm_key sp (j := i) (fun l n _ => h i l n) p q (right_ne_zero_of_mul n)
  --> ⊢ ∑ i, ∑ p, (↑(Fintype.card ↥(SG sp)))⁻¹ * A (↑p i) = ∑ a, A a
  · rw [sum_comm]; /-> ⊢ ∑ y, ∑ x, (↑(Fintype.card ↥(SG sp)))⁻¹ * A (↑y x) = ∑ a, A a -/ simp [← mul_sum, Equiv.sum_comp]
lemma Tm2 {M : Fin N → Fin N → Fin N → ℂ} {i j} (n : i ≠ j) (h : ∀ l, l ≠ i → l ≠ j → ∀ a b, sp a = sp b → M l a b = if a = b then 1 else 0) :
    Tm sp M = ∑ p : SG sp, (Fintype.card (SG sp) : ℂ)⁻¹ * (M i (p.1 i) (p.1 i) * M j (p.1 j) (p.1 j) - if sp (p.1 i) = sp (p.1 j) then M i (p.1 i) (p.1 j) * M j (p.1 j) (p.1 i) else 0) := by
  refine sum_congr rfl fun p _ => ?_
  --> p : ↥(SG sp);  x✝ : p ∈ univ  ⊢ ∑ q, sg sp ↑p * sg sp ↑q * ∏ i, M i (↑p i) (↑q i) = …
  rw [p.2, p.2]; split_ifs with e
  --> e : sp i = sp j  ⊢ … = (↑(Fintype.card ↥(SG sp)))⁻¹ * (… - …)
  · rw [Fintype.sum_eq_add p (p * ⟨_, sw_mem sp e⟩) (by simpa), Fintype.prod_eq_mul i j n (by simp +contextual [h]), Fintype.prod_eq_mul i j n (by simp +contextual [h, Equiv.swap_apply_def])]
    --> ⊢ sg sp ↑p * sg sp ↑p * (M i (↑p i) (↑p i) * M j (↑p j) (↑p j)) + sg sp ↑p * sg sp ↑(p * ⟨Equiv.swap i j, ⋯⟩) * (M i (↑p i) (↑(p * ⟨Equiv.swap i j, ⋯⟩) i) * M j (↑p j) (↑(p * ⟨Equiv.swap i j, ⋯⟩) j)) = …
    · simp [sg_sw sp _ n, sg_sq]; /-> ⊢ (↑(Fintype.card ↥(SG sp)))⁻¹ * … + -((↑(Fintype.card ↥(SG sp)))⁻¹ * (M i (↑p i) (↑p j) * M j (↑p j) (↑p i))) = … -/ ring
    --> ⊢ ∀ (x : ↥(SG sp)), x ≠ p ∧ x ≠ p * ⟨Equiv.swap i j, ⋯⟩ → sg sp ↑p * sg sp ↑x * ∏ i, M i (↑p i) (↑x i) = 0
    · intro q n; by_contra z
      --> q : ↥(SG sp);  n : q ≠ p ∧ q ≠ p * ⟨Equiv.swap i j, ⋯⟩
      --> z : ¬sg sp ↑p * sg sp ↑q * ∏ i, M i (↑p i) (↑q i) = 0  ⊢ False
      exact (Tm_key sp h p q (right_ne_zero_of_mul z)).elim n.1 fun h => n.2 (Subtype.ext h.2)
  --> e : ¬sp i = sp j  ⊢ … = (↑(Fintype.card ↥(SG sp)))⁻¹ * (… - 0)
  · rw [Fintype.sum_eq_single p, sg_sq, Fintype.prod_eq_mul i j n (by simp +contextual [h]), sub_zero]
    --> ⊢ ∀ (x : ↥(SG sp)), x ≠ p → sg sp ↑p * sg sp ↑x * ∏ i, M i (↑p i) (↑x i) = 0
    intro q n; by_contra z
    --> q : ↥(SG sp);  n : q ≠ p;  z : ¬sg sp ↑p * sg sp ↑q * ∏ i, M i (↑p i) (↑q i) = 0  ⊢ False
    exact (Tm_key sp h p q (right_ne_zero_of_mul z)).elim n fun h => e h.1
structure Orb (φ : Fin N → Space → ℂ) : Prop where
  c : ∀ a, CC (φ a)
  d : ∀ a, ContDiff ℝ (⊤ : ℕ∞) (φ a)
  o : ∀ a b, sp a = sp b → ∫ x, cj (φ a x) * φ b x = if a = b then 1 else 0
variable {sp} {φ : Fin N → Space → ℂ} (O : Orb sp φ)
lemma cj_sq (z : ℂ) : ((‖z‖ ^ 2 : ℝ) : ℂ) = cj z * z := by simp [Complex.conj_mul']
include O
lemma Orb.sm : ContDiff ℝ (⊤ : ℕ∞) (SD sp fun _ => φ) := by have := O.d; unfold SD; /-> this : ∀ (a : Fin N), ContDiff ℝ (↑⊤) (φ a)  ⊢ ContDiff ℝ ↑⊤ fun X => ∑ p, sg sp ↑p * ∏ i, (fun x => φ) i (↑p i) (X i) -/ fun_prop
lemma Orb.cc : CC (SD sp fun _ => φ) := by
  refine ⟨O.sm.continuous, .intro (isCompact_univ_pi fun _ => isCompact_iUnion fun a => (O.c a).s) fun X h => sum_eq_zero fun p _ => ?_⟩
  --> X : Cf N;  h : X ∉ Set.univ.pi fun x => ⋃ i, tsupport (φ i);  p : ↥(SG sp);  x✝ : p ∈ univ
  --> ⊢ sg sp ↑p * ∏ i, (fun x => φ) i (↑p i) (X i) = 0
  contrapose! h
  --> h : sg sp ↑p * ∏ x, φ (↑p x) (X x) ≠ 0  ⊢ X ∈ Set.univ.pi fun x => ⋃ i, tsupport (φ i)
  exact fun i _ => Set.mem_iUnion.2 ⟨_, subset_tsupport _ (prod_ne_zero_iff.1 (right_ne_zero_of_mul h) i (mem_univ _))⟩
lemma Orb.pr (f : Fin N → Space → ℂ) (c : ∀ i, Continuous (f i)) :
    ∫ X : Cf N, (∏ i, f i (X i)) * (‖SD sp (fun _ => φ) X‖ ^ 2 : ℝ) = Tm sp fun i a b => ∫ x, f i x * (cj (φ a x) * φ b x) := by
  simp only [cj_sq, mul_left_comm _ (cj _)]
  --> ⊢ ∫ (X : Cf N), cj (SD sp (fun x => φ) X) * ((∏ i, f i (X i)) * SD sp (fun x => φ) X) = Tm sp fun i a b => ∫ (x : Space), cj (φ a x) * (f i x * φ b x)
  rw [← SD_int sp (fun _ => O.c) fun i b => (O.c b).mul (c i)]
  --> ⊢ … = ∫ (X : Cf N), cj (SD sp (fun x => φ) X) * SD sp (fun i b x => f i x * φ b x) X
  congr! 3; /-> x✝ : Cf N  ⊢ (∏ i, f i (x✝ i)) * SD sp (fun x => φ) x✝ = SD sp (fun i b x => f i x * φ b x) x✝ -/ simp only [SD, mul_sum, prod_mul_distrib, mul_left_comm]
lemma Orb.one (f : Bool → Space → ℝ) (c : ∀ i, Continuous (f i)) : ∑ i, Ex (‖SD sp (fun _ => φ) ·‖) (fun X => f (sp i) (X i)) = ∑ a, ∫ x, f (sp a) x * ‖φ a x‖ ^ 2 := by
  apply Complex.ofReal_injective
  --> ⊢ ↑… = ↑(∑ a, …)
  simp only [Complex.ofReal_sum, Ex, ← integral_complex_ofReal, Complex.ofReal_mul]
  --> ⊢ ∑ x, ∫ (x_1 : Cf N), ↑(f (sp x) (x_1 x)) * ↑(‖SD sp (fun x => φ) x_1‖ ^ 2) = ∑ x, ∫ (x_1 : Space), ↑(f (sp x) x_1) * ↑(‖φ x x_1‖ ^ 2)
  refine (sum_congr rfl fun i _ => Eq.trans (by simp) (O.pr (fun l x => if l = i then f (sp i) x else 1) fun l => by split_ifs <;> fun_prop)).trans (Tm1 sp _ ?_ ?_)
  --> ⊢ ∀ (i l : Fin N), l ≠ i → ∀ (a b : Fin N), sp a = sp b → ∫ (x : Space), (if l = i then ↑(f (sp i) x) else 1) * (cj (φ a x) * φ b x) = if a = b then 1 else 0
  · simp +contextual [O.o]
  --> ⊢ ∀ (i a : Fin N), sp a = sp i → ∫ (x : Space), (if i = i then ↑(f (sp i) x) else 1) * (cj (φ a x) * φ a x) = ∫ (x : Space), ↑(f (sp a) x) * ↑(‖φ a x‖ ^ 2)
  · simp +contextual only [if_true, cj_sq, implies_true]
lemma Orb.nm (n : N ≠ 0) : ∫ X, ‖SD sp (fun _ => φ) X‖ ^ 2 = 1 := by
  have e (a) : ∫ x, ‖φ a x‖ ^ 2 = 1 := Complex.ofReal_injective (by simp only [← integral_complex_ofReal, cj_sq]; /-> a : Fin N  ⊢ ∫ (x : Space), cj (φ a x) * φ a x = ↑1 -/ simp [O.o])
  simpa [Ex, e, n] using O.one (fun _ _ => 1) (by fun_prop)
lemma Orb.kin (v) : ∑ i, ∫ X, ‖fderiv ℝ (SD sp fun _ => φ) X (Pi.single i v)‖ ^ 2 = ∑ a, ∫ x, ‖fderiv ℝ (φ a) x v‖ ^ 2 := by
  have e (i X) : fderiv ℝ (SD sp fun _ => φ) X (Pi.single i v) = SD sp (fun l a x => if l = i then fderiv ℝ (φ a) x v else φ a x) X := by
    have : HasFDerivAt (𝕜 := ℝ) (SD sp fun _ => φ) _ X := .fun_sum fun p _ => .const_mul (.finset_prod fun l _ =>
      ((O.d (p.1 l)).differentiable (by simp) _).hasFDerivAt.comp X (hasFDerivAt_apply l X)) _
    simp only [this.fderiv, SD, ContinuousLinearMap.sum_apply, ContinuousLinearMap.smul_apply, smul_eq_mul]; congr! 2
    --> x✝ : ↥(SG sp);  a✝ : x✝ ∈ univ
    --> ⊢ ∑ x, (∏ j ∈ univ.erase x, (φ (↑x✝ j) ∘ fun f => f j) X) * (fderiv ℝ (φ (↑x✝ x)) (X x) ∘SL ContinuousLinearMap.proj x) (Pi.single i v) = ∏ x, if x = i then (fderiv ℝ (φ (↑x✝ x)) (X x)) v else φ (↑x✝ x) (X x)
    rw [Fintype.sum_eq_single i (by simp +contextual), ← prod_erase_mul univ _ (mem_univ i)]
    --> ⊢ (∏ j ∈ univ.erase i, (φ (↑x✝ j) ∘ fun f => f j) X) * (fderiv ℝ (φ (↑x✝ i)) (X i) ∘SL ContinuousLinearMap.proj i) (Pi.single i v) = (∏ x ∈ univ.erase i, …) * if i = i then (fderiv ℝ (φ (↑x✝ i)) (X i)) v else φ (↑x✝ i) (X i)
    congr 1; exact prod_congr rfl (by simp +contextual); /-> ⊢ (fderiv ℝ (φ (↑x✝ i)) (X i) ∘SL ContinuousLinearMap.proj i) (Pi.single i v) = if i = i then (fderiv ℝ (φ (↑x✝ i)) (X i)) v else φ (↑x✝ i) (X i) -/ simp
  --> e : ∀ (i : Fin N) (X : Cf N), (fderiv ℝ (SD sp fun x => φ) X) (Pi.single i v) = SD sp (fun l a x => if l = i then (fderiv ℝ (φ a) x) v else φ a x) X
  have c (i l : Fin N) (a) : CC fun x => if l = i then fderiv ℝ (φ a) x v else φ a x := by
    split_ifs; /-> h✝ : l = i  ⊢ CC fun x => (fderiv ℝ (φ a) x) v -/ exacts [⟨((O.d a).continuous_fderiv (by simp)).clm_apply continuous_const, (O.c a).s.fderiv_apply ℝ v⟩, O.c a]
  apply Complex.ofReal_injective
  --> ⊢ ↑(∑ i, …) = ↑(∑ a, …)
  simp only [Complex.ofReal_sum, ← integral_complex_ofReal, cj_sq, e, SD_int sp (c _) (c _)]
  --> ⊢ (∑ x, Tm sp fun i a b => ∫ (x_1 : Space), cj (if i = x then (fderiv ℝ (φ a) x_1) v else φ a x_1) * if i = x then (fderiv ℝ (φ b) x_1) v else φ b x_1) = ∑ x, ∫ (x_1 : Space), cj ((fderiv ℝ (φ x) x_1) v) * (fderiv ℝ (φ x) x_1) v
  exact Tm1 sp _ (by simp +contextual [O.o]) (by simp)
lemma Orb.two (n : N ≠ 0) (ξ) : ∑ i, ∑ j, Ex (‖SD sp (fun _ => φ) ·‖) (fun X => cs ξ (X i - X j)) =
    N + (‖∑ a, FC (fun x => cj (φ a x) * φ a x) ξ‖ ^ 2 - ∑ a, ∑ b, (if sp a = sp b then 1 else 0) * ‖FC (fun x => cj (φ a x) * φ b x) ξ‖ ^ 2) := by
  let A (a b) := FC (fun x => cj (φ a x) * φ b x) ξ
  let W (a b) := cj (A b b) * A a a - if sp a = sp b then cj (A a b) * A a b else 0
  have e0 (a b) : ∫ x, ee (-(2 * π * ⟪ξ, x⟫)) * (cj (φ b x) * φ a x) = cj (A a b) := by
    simp [A, FC, ← integral_conj, ee_cj, mul_comm]
  have e (i j) : Ex (‖SD sp (fun _ => φ) ·‖) (fun X => cs ξ (X i - X j)) = (if i = j then 1 else 0) + (∑ p : SG sp, (Fintype.card (SG sp) : ℂ)⁻¹ * W (p.1 i) (p.1 j)).re := by
    split_ifs with h; /-> h : i = j  ⊢ (Ex (fun x => ‖SD sp (fun x => φ) x‖) fun X => cs ξ (X i - X j)) = 1 + (∑ p, (↑(Fintype.card ↥(SG sp)))⁻¹ * W (↑p i) (↑p j)).re -/ simp [h, W, cs, Ex_const (O.nm n)]
    --> h : ¬i = j
    --> ⊢ (Ex (fun x => ‖SD sp (fun x => φ) x‖) fun X => cs ξ (X i - X j)) = 0 + (∑ p, (↑(Fintype.card ↥(SG sp)))⁻¹ * W (↑p i) (↑p j)).re
    have := O.pr (fun l x => (if l = i then ee (2 * π * ⟪ξ, x⟫) else 1) * if l = j then ee (-(2 * π * ⟪ξ, x⟫)) else 1) fun l => by split_ifs <;> fun_prop
    --> this : ∫ (X : Cf N), (∏ i_1, (if i_1 = i then ee (2 * π * ⟪ξ, X i_1⟫) else 1) * if i_1 = j then ee (-(2 * π * ⟪ξ, X i_1⟫)) else 1) * ↑(‖SD sp (fun x => φ) X‖ ^ 2) = Tm sp fun i_1 a b => ∫ (x : Space), ((if i_1 = i then ee (2 * π * ⟪ξ, x⟫) else 1) * if i_1 = j then ee (-(2 * π * ⟪ξ, x⟫)) else 1) * (cj (φ a x) * φ b x)
    rw [Tm2 sp h (by simp +contextual [O.o])] at this
    simp only [prod_mul_distrib, prod_ite_eq', mem_univ, if_true, h, Ne.symm h, if_false, one_mul, mul_one, e0, mul_comm _ (cj _)] at this
    --> this : ∫ (X : Cf N), ee (2 * π * ⟪ξ, X i⟫) * ee (-(2 * π * ⟪ξ, X j⟫)) * ↑(‖SD sp (fun x => φ) X‖ ^ 2) = ∑ x, (↑(Fintype.card ↥(SG sp)))⁻¹ * ((cj (A (↑x j) (↑x j)) * ∫ (x_1 : Space), ee (2 * π * ⟪ξ, x_1⟫) * (cj (φ (↑x i) x_1) * φ (↑x i) x_1)) - if sp (↑x i) = sp (↑x j) then cj (A (↑x i) (↑x j)) * ∫ (x_1 : Space), ee (2 * π * ⟪ξ, x_1⟫) * (cj (φ (↑x i) x_1) * φ (↑x j) x_1) else 0)
    refine Eq.trans ?_ ((congrArg Complex.re this).trans (zero_add _).symm)
    --> ⊢ … = (∫ (X : Cf N), ee (2 * π * ⟪ξ, X i⟫) * ee (-(2 * π * ⟪ξ, X j⟫)) * ↑(‖SD sp (fun x => φ) X‖ ^ 2)).re
    have := O.cc.c
    --> this : Continuous (SD sp fun x => φ)
    refine (int_cg fun X => ?_).trans (integral_re (𝕜 := ℂ) (O.cc.mono (by fun_prop) (by simp +contextual)).int)
    --> X : Cf N
    --> ⊢ (fun X => cs ξ (X i - X j)) X * (fun x => ‖SD sp (fun x => φ) x‖) X ^ 2 = RCLike.re (… * ↑(‖SD sp (fun x => φ) X‖ ^ 2))
    rw [← ee_add, RCLike.re_to_complex, Complex.re_mul_ofReal, ee_re]; simp only [cs, inner_sub_right]; /-> ⊢ cos (2 * π * (⟪ξ, X i⟫ - ⟪ξ, X j⟫)) * ‖SD sp (fun x => φ) X‖ ^ 2 = cos (2 * π * ⟪ξ, X i⟫ + -(2 * π * ⟪ξ, X j⟫)) * ‖SD sp (fun x => φ) X‖ ^ 2 -/ ring_nf
  --> e : ∀ (i j : Fin N), (Ex (fun x => ‖SD sp (fun x => φ) x‖) fun X => cs ξ (X i - X j)) = (if i = j then 1 else 0) + (∑ p, (↑(Fintype.card ↥(SG sp)))⁻¹ * W (↑p i) (↑p j)).re
  simp only [e, sum_add_distrib, ← Complex.re_sum]; congr 1; /-> ⊢ (∑ x, ∑ x_1, if x = x_1 then 1 else 0) = ↑N -/ simp
  --> ⊢ (∑ i, ∑ i_1, ∑ p, (↑(Fintype.card ↥(SG sp)))⁻¹ * W (↑p i) (↑p i_1)).re = … - …
  rw [← Complex.ofReal_re (_ - _), sum_comm_cycle]; congr 1
  --> ⊢ ∑ z, ∑ x, ∑ y, (↑(Fintype.card ↥(SG sp)))⁻¹ * W (↑z x) (↑z y) = ↑(… - …)
  simp only [← mul_sum, Equiv.sum_comp _ (W _), Equiv.sum_comp _ fun a => ∑ b, W a b, Complex.ofReal_sub, Complex.ofReal_sum, Complex.ofReal_mul, cj_sq]
  --> ⊢ (↑(Fintype.card ↥(SG sp)))⁻¹ * ∑ i, ∑ i, ∑ b, W i b = cj (∑ a, FC (fun x => cj (φ a x) * φ a x) ξ) * … - ∑ x, ∑ x_1, ↑(if sp x = sp x_1 then 1 else 0) * (cj (FC (fun x_2 => cj (φ x x_2) * φ x_1 x_2) ξ) * FC (fun x_2 => cj (φ x x_2) * φ x_1 x_2) ξ)
  simp [W, A, ← sum_mul, ← mul_sum, apply_ite Complex.ofReal, ← mul_sub]
omit O
lemma FC_real {f : Space → ℝ} (I : Integrable f) (ξ) : FC (fun x => f x) ξ = ⟨∫ x, cs ξ x * f x, ∫ x, sn ξ x * f x⟩ :=
  Complex.ext ((integral_re (FC_int I.ofReal ξ)).symm.trans (by simp [cs])) ((integral_im (FC_int I.ofReal ξ)).symm.trans (by simp [sn]))
def sig (n : ℕ) (φ : Fin N → Space → ℂ) (x : Space) : ℂ := (∑ a, ‖φ a x‖ ^ 2 - bg n x : ℝ)
lemma CC.nm {X} [NormedAddCommGroup X] [ProperSpace X] {f : X → ℂ} (h : CC f) : CC (‖f ·‖) := ⟨h.c.norm, h.s.norm⟩
lemma Orb.qq (O : Orb sp φ) (h : N ≠ 0) (n ξ) : QQ n (‖SD sp (fun _ => φ) ·‖) 1 1 (cs ξ) =
    N + ‖FC (sig n φ) ξ‖ ^ 2 - ∑ a, ∑ b, (if sp a = sp b then 1 else 0) * ‖FC (fun x => cj (φ a x) * φ b x) ξ‖ ^ 2 := by
  have I (a) := (O.c a).nm.sq.int (μ := volume)
  --> I : ∀ (a : Fin N), Integrable (fun x => ‖φ a x‖ ^ 2) volume
  have J := (bg_hi n).1
  --> J : Integrable (bg n) volume
  have c1 := (cs_bc ξ).c; have c2 := (sn_bc ξ).c
  --> c1 : Continuous (cs ξ);  c2 : Continuous (sn ξ)
  have e {k} (h : BC k) : ∫ x, k x * (∑ a, ‖φ a x‖ ^ 2 - bg n x) = _ :=
    (((HI.sum (s := univ) fun a _ => (h.int (I a) fun x => x).hi).sub (h.int J fun x => x).hi).cg fun _ => by rw [mul_sub, mul_sum]).2
  --> e : ∀ {k : Space → ℝ}, BC k → ∫ (x : Space), k x * (∑ a, ‖φ a x‖ ^ 2 - bg n x) = (∑ i, ∫ (x : Space), k x * ‖φ i x‖ ^ 2) - ∫ (x : Space), k x * bg n x
  have e2 (a A B) : ∫ x, (cs ξ x * A + sn ξ x * B) * ‖φ a x‖ ^ 2 = _ :=
    (((((cs_bc ξ).int (I a) fun x => x).hi.mulr A).add (((sn_bc ξ).int (I a) fun x => x).hi.mulr B)).cg fun _ => by ring).2
  --> e2 : ∀ (a : Fin N) (A B : ℝ), ∫ (x : Space), (cs ξ x * A + sn ξ x * B) * ‖φ a x‖ ^ 2 = (∫ (x : Space), cs ξ x * ‖φ a x‖ ^ 2) * A + (∫ (x : Space), sn ξ x * ‖φ a x‖ ^ 2) * B
  have e3 (A B) : ∫ x, (cs ξ x * A + sn ξ x * B) * bg n x = _ :=
    (((((cs_bc ξ).int J fun x => x).hi.mulr A).add (((sn_bc ξ).int J fun x => x).hi.mulr B)).cg fun _ => by ring).2
  --> e3 : ∀ (A B : ℝ), ∫ (x : Space), (cs ξ x * A + sn ξ x * B) * bg n x = (∫ (x : Space), cs ξ x * bg n x) * A + (∫ (x : Space), sn ξ x * bg n x) * B
  unfold sig
  --> ⊢ … = ↑N + ‖FC (fun x => ↑(∑ a, ‖φ a x‖ ^ 2 - bg n x)) ξ‖ ^ 2 - …
  simp only [QQ, Pi.one_apply, one_mul, O.two h, ← mul_sum, pot_cs J]
  rw [O.one (fun _ x => cs ξ x * _ + sn ξ x * _) (by fun_prop), FC_real ((HI.sum fun a _ => (I a).hi).sub J.hi).1]
  simp only [← cj_sq, FC_real (I _), e (cs_bc ξ), e (sn_bc ξ), e2, e3, sum_add_distrib, ← sum_mul]
  rw [Complex.sq_norm, Complex.sq_norm]; simp only [Complex.normSq_apply, Complex.re_sum, Complex.im_sum]; ring
lemma real_part {up} {Ψ : Cf N → ℂ} {V : Cf N → ℝ} (c : CC Ψ) (d : ContDiff ℝ (⊤ : ℕ∞) Ψ) (h1 : ∫ X, ‖Ψ X‖ ^ 2 = 1)
    (an : ∀ i j : Fin N, i ≠ j → (i.val < up ↔ j.val < up) → ∀ x, Ψ (x ∘ Equiv.swap i j) = -Ψ x)
    (hV : ∀ ψ : Cf N → ℝ, CC ψ → Integrable fun X => V X * ψ X ^ 2) :
    ∃ ψ, IsState N up ψ ∧ energy V ψ ≤ 1 / 2 * (∑ k, ∑ i, ∫ X, ‖fderiv ℝ Ψ X (Pi.single i (EuclideanSpace.single k 1))‖ ^ 2) + Ex (‖Ψ ·‖) V := by
  have cL (L : ℂ →L[ℝ] ℝ) {f : Cf N → ℂ} (c : CC f) : CC fun X => L (f X) := c.mono (L.continuous.comp c.c) (by simp +contextual)
  have dL (L : ℂ →L[ℝ] ℝ) (X v) : fderiv ℝ (fun X => L (Ψ X)) X v = L (fderiv ℝ Ψ X v) :=
    congrArg (· v) (L.hasFDerivAt.comp X (d.differentiable (by simp) X).hasFDerivAt).fderiv
  have cd (v) : CC fun X => fderiv ℝ Ψ X v := ⟨(d.continuous_fderiv (by simp)).clm_apply continuous_const, c.s.fderiv_apply ℝ v⟩
  have z (z : ℂ) : ‖z‖ ^ 2 = Complex.reCLM z ^ 2 + Complex.imCLM z ^ 2 := by rw [Complex.sq_norm, sq, sq]; /-> ⊢ Complex.normSq z = Complex.reCLM z * Complex.reCLM z + Complex.imCLM z * Complex.imCLM z -/ rfl
  generalize hE : _ + Ex _ V = E
  --> E : ℝ
  --> hE : (1 / 2 * ∑ k, ∑ i, ∫ (X : Cf N), ‖(fderiv ℝ Ψ X) (Pi.single i (EuclideanSpace.single k 1))‖ ^ 2) + Ex (fun x => ‖Ψ x‖) V = E
  --> ⊢ ∃ ψ, IsState N up ψ ∧ energy V ψ ≤ E
  have e1 : E = energy V (fun X => Complex.reCLM (Ψ X)) + energy V fun X => Complex.imCLM (Ψ X) := by
    rw [← hE, energy, energy, add_add_add_comm, kinetic, kinetic, ← mul_add, sum_comm]; simp only [dL]; congr 1; congr 1
    --> ⊢ ∑ y, ∑ x, ∫ (X : Cf N), ‖(fderiv ℝ Ψ X) (Pi.single y (EuclideanSpace.single x 1))‖ ^ 2 = (∫ (x : Fin N → Space), ∑ x_1, ∑ x_2, Complex.reCLM ((fderiv ℝ Ψ x) (Pi.single x_1 (EuclideanSpace.single x_2 1))) ^ 2) + ∫ (x : Fin N → Space), ∑ x_1, ∑ x_2, Complex.imCLM ((fderiv ℝ Ψ x) (Pi.single x_1 (EuclideanSpace.single x_2 1))) ^ 2
    · exact (HI.sum fun _ _ => .sum fun _ _ => (cd _).nm.sq.int.hi).eq ((HI.sum fun _ _ => .sum fun _ _ => (cL _ (cd _)).sq.int.hi).1.hi.add (HI.sum fun _ _ => .sum fun _ _ => (cL _ (cd _)).sq.int.hi).1.hi) fun _ => by simp only [z, sum_add_distrib]
    --> ⊢ Ex (fun x => ‖Ψ x‖) V = (∫ (x : Fin N → Space), V x * Complex.reCLM (Ψ x) ^ 2) + ∫ (x : Fin N → Space), V x * Complex.imCLM (Ψ x) ^ 2
    · exact (hV _ c.nm).hi.eq ((hV _ (cL _ c)).hi.add (hV _ (cL _ c)).hi) fun _ => by rw [z, mul_add]
  simp only [z] at h1; rw [integral_add (cL _ c).sq.int (cL _ c).sq.int] at h1
  --> h1 : ∫ (a : Cf N), Complex.reCLM (Ψ a) ^ 2 ∂volume + ∫ (a : Cf N), Complex.imCLM (Ψ a) ^ 2 ∂volume = 1
  by_contra! H
  --> H : ∀ (ψ : (Fin N → Space) → ℝ), IsState N up ψ → E < energy V ψ  ⊢ False
  have key (L : ℂ →L[ℝ] ℝ) : (∫ X, L (Ψ X) ^ 2 = 0 ∧ energy V (fun X => L (Ψ X)) = 0) ∨ (∫ X, L (Ψ X) ^ 2) * E < energy V fun X => L (Ψ X) := by
    by_cases! h : ∀ X, L (Ψ X) = 0; /-> h : ∀ (X : Cf N), L (Ψ X) = 0 -/ simp [h, energy, kinetic]
    --> h : ∃ X, L (Ψ X) ≠ 0
    have p := (cL L c).sq.c.integral_pos_of_hasCompactSupport_nonneg_nonzero (μ := volume) (cL L c).sq.s (fun _ => sq_nonneg _) (pow_ne_zero 2 h.choose_spec)
    --> p : 0 < ∫ (x : Cf N), L (Ψ x) ^ 2
    obtain ⟨t, ht⟩ : ∃ t : ℝ, t ^ 2 = _ := ⟨_, sq_sqrt (inv_pos.2 p).le⟩
    --> t : ℝ;  ht : t ^ 2 = (∫ (x : Cf N), L (Ψ x) ^ 2)⁻¹
    have := H (fun X => (t • L) (Ψ X)) ⟨(t • L).contDiff.comp d, (cL _ c).s, fun i j a b X => by simp [an i j a b], by simp [mul_pow, integral_const_mul, ht, p.ne']⟩
    --> this : E < energy V fun X => (t • L) (Ψ X)
    refine .inr ((lt_inv_mul_iff₀ p).1 (this.trans_eq ?_))
    --> ⊢ (energy V fun X => (t • L) (Ψ X)) = (∫ (x : Cf N), L (Ψ x) ^ 2)⁻¹ * energy V fun X => L (Ψ X)
    simp only [energy, kinetic, dL]
    --> ⊢ (1 / 2 * ∫ (x : Fin N → Space), ∑ x_1, ∑ x_2, (t • L) ((fderiv ℝ Ψ x) (Pi.single x_1 (EuclideanSpace.single x_2 1))) ^ 2) + ∫ (x : Fin N → Space), V x * (t • L) (Ψ x) ^ 2 = (∫ (x : Cf N), L (Ψ x) ^ 2)⁻¹ * ((1 / 2 * ∫ (x : Fin N → Space), ∑ x_1, ∑ x_2, L ((fderiv ℝ Ψ x) (Pi.single x_1 (EuclideanSpace.single x_2 1))) ^ 2) + ∫ (x : Fin N → Space), V x * L (Ψ x) ^ 2)
    simp [mul_pow, ← mul_sum, mul_left_comm _ (t ^ 2), integral_const_mul, ← ht]; /-> ⊢ t ^ 2 * (2⁻¹ * ∫ (a : Fin N → Space), ∑ i, ∑ i_1, L ((fderiv ℝ Ψ a) (Pi.single i (EuclideanSpace.single i_1 1))) ^ 2) + t ^ 2 * ∫ (a : Fin N → Space), V a * L (Ψ a) ^ 2 = t ^ 2 * ((2⁻¹ * …) + …) -/ ring
  have := congrArg (· * E) h1
  --> this : (∫ (a : Cf N), Complex.reCLM (Ψ a) ^ 2 ∂volume + ∫ (a : Cf N), Complex.imCLM (Ψ a) ^ 2 ∂volume) * E = 1 * E
  rcases key Complex.reCLM with ⟨a, b⟩ | a <;> rcases key Complex.imCLM with ⟨c, d⟩ | c <;> grind
def VB (n up : ℕ) (B : ℝ) : Cf N → ℝ := inField (fun x => B * cos (ph 1 x)) up (coulomb n)
lemma VB_hi {ψ : Cf N → ℝ} (c : CC ψ) (n up B) : HI volume (fun X => VB n up B X * ψ X ^ 2)
    (Ex ψ (coulomb n) - B * ∑ i : Fin N, (if i.val < up then 1 / 2 else -1 / 2) * Ex ψ fun X => cos (ph 1 (X i))) :=
  ((coul_int c n).1.hi.sub (.mul _ (.sum fun _ _ => .mul _ (c.E _)))).cg fun X => by
    --> ⊢ VB n up B X * ψ X ^ 2 = coulomb n X * ψ X ^ 2 - B * ∑ i, (if ↑i < up then 1 / 2 else -1 / 2) * (cos (ph 1 (X i)) * ψ X ^ 2)
    simp only [VB, inField, sub_mul, sum_mul, mul_sum]; congr! 2; /-> x✝ : Fin N;  a✝ : x✝ ∈ univ  ⊢ (if ↑x✝ < up then 1 / 2 else -1 / 2) * (B * cos (ph 1 (X x✝))) * ψ X ^ 2 = B * ((if ↑x✝ < up then 1 / 2 else -1 / 2) * (cos (ph 1 (X x✝)) * ψ X ^ 2)) -/ ring
def ZZ (a : ℝ) : ℝ := ∫ ξ : Space, rexp (-a * ‖ξ‖ ^ 2) / ‖ξ‖ ^ 2
lemma ZZ_hi {a} (p : 0 < a) : HI volume (fun ξ : Space => rexp (-a * ‖ξ‖ ^ 2) / ‖ξ‖ ^ 2) (ZZ a) := by
  obtain ⟨T, -, h, -⟩ := FM.tail ⟨.const 1, fun a p => (ex_hi p).mulr 1⟩ p
  --> T : ℝ;  h : Integrable (fun ξ => rexp (-a * ‖ξ‖ ^ 2) / ‖ξ‖ ^ 2 * 1) volume
  exact ⟨by simpa using h, rfl⟩
lemma slater {up n ng : ℕ} (O : Orb (fun i : Fin N => decide (i.val < up)) φ) (h : N ≠ 0) (B) {a0 C m} {a c : ℕ → ℝ} {P : Space → ℂ} (p0 : 0 < a0) (p : ∀ g, 0 < a g)
    (IP : Integrable P) (mP : Measurable P) (hC : ∀ x, ‖sig n φ x‖ ≤ C) (hP : ∀ ξ, ‖FC (sig n φ) ξ‖ ≤ m + ‖ξ‖ * ‖FC P ξ‖)
    (hX : ∀ K, 0 ≤ K → (∑ g ∈ range ng, c g * rexp (-a g * K)) * K ≤ rexp (-a0 * K)) :
    ∃ ψ, IsState N up ψ ∧ energy (VB n up B) ψ ≤ 1 / 2 * (∑ k, ∑ i, ∫ x, ‖fderiv ℝ (φ i) x (EuclideanSpace.single k 1)‖ ^ 2) +
      ((a0 * ((N + n ^ 3) * C) + (2 * m ^ 2 * ZZ a0 + 2 * Qc P a0 - ∑ i : Fin N, ∑ j : Fin N, (if decide (i.val < up) = decide (j.val < up) then 1 else 0) * ∑ g ∈ range ng, c g * Qc (fun x => cj (φ i x) * φ j x) (a g))) / (2 * π) -
      B * ∑ i : Fin N, (if i.val < up then 1 / 2 else -1 / 2) * ∫ x, cos (ph 1 x) * ‖φ i x‖ ^ 2) := by
  obtain ⟨ψ, s, e⟩ := real_part (up := up) O.cc O.sm (O.nm h) (fun i j a b X => by
    --> p : ∀ (g : ℕ), 0 < a✝ g
    --> hX : ∀ (K : ℝ), 0 ≤ K → (∑ g ∈ range ng, c g * rexp (-a✝ g * K)) * K ≤ rexp (-a0 * K);  i j : Fin N
    --> a : i ≠ j;  b : ↑i < up ↔ ↑j < up;  X : Fin N → Space
    --> ⊢ SD (fun i => decide (↑i < up)) (fun x => φ) (X ∘ ⇑(Equiv.swap i j)) = -SD (fun i => decide (↑i < up)) (fun x => φ) X
    rw [SD, SD, ← sum_neg_distrib]
    --> ⊢ ∑ p, sg (fun i => decide (↑i < up)) ↑p * ∏ i_1, φ (↑p i_1) ((X ∘ ⇑(Equiv.swap i j)) i_1) = ∑ x, -(sg (fun i => decide (↑i < up)) ↑x * ∏ i, φ (↑x i) (X i))
    refine Fintype.sum_equiv (Equiv.mulRight ⟨_, sw_mem _ (i := i) (j := j) (by simp [b])⟩) _ _ fun p => ?_
    --> p : ↥(SG fun i => decide (↑i < up))
    --> ⊢ … = -(sg (fun i => decide (↑i < up)) ↑((Equiv.mulRight ⟨Equiv.swap i j, ⋯⟩) p) * ∏ i_1, φ (↑((Equiv.mulRight ⟨Equiv.swap i j, ⋯⟩) p) i_1) (X i_1))
    simp [sg_sw _ _ a]; exact .inl (Fintype.prod_equiv (Equiv.swap i j) _ _ (by simp))) fun ψ c => (VB_hi c n up B).1
  --> ψ : (Fin N → Space) → ℝ;  s : IsState N up ψ
  --> e : energy (VB n up B) ψ ≤ (1 / 2 * ∑ k, ∑ i, ∫ (X : Cf N), ‖(fderiv ℝ (SD (fun i => decide (↑i < up)) fun x => φ) X) (Pi.single i (EuclideanSpace.single k 1))‖ ^ 2) + Ex (fun x => ‖SD (fun i => decide (↑i < up)) (fun x => φ) x‖) (VB n up B)
  refine ⟨ψ, s, e.trans ?_⟩
  --> ⊢ (1 / 2 * ∑ k, ∑ i, ∫ (X : Cf N), ‖(fderiv ℝ (SD (fun i => decide (↑i < up)) fun x => φ) X) (Pi.single i (EuclideanSpace.single k 1))‖ ^ 2) + Ex (fun x => ‖SD (fun i => decide (↑i < up)) (fun x => φ) x‖) (VB n up B) ≤ …
  simp only [O.kin]; rw [Ex, (VB_hi O.cc.nm n up B).2]
  --> ⊢ (1 / 2 * ∑ x, ∑ a, ∫ (x_1 : Space), ‖(fderiv ℝ (φ a) x_1) (EuclideanSpace.single x 1)‖ ^ 2) + (Ex … (coulomb n) - B * ∑ i, (if ↑i < up then 1 / 2 else -1 / 2) * Ex (fun x => ‖SD (fun i => decide (↑i < up)) (fun x => φ) x‖) fun X => cos (ph 1 (X i))) ≤ (1 / 2 * ∑ x, ∑ a, ∫ (x_1 : Space), ‖(fderiv ℝ (φ a) x_1) (EuclideanSpace.single x 1)‖ ^ 2) + …
  refine add_le_add le_rfl (sub_le_sub ?_ (congrArg _ ?_).ge)
  swap
  --> ⊢ (∑ i, (if ↑i < up then 1 / 2 else -1 / 2) * Ex (fun x => ‖SD (fun i => decide (↑i < up)) (fun x => φ) x‖) fun X => cos (ph 1 (X i))) = ∑ i, (if ↑i < up then 1 / 2 else -1 / 2) * ∫ (x : Space), cos (ph 1 x) * ‖φ i x‖ ^ 2
  · simp only [Ex, ← integral_const_mul]; /-> ⊢ ∑ i, ∫ (a : Cf N), (if ↑i < up then 1 / 2 else -1 / 2) * (cos (ph 1 (a i)) * ‖SD (fun i => decide (↑i < up)) (fun x => φ) a‖ ^ 2) = ∑ x, ∫ (a : Space), (if ↑x < up then 1 / 2 else -1 / 2) * (cos (ph 1 a) * ‖φ x a‖ ^ 2) -/ simpa only [Ex, mul_assoc, decide_eq_true_eq] using O.one (fun b x => (if b then 1 / 2 else -1 / 2) * cos (ph 1 x)) (by fun_prop)
  --> ⊢ Ex (fun x => ‖SD (fun i => decide (↑i < up)) (fun x => φ) x‖) (coulomb n) ≤ (a0 * ((↑N + ↑n ^ 3) * C) + (2 * m ^ 2 * ZZ a0 + 2 * Qc P a0 - ∑ i, ∑ j, (if decide (↑i < up) = decide (↑j < up) then 1 else 0) * ∑ g ∈ range ng, c g * Qc (fun x => cj (φ i x) * φ j x) (a g))) / (2 * π)
  have I := HI.sum (μ := volume) (s := univ) fun a _ => (O.c a).nm.sq.int.hi
  --> I : HI volume (fun x => ∑ i, ‖φ i x‖ ^ 2) (∑ i, ∫ (x : Space), ‖φ i x‖ ^ 2 ∂volume)
  have I2 : Integrable (sig n φ) := (I.sub (bg_hi n)).1.ofReal
  have cφ (a) := (O.c a).c
  --> cφ : ∀ (a : Fin N), Continuous (φ a)
  have m2 : Measurable (sig n φ) := by unfold sig; /-> ⊢ Measurable fun x => ↑(∑ a, ‖φ a x‖ ^ 2 - bg n x) -/ fun_prop
  have X (i j) {a} (p : 0 < a) := (Qc_hi ((O.c j).mul (g := fun x => cj (φ i x)) (by fun_prop)).int (by fun_prop) p).1
  --> X : ∀ (i j : Fin N) {a : ℝ}, 0 < a → HI volume (fun ξ => rexp (-a * ‖ξ‖ ^ 2) * ‖FC (fun x => cj (φ i x) * φ j x) ξ‖ ^ 2) (Qc (fun x => cj (φ i x) * φ j x) a)
  obtain ⟨T, R, t, e, -, r⟩ := coul_main O.cc.nm (O.nm h) n p0
  --> T R : ℝ
  --> t : HI volume (fun ξ => rexp (-a0 * ‖ξ‖ ^ 2) / ‖ξ‖ ^ 2 * QQ n (fun x => ‖SD (fun i => decide (↑i < up)) (fun x => φ) x‖) 1 1 (cs ξ)) T
  --> e : 2 * π * Ex … (coulomb n) = R + (T - ↑N * (2 * a0 * nrm a0))
  --> r : ∀ (C : ℝ), (∀ (a : ℝ), 0 < a → QQ n (fun x => ‖SD (fun i => decide (↑i < up)) (fun x => φ) x‖) 1 1 (gs a) - ↑N * nrm a ≤ C) → R ≤ a0 * C
  rw [le_div_iff₀' two_pi_pos, e]
  --> ⊢ R + (T - ↑N * (2 * a0 * nrm a0)) ≤ a0 * ((↑N + ↑n ^ 3) * C) + …
  refine add_le_add (r _ fun a p => le_trans ?_ ((Qc_le I2 m2 p hC).trans ?_)) ?_
  --> p✝ : ∀ (g : ℕ), 0 < a✝ g
  --> hX : ∀ (K : ℝ), 0 ≤ K → (∑ g ∈ range ng, c g * rexp (-a✝ g * K)) * K ≤ rexp (-a0 * K);  a : ℝ
  --> p : 0 < a
  --> ⊢ QQ n (fun x => ‖SD (fun i => decide (↑i < up)) (fun x => φ) x‖) 1 1 (gs a) - ↑N * nrm a ≤ Qc (sig n φ) a
  · refine (((QQ_fm O.cc.nm n 1 1).h a p).sub ((ex_hi p).mul _)).le (Qc_hi I2 m2 p).1 fun ξ => ?_
    --> ξ : Space
    --> ⊢ rexp (-a * ‖ξ‖ ^ 2) * QQ n … 1 1 (cs ξ) - ↑N * rexp (-a * ‖ξ‖ ^ 2) ≤ rexp (-a * ‖ξ‖ ^ 2) * ‖FC (sig n φ) ξ‖ ^ 2
    grw [(O.qq h n ξ).le.trans (sub_le_self _ (by positivity))]; /-> ⊢ rexp (-a * ‖ξ‖ ^ 2) * (↑N + ‖FC (sig n φ) ξ‖ ^ 2) - ↑N * rexp (-a * ‖ξ‖ ^ 2) ≤ … -/ linarith
  --> p✝ : ∀ (g : ℕ), 0 < a✝ g
  --> hX : ∀ (K : ℝ), 0 ≤ K → (∑ g ∈ range ng, c g * rexp (-a✝ g * K)) * K ≤ rexp (-a0 * K);  a : ℝ
  --> p : 0 < a  ⊢ (∫ (x : Space), ‖sig n φ x‖) * C ≤ (↑N + ↑n ^ 3) * C
  · refine mul_le_mul_of_nonneg_right (I2.norm.hi.le ((I.val ?_).add (bg_hi n)) fun x => ?_) ((norm_nonneg _).trans (hC 0))
    --> ⊢ ↑N = ∑ i, ∫ (x : Space), ‖φ i x‖ ^ 2 ∂volume
    · simpa [Ex_const (O.nm h)] using O.one (fun _ _ => 1) (by fun_prop)
    --> x : Space  ⊢ ‖sig n φ x‖ ≤ ∑ i, ‖φ i x‖ ^ 2 + bg n x
    · grw [sig, Complex.norm_real, norm_sub_le, norm_of_nonneg (bg_nn ..), norm_of_nonneg (by positivity)]
  --> ⊢ T - ↑N * (2 * a0 * nrm a0) ≤ 2 * m ^ 2 * ZZ a0 + 2 * Qc P a0 - …
  · refine (t.sub ((HI.mul (N : ℝ) ((ZZ_hi p0).val ?_)))).le0 ((((ZZ_hi p0).mul _).add ((Qc_hi IP mP p0).1.mul _)).sub
      (.sum fun i _ => .sum fun j _ => .mul _ (.sum fun g _ => (X i j (p g)).mul _))) fun ξ z => ?_
    --> ⊢ 2 * a0 * nrm a0 = ZZ a0
    · obtain ⟨T, a, b⟩ := FM.tail ⟨.const 1, fun a p => (ex_hi p).mulr 1⟩ p0
      --> p : ∀ (g : ℕ), 0 < a✝ g
      --> hX : ∀ (K : ℝ), 0 ≤ K → (∑ g ∈ range ng, c g * rexp (-a✝ g * K)) * K ≤ rexp (-a0 * K)
      --> t : HI volume … T✝;  e : … = R + (T✝ - ↑N * (2 * a0 * nrm a0))
      --> a : HI (volume.restrict (Set.Ioi a0)) (fun a => nrm a * 1) T
      --> b : HI volume (fun ξ => rexp (-a0 * ‖ξ‖ ^ 2) / ‖ξ‖ ^ 2 * 1) T
      exact ((nrm_hi p0).eq a (by simp)).trans (b.eq (ZZ_hi p0) (by simp))
    --> ξ : Space;  z : ξ ≠ 0
    --> ⊢ rexp (-a0 * ‖ξ‖ ^ 2) / ‖ξ‖ ^ 2 * QQ n (fun x => ‖SD (fun i => decide (↑i < up)) (fun x => φ) x‖) 1 1 (cs ξ) - ↑N * (rexp (-a0 * ‖ξ‖ ^ 2) / ‖ξ‖ ^ 2) ≤ 2 * m ^ 2 * (rexp (-a0 * ‖ξ‖ ^ 2) / ‖ξ‖ ^ 2) + 2 * (rexp (-a0 * ‖ξ‖ ^ 2) * ‖FC P ξ‖ ^ 2) - ∑ i, ∑ i_1, (if decide (↑i < up) = decide (↑i_1 < up) then 1 else 0) * ∑ i_2 ∈ range ng, c i_2 * (rexp (-a i_2 * ‖ξ‖ ^ 2) * ‖FC (fun x => cj (φ i x) * φ i_1 x) ξ‖ ^ 2)
    simp only [O.qq h, ← mul_assoc (c _), ← sum_mul, mul_left_comm _ (∑ _ ∈ _, _), ← mul_sum]
    --> ⊢ rexp (-a0 * ‖ξ‖ ^ 2) / ‖ξ‖ ^ 2 * (↑N + ‖FC (sig n φ) ξ‖ ^ 2 - ∑ a, ∑ b, (if decide (↑a < up) = decide (↑b < up) then 1 else 0) * ‖FC (fun x => cj (φ a x) * φ b x) ξ‖ ^ 2) - … ≤ … - (∑ i ∈ range ng, c i * rexp (-a i * ‖ξ‖ ^ 2)) * ∑ i, ∑ i_1, … * …
    grw [(le_div_iff₀ (by positivity)).2 (hX (‖ξ‖ ^ 2) (sq_nonneg _)), hP, add_sq_le]
    --> ⊢ rexp (-a0 * ‖ξ‖ ^ 2) / ‖ξ‖ ^ 2 * (↑N + 2 * (m ^ 2 + (‖ξ‖ * ‖FC P ξ‖) ^ 2) - …) - … ≤ … - rexp (-a0 * ‖ξ‖ ^ 2) / ‖ξ‖ ^ 2 * …
    generalize ∑ i : Fin N, (_ : ℝ) = S
    --> S : ℝ  ⊢ rexp (-a0 * ‖ξ‖ ^ 2) / ‖ξ‖ ^ 2 * (… - S) - … ≤ … - rexp (-a0 * ‖ξ‖ ^ 2) / ‖ξ‖ ^ 2 * S
    refine le_of_eq ?_; field_simp; /-> ⊢ ↑N + 2 * (m ^ 2 + ‖ξ‖ ^ 2 * ‖FC P ξ‖ ^ 2) - S - ↑N = 2 * (m ^ 2 + ‖ξ‖ ^ 2 * ‖FC P ξ‖ ^ 2) - S -/ ring
end

def an1 (x : ℝ) : ℝ := π / 2 * smoothTransition x
@[fun_prop] lemma an1_sm : ContDiff ℝ (⊤ : ℕ∞) an1 := contDiff_const.mul smoothTransition.contDiff
@[fun_prop] lemma an1_c : Continuous an1 := an1_sm.continuous
lemma an1_lip : ∃ C, 0 ≤ C ∧ ∀ x y, |an1 x - an1 y| ≤ C * |x - y| := by
  obtain ⟨C, h⟩ := (an1_sm.contDiffOn (s := Set.Icc 0 1)).exists_lipschitzOnWith (by simp) (convex_Icc _ _) isCompact_Icc
  refine ⟨C, C.2, fun x y => ?_⟩
  grw [← Set.abs_projIcc_sub_projIcc zero_le_one (c := x)]
  simpa [an1, dist_eq] using h.dist_le_mul _ (Set.projIcc 0 1 zero_le_one x).2 _ (Set.projIcc 0 1 zero_le_one y).2
def CL : ℝ := an1_lip.choose
lemma CL0 : 0 ≤ CL := an1_lip.choose_spec.1
def w1 (L d x : ℝ) : ℝ := sin (an1 (x / d)) * cos (an1 ((x - L) / d))
def W3 (n : ℕ) (d : ℝ) (x : Space) : ℝ := ∏ k, w1 (n * ell) d (x k)
def w2 (n : ℕ) (d : ℝ) (x : Space) : ℝ := rho / n ^ 3 * W3 n d x ^ 2
def ly (n : ℕ) (d : ℝ) (x : Space) : ℝ := ind 0 (n * ell + d) x - ind d (n * ell) x
@[fun_prop] lemma W3_sm (n d) : ContDiff ℝ (⊤ : ℕ∞) (W3 n d) := by unfold W3 w1; /-> ⊢ ContDiff ℝ ↑⊤ fun x => ∏ k, sin (an1 (x.ofLp k / d)) * cos (an1 ((x.ofLp k - ↑n * ell) / d)) -/ fun_prop
@[fun_prop] lemma W3_c (n d) : Continuous (W3 n d) := (W3_sm n d).continuous
lemma w1_nn (L d x) : 0 ≤ w1 L d x := by
  have a (x) : 0 ≤ an1 x := mul_nonneg (by positivity) (smoothTransition.nonneg _)
  have b (x) : an1 x ≤ π / 2 := mul_le_of_le_one_right (by positivity) (smoothTransition.le_one _)
  exact mul_nonneg (sin_nonneg_of_mem_Icc (by grind)) (cos_nonneg_of_mem_Icc (by grind))
lemma w1_le (L d x) : |w1 L d x| ≤ 1 := by grw [w1, abs_mul, abs_sin_le_one, abs_cos_le_one, one_mul]
lemma W3_nn (n d x) : 0 ≤ W3 n d x := prod_nonneg fun _ _ => w1_nn ..
lemma W3_le (n d x) : W3 n d x ≤ 1 := prod_le_one (fun _ _ => w1_nn ..) fun _ _ => le_of_abs_le (w1_le ..)
lemma w2_nn (n d x) : 0 ≤ w2 n d x := by have := rho0; unfold w2; /-> this : 0 < rho  ⊢ 0 ≤ rho / ↑n ^ 3 * W3 n d x ^ 2 -/ positivity
lemma lipm {a b c d x y : ℝ} (ha : |a| ≤ 1) (hd : |d| ≤ 1) (h : |a - c| ≤ x) (k : |b - d| ≤ y) : |a * b - c * d| ≤ x + y := by
  grw [show a * b - c * d = (a - c) * d + a * (b - d) by ring, abs_add_le, abs_mul, abs_mul, ha, hd, h, k]; /-> ⊢ x * 1 + 1 * y ≤ x + y -/ simp
structure Wd (n : ℕ) (d : ℝ) : Prop where
  n : 0 < n
  p : 0 < d
  l : d ≤ ell
def pw (M : ℕ) (κ : Space) (c : ℕ → ℝ) (x : Space) : ℂ := ∑ m ∈ range M, c m • ee (2 * π * ⟪κ + sh m, x⟫)
@[fun_prop] lemma pw_sm (M κ c) : ContDiff ℝ (⊤ : ℕ∞) (pw M κ c) := by
  have h (v : Space) : ContDiff ℝ (⊤ : ℕ∞) fun x => ⟪v, x⟫ := contDiff_const.inner ℝ contDiff_id
  exact .sum fun _ _ => .const_smul _ (ee_sm.comp (contDiff_const.mul (h _)))
@[fun_prop] lemma pw_c (M κ c) : Continuous (pw M κ c) := (pw_sm ..).continuous
lemma pw_le {M c B} (h : ∀ m < M, |c m| ≤ B) (κ x) : ‖pw M κ c x‖ ≤ M * B :=
  (norm_sum_le_of_le _ (n := fun _ => B) (by simpa)).trans (by simp)
def cor (M : ℕ) (u v : ℕ → ℝ) (m : ℕ) : ℝ := ∑ a ∈ range M, ∑ b ∈ range M, if b + M - a = m then u a * v b else 0
lemma cor_mid (M u v) : cor M u v M = ∑ a ∈ range M, u a * v a := sum_congr rfl fun a ha => by
  --> ⊢ (∑ b ∈ range M, if b + M - a = M then u a * v b else 0) = u a * v a
  rw [sum_eq_single_of_mem a ha fun b _ _ => if_neg (by grind)]; /-> ⊢ (if a + M - a = M then u a * v a else 0) = u a * v a -/ simp
lemma cor_le {M} {u v : ℕ → ℝ} (h : ∀ m < M, |u m| ≤ 1) (k : ∀ m < M, |v m| ≤ 1) (m) : |cor M u v m| ≤ M * M := by
  refine (norm_sum_le_of_le (E := ℝ) _ fun a ha => norm_sum_le_of_le _ (n := fun _ => 1) fun b hb => ?_).trans (by simp)
  --> a : ℕ;  ha : a ∈ range M;  b : ℕ;  hb : b ∈ range M  ⊢ ‖if b + M - a = m then u a * v b else 0‖ ≤ 1
  split_ifs; grw [norm_eq_abs, abs_mul, h a (mem_range.1 ha), k b (mem_range.1 hb)]; /-> h✝ : b + M - a = m  ⊢ 1 * 1 ≤ 1 -/ all_goals simp
lemma pw_mul (M κ l u v x) : cj (pw M κ u x) * pw M l v x = pw (2 * M) (l - κ - sh M) (cor M u v) x := by
  simp only [pw, map_sum, sum_mul_sum, cor, sum_smul]
  --> ⊢ ∑ i ∈ range M, ∑ j ∈ range M, cj (u i • ee (2 * π * ⟪κ + sh ↑i, x⟫)) * v j • ee (2 * π * ⟪l + sh ↑j, x⟫) = ∑ m ∈ range (2 * M), ∑ x_1 ∈ range M, ∑ i ∈ range M, (if i + M - x_1 = m then u x_1 * v i else 0) • ee (2 * π * ⟪l - κ - sh ↑M + sh ↑m, x⟫)
  rw [sum_comm_cycle, sum_comm_cycle]; congr! 2 with a ha b hb
  --> a : ℕ;  ha : a ∈ range M;  b : ℕ;  hb : b ∈ range M
  --> ⊢ cj (u a • ee (2 * π * ⟪κ + sh ↑a, x⟫)) * v b • ee (2 * π * ⟪l + sh ↑b, x⟫) = ∑ y ∈ range (2 * M), (if b + M - a = y then u a * v b else 0) • ee (2 * π * ⟪l - κ - sh ↑M + sh ↑y, x⟫)
  rw [mem_range] at ha hb
  --> ha : a < M;  hb : b < M
  simp only [ite_smul, zero_smul, sum_ite_eq]
  --> ⊢ … = if b + M - a ∈ range (2 * M) then (u a * v b) • ee (2 * π * ⟪l - κ - sh ↑M + sh ↑(b + M - a), x⟫) else 0
  rw [if_pos (by grind), Nat.cast_sub (by omega)]
  --> ⊢ … = (u a * v b) • ee (2 * π * ⟪l - κ - sh ↑M + sh (↑(b + M) - ↑a), x⟫)
  simp only [Complex.real_smul, map_mul, Complex.conj_ofReal, ee_cj]
  --> ⊢ ↑(u a) * ee (-(2 * π * ⟪κ + sh ↑a, x⟫)) * (↑(v b) * ee (2 * π * ⟪l + sh ↑b, x⟫)) = ↑(u a * v b) * …
  rw [mul_mul_mul_comm, ← ee_add]; simp only [sh]; vec; push_cast; /-> ⊢ ↑(u a) * ↑(v b) * ee (-(2 * π * (⟪κ, x⟫ + ↑a * qq * ⟪e0, x⟫)) + 2 * π * (⟪l, x⟫ + ↑b * qq * ⟪e0, x⟫)) = ↑(u a) * ↑(v b) * ee (2 * π * (⟪l, x⟫ - ⟪κ, x⟫ - ↑M * qq * ⟪e0, x⟫ + (↑b + ↑M - ↑a) * qq * ⟪e0, x⟫)) -/ ring_nf
lemma pw_der (M κ c x v) : fderiv ℝ (pw M κ c) x v = Complex.I * pw M κ (fun m => c m * (2 * π * ⟪κ + sh m, v⟫)) x := by
  have e (t : ℝ) : HasDerivAt ee _ t := ((hasDerivAt_id t).ofReal_comp.mul_const Complex.I).cexp
  --> e : ∀ (t : ℝ), HasDerivAt ee (Complex.exp (↑(id t) * Complex.I) * (↑1 * Complex.I)) t
  have : HasFDerivAt (𝕜 := ℝ) (pw M κ c) _ x := .fun_sum fun m _ => .const_smul ((e _).hasFDerivAt.comp x ((innerSL ℝ (κ + sh m)).hasFDerivAt.const_mul (2 * π))) (c m)
  rw [this.fderiv, pw, mul_sum, ContinuousLinearMap.sum_apply]; congr! 1 with m
  --> m : ℕ;  a✝ : m ∈ range M
  --> ⊢ (c m • ContinuousLinearMap.toSpanSingleton ℝ (Complex.exp (↑(id (2 * π * ((innerSL ℝ) (κ + sh ↑m)) x)) * Complex.I) * (↑1 * Complex.I)) ∘SL ((2 * π) • (innerSL ℝ) (κ + sh ↑m))) v = Complex.I * (c m * (2 * π * ⟪κ + sh ↑m, v⟫)) • ee (2 * π * ⟪κ + sh ↑m, x⟫)
  generalize κ + sh m = z; simp [ee]; /-> z : Space  ⊢ ↑(c m) * (2 * ↑π * (↑⟪z, v⟫ * (Complex.exp (2 * ↑π * ↑⟪z, x⟫ * Complex.I) * Complex.I))) = Complex.I * (↑(c m) * (2 * ↑π * ↑⟪z, v⟫) * Complex.exp (2 * ↑π * ↑⟪z, x⟫ * Complex.I)) -/ ring
def orb (n : ℕ) (d : ℝ) (M : ℕ) (κ : Space) (c : ℕ → ℝ) (x : Space) : ℂ := √(rho / n ^ 3) • W3 n d x • pw M κ c x
lemma sqr (n : ℕ) : √(rho / n ^ 3) ^ 2 = rho / n ^ 3 := sq_sqrt (by have := rho0; /-> this : 0 < rho  ⊢ 0 ≤ rho / ↑n ^ 3 -/ positivity)
lemma orb_mul (n d M κ l u v x) : cj (orb n d M κ u x) * orb n d M l v x = w2 n d x • pw (2 * M) (l - κ - sh M) (cor M u v) x := by
  rw [← pw_mul, w2, ← sqr, orb, orb]; generalize √(rho / n ^ 3) = z; simp; /-> z : ℝ  ⊢ ↑z * (↑(W3 n d x) * cj (pw M κ u x)) * (↑z * (↑(W3 n d x) * pw M l v x)) = ↑z ^ 2 * ↑(W3 n d x) ^ 2 * (cj (pw M κ u x) * pw M l v x) -/ ring
lemma orb_sq (n d M κ u x) : ‖orb n d M κ u x‖ ^ 2 = w2 n d x * ∑ m ∈ range (2 * M), cor M u u m * cos (ph (m - M) x) := by
  rw [← Complex.ofReal_re (_ ^ 2), cj_sq, orb_mul]
  --> ⊢ (w2 n d x • pw (2 * M) (κ - κ - sh ↑M) (cor M u u) x).re = …
  simp only [pw, Complex.smul_re, Complex.re_sum, ee_re, sh, ph, smul_eq_mul]; vec; simp only [e0_in]; congr! 4; push_cast; /-> a✝ : x✝ ∈ range (2 * M)  ⊢ 2 * π * (⟪κ, x⟫ - ⟪κ, x⟫ - ↑M * qq * x.ofLp 0 + ↑x✝ * qq * x.ofLp 0) = 2 * π * ((↑x✝ - ↑M) * qq) * x.ofLp 0 -/ ring
def eta (n : ℕ) (a : ℝ) : ℝ := 1 - Cp (n - 1) a / n ^ 3 / rho
def lv (n : ℕ) (d : ℝ) : ℝ := 8 * (n * ell) ^ 2 * d
namespace Wd
variable {n : ℕ} {d : ℝ} (h : Wd n d)
include h
lemma dL : d ≤ n * ell := h.l.trans (le_mul_of_one_le_left ell0.le (Nat.one_le_cast.2 h.n))
lemma a0 {x} (k : x ≤ 0) : an1 (x / d) = 0 := by rw [an1, smoothTransition.zero_of_nonpos (div_nonpos_of_nonpos_of_nonneg k h.p.le), mul_zero]
lemma a1 {x} (k : d ≤ x) : an1 (x / d) = π / 2 := by rw [an1, smoothTransition.one_of_one_le ((one_le_div h.p).2 k), mul_one]
lemma z {x} (k : x ≤ 0 ∨ d ≤ x - n * ell) : w1 (n * ell) d x = 0 := by rcases k with k | k <;> simp [w1, h.a0, h.a1, k]
lemma cas (x) : ind d (n * ell) x = 1 ∧ W3 n d x = 1 ∧ ind 0 (n * ell) x = 1 ∧ ly n d x = 0 ∨ ind d (n * ell) x = 0 ∧ (W3 n d x = 0 ∧ ind 0 (n * ell) x = 0 ∧ ly n d x = 0 ∨ x ∈ cube 0 (n * ell + d) ∧ ly n d x = 1) := by
  have p := h.p
  --> p : 0 < d
  have s1 : x ∈ cube d (n * ell) → x ∈ cube 0 (n * ell) := fun h k => by have := h k; /-> h : x ∈ cube d (↑n * ell);  k : Fin 3;  this : x.ofLp k ∈ Set.Icc d (↑n * ell)  ⊢ x.ofLp k ∈ Set.Icc 0 (↑n * ell) -/ grind
  have s2 : x ∈ cube 0 (n * ell) → x ∈ cube 0 (n * ell + d) := fun h k => by have := h k; /-> h : x ∈ cube 0 (↑n * ell);  k : Fin 3;  this : x.ofLp k ∈ Set.Icc 0 (↑n * ell)  ⊢ x.ofLp k ∈ Set.Icc 0 (↑n * ell + d) -/ grind
  by_cases a : x ∈ cube d (n * ell)
  --> a : x ∈ cube d (↑n * ell)
  · simp [ly, ind, a, s1 a, s2 (s1 a)]; /-> ⊢ W3 n d x = 1 -/ exact prod_eq_one fun k _ => by simp [w1, h.a1 (a k).1, h.a0 (sub_nonpos.2 (a k).2)]
  --> a : x ∉ cube d (↑n * ell)
  by_cases b : x ∈ cube 0 (n * ell + d) <;> simp [ly, ind, a, b]
  --> b : x ∉ cube 0 (↑n * ell + d)  ⊢ W3 n d x = 0 ∧ x ∉ cube 0 (↑n * ell)
  obtain ⟨k, e⟩ := not_forall.1 b
  --> k : Fin 3;  e : x.ofLp k ∉ Set.Icc 0 (↑n * ell + d)
  exact ⟨prod_eq_zero (mem_univ k) (h.z (by grind)), mt s2 b⟩
lemma cc : CC (W3 n d) := ⟨W3_c n d, .intro (cube_cp 0 (n * ell + d)) fun x k => by
  --> ⊢ W3 n d x = 0
  have := h.cas x; simp only [ly, show ind 0 (n * ell + d) x = 0 by simp [ind, k]] at this; /-> this : ind d (↑n * ell) x = 1 ∧ W3 n d x = 1 ∧ ind 0 (↑n * ell) x = 1 ∧ 0 - ind d (↑n * ell) x = 0 ∨ ind d (↑n * ell) x = 0 ∧ (W3 n d x = 0 ∧ ind 0 (↑n * ell) x = 0 ∧ 0 - ind d (↑n * ell) x = 0 ∨ x ∈ cube 0 (↑n * ell + d) ∧ 0 - ind d (↑n * ell) x = 1) -/ grind⟩
lemma cc2 {f : Space → ℂ} (c : Continuous f) : CC fun x => w2 n d x • f x := h.cc.mono (by unfold w2; fun_prop) (by simp +contextual [w2])
lemma ly_hi : ∃ v, HI volume (ly n d) v ∧ v ≤ lv n d := by
  have p := h.p; have := L0 n
  --> p : 0 < d;  this : 0 ≤ ↑n * ell
  refine ⟨_, (ind_hi (by positivity)).sub (ind_hi h.dL), ?_⟩
  --> ⊢ (↑n * ell + d - 0) ^ 3 - (↑n * ell - d) ^ 3 ≤ lv n d
  have : d ^ 2 * d ≤ (n * ell) ^ 2 * d := by gcongr; /-> ⊢ d ≤ ↑n * ell -/ exact h.dL
  rw [lv]; /-> ⊢ (↑n * ell + d - 0) ^ 3 - (↑n * ell - d) ^ 3 ≤ 8 * (↑n * ell) ^ 2 * d -/ linarith
lemma der (x v) (e : ‖v‖ = 1) : ‖fderiv ℝ (W3 n d) x v‖ ≤ 6 * CL / d * ly n d x := by
  rcases h.cas x with ⟨-, a, -, b⟩ | ⟨-, ⟨a, -, b⟩ | ⟨-, b⟩⟩
  --> a : W3 n d x = 1;  b : ly n d x = 0
  · rw [b, IsLocalMax.fderiv_eq_zero (.of_forall fun y => a ▸ W3_le ..)]; /-> ⊢ ‖0 v‖ ≤ 6 * CL / d * 0 -/ simp
  --> a : W3 n d x = 0;  b : ly n d x = 0
  · rw [b, IsLocalMin.fderiv_eq_zero (.of_forall fun y => a ▸ W3_nn ..)]; simp
  --> b : ly n d x = 1
  have p := h.p; have := CL0
  --> p : 0 < d;  this : 0 ≤ CL
  refine ContinuousLinearMap.le_of_opNorm_le_of_le _ (norm_fderiv_le_of_lip' ℝ (by positivity) (.of_forall fun y => ?_)) (by rw [e, b])
  --> y : Space  ⊢ ‖W3 n d y - W3 n d x‖ ≤ 6 * CL / d * ‖y - x‖
  have l (k L) : |an1 ((y k - L) / d) - an1 ((x k - L) / d)| ≤ CL * (‖y - x‖ / d) := by
    grw [an1_lip.choose_spec.2, ← sub_div, abs_div, abs_of_pos p, ← PiLp.norm_apply_le _ k]; /-> ⊢ an1_lip.choose * (|y.ofLp k - L - (x.ofLp k - L)| / d) ≤ CL * (‖(y - x).ofLp k‖ / d) -/ simp [CL]
  have l2 (k) : |w1 (n * ell) d (y k) - w1 (n * ell) d (x k)| ≤ CL * (‖y - x‖ / d) + _ := lipm (abs_sin_le_one _) (abs_cos_le_one _)
    ((abs_sin_sub_sin_le ..).trans (by simpa using l k 0)) ((abs_cos_sub_cos_le ..).trans (l k _))
  --> l2 : ∀ (k : Fin 3), |w1 (↑n * ell) d (y.ofLp k) - w1 (↑n * ell) d (x.ofLp k)| ≤ CL * (‖y - x‖ / d) + CL * (‖y - x‖ / d)
  simp only [W3, Fin.prod_univ_three]
  --> ⊢ ‖w1 (↑n * ell) d (y.ofLp 0) * w1 (↑n * ell) d (y.ofLp 1) * w1 (↑n * ell) d (y.ofLp 2) - w1 (↑n * ell) d (x.ofLp 0) * w1 (↑n * ell) d (x.ofLp 1) * w1 (↑n * ell) d (x.ofLp 2)‖ ≤ 6 * CL / d * ‖y - x‖
  exact (lipm (by grw [abs_mul, w1_le, w1_le, one_mul]) (w1_le ..) (lipm (w1_le ..) (w1_le ..) (l2 0) (l2 1)) (l2 2)).trans_eq (by ring)
lemma fold (z : ℤ) : ∫ x, (w1 (n * ell) d x ^ 2 : ℂ) * ee (2 * π * (z / (n * ell)) * x) = (n * ell) * if z = 0 then 1 else 0 := by
  have p := h.p; have l := h.dL; have L := p.trans_le l
  --> p : 0 < d;  l : d ≤ ↑n * ell;  L : 0 < ↑n * ell
  let f (x) := (w1 (n * ell) d x ^ 2 : ℂ) * ee (2 * π * (z / (n * ell)) * x)
  have c : Continuous f := by unfold f w1; /-> ⊢ Continuous fun x => ↑(sin (an1 (x / d)) * cos (an1 ((x - ↑n * ell) / d))) ^ 2 * ee (2 * π * (↑z / (↑n * ell)) * x) -/ fun_prop
  rw [← intervalIntegral.integral_eq_integral_of_support_subset (f := f) (a := 0) (b := n * ell + n * ell) fun x k => by by_contra e; /-> x : ℝ;  k : x ∈ Function.support f;  e : x ∉ Set.Ioc 0 (↑n * ell + ↑n * ell)  ⊢ False -/ exact k (by simp [f, h.z (x := x) (by grind)]),
    ← intervalIntegral.integral_add_adjacent_intervals (b := 0 + n * ell) (c.intervalIntegrable ..) (c.intervalIntegrable ..), ← intervalIntegral.integral_comp_add_right f, zero_add,
    ← intervalIntegral.integral_add (c.intervalIntegrable ..) (Continuous.intervalIntegrable (by fun_prop) ..), intervalIntegral.integral_congr (g := fun x => ee (2 * π * (z / (n * ell)) * x))]
  --> ⊢ ∫ (x : ℝ) in 0..↑n * ell, ee (2 * π * (↑z / (↑n * ell)) * x) = ↑n * ↑ell * if z = 0 then 1 else 0
  · have I : IntervalIntegrable (fun x => ee (2 * π * (z / (n * ell)) * x)) volume 0 (n * ell) := Continuous.intervalIntegrable (by fun_prop) ..
    refine Complex.ext ((Complex.reCLM.intervalIntegral_comp_comm I).symm.trans ?_) ((Complex.imCLM.intervalIntegral_comp_comm I).symm.trans ?_)
    --> ⊢ ∫ (x : ℝ) in 0..↑n * ell, Complex.reCLM (ee (2 * π * (↑z / (↑n * ell)) * x)) = (↑n * ↑ell * if z = 0 then 1 else 0).re
    · simpa [apply_ite Complex.re] using cos_per z 1 0 0 L
    --> ⊢ ∫ (x : ℝ) in 0..↑n * ell, Complex.imCLM (ee (2 * π * (↑z / (↑n * ell)) * x)) = (↑n * ↑ell * if z = 0 then 1 else 0).im
    · simpa [apply_ite Complex.im, cos_add] using cos_per z 1 0 (-(π / 2)) L
  --> ⊢ Set.EqOn (fun x => f x + f (x + ↑n * ell)) (fun x => ee (2 * π * (↑z / (↑n * ell)) * x)) (Set.uIcc 0 (↑n * ell))
  intro x k
  --> x : ℝ;  k : x ∈ Set.uIcc 0 (↑n * ell)
  --> ⊢ (fun x => f x + f (x + ↑n * ell)) x = (fun x => ee (2 * π * (↑z / (↑n * ell)) * x)) x
  rw [Set.uIcc_of_le L.le] at k
  --> k : x ∈ Set.Icc 0 (↑n * ell)
  have : 2 * π * (z / (n * ell)) * (x + n * ell) = 2 * π * (z / (n * ell)) * x + z * (2 * π) := by generalize n * ell = y at L; /-> y : ℝ;  L : 0 < y  ⊢ 2 * π * (↑z / y) * (x + y) = 2 * π * (↑z / y) * x + ↑z * (2 * π) -/ field_simp
  simp only [f, this, show ∀ t, ee (t + z * (2 * π)) = ee t from fun t => by apply Complex.ext <;> simp, ← add_mul]
  --> ⊢ (↑(w1 (↑n * ell) d x) ^ 2 + ↑(w1 (↑n * ell) d (x + ↑n * ell)) ^ 2) * ee (2 * π * (↑z / (↑n * ell)) * x) = ee (2 * π * (↑z / (↑n * ell)) * x)
  simp [w1, h.a0 (sub_nonpos.2 k.2), h.a1 (le_add_of_nonneg_of_le k.1 l)]
lemma orth (z : Fin 3 → ℤ) (κ : Space) (e : ∀ k, κ k = z k / (n * ell)) : ∫ x, w2 n d x • ee (2 * π * ⟪κ, x⟫) = if ∀ k, z k = 0 then 1 else 0 := by
  have := int_prod fun k x => (w1 (n * ell) d x ^ 2 : ℂ) * ee (2 * π * (z k / (n * ell)) * x)
  --> this : ∫ (x : Space), ∏ k, ↑(w1 (↑n * ell) d (x.ofLp k)) ^ 2 * ee (2 * π * (↑(z k) / (↑n * ell)) * x.ofLp k) = ∏ k, ∫ (x : ℝ), ↑(w1 (↑n * ell) d x) ^ 2 * ee (2 * π * (↑(z k) / (↑n * ell)) * x)
  simp only [h.fold, prod_mul_distrib, prod_boole] at this
  --> this : ∫ (x : Space), (∏ x_1, ↑(w1 (↑n * ell) d (x.ofLp x_1)) ^ 2) * ∏ x_1, ee (2 * π * (↑(z x_1) / (↑n * ell)) * x.ofLp x_1) = ((∏ x, ↑n) * ∏ x, ↑ell) * if ∀ i ∈ univ, z i = 0 then 1 else 0
  have := (integral_const_mul (rho / n ^ 3 : ℂ) _).trans (congrArg _ this)
  --> this : ∫ (a : Space), ↑rho / ↑n ^ 3 * ((∏ x, ↑(w1 (↑n * ell) d (a.ofLp x)) ^ 2) * ∏ x, ee (2 * π * (↑(z x) / (↑n * ell)) * a.ofLp x)) = ↑rho / ↑n ^ 3 * (((∏ x, ↑n) * ∏ x, ↑ell) * …)
  refine Eq.trans ?_ (this.trans ?_)
  --> ⊢ … = ∫ (a : Space), ↑rho / ↑n ^ 3 * ((∏ x, ↑(w1 (↑n * ell) d (a.ofLp x)) ^ 2) * ∏ x, ee (2 * π * (↑(z x) / (↑n * ell)) * a.ofLp x))
  · congr! 2; simp [w2, W3, Fin.prod_univ_three, ← ee_add, PiLp.inner_apply, Fin.sum_univ_three, e]; ring_nf
  --> ⊢ ↑rho / ↑n ^ 3 * (((∏ x, ↑n) * ∏ x, ↑ell) * if ∀ i ∈ univ, z i = 0 then 1 else 0) = …
  · have := h.n.ne'; have : (ell : ℂ) ≠ 0 := by simp [ell0.ne']
    rw [← mul_assoc, show (rho / n ^ 3 : ℂ) * ((∏ _k : Fin 3, (n : ℂ)) * ∏ _k : Fin 3, (ell : ℂ)) = 1 by simp [rho]; field_simp]; /-> ⊢ (1 * if ∀ i ∈ univ, z i = 0 then 1 else 0) = if ∀ (k : Fin 3), z k = 0 then 1 else 0 -/ simp
lemma int_pw (M κ c) : ∫ x, w2 n d x • pw M κ c x = ∑ m ∈ range M, c m • ∫ x, w2 n d x • ee (2 * π * ⟪κ + sh m, x⟫) := by
  simp only [pw, smul_sum]; rw [integral_finset_sum _ fun m _ => (h.cc2 (by fun_prop)).int]
  --> ⊢ ∑ i ∈ range M, ∫ (a : Space), w2 n d a • c i • ee (2 * π * ⟪κ + sh ↑i, a⟫) ∂volume = …
  simp only [smul_comm (w2 n d _), integral_smul]
lemma orth1 (m : ℤ) : ∫ x, w2 n d x • ee (2 * π * ⟪sh m, x⟫) = if m = 0 then 1 else 0 := by
  have := h.n.ne'
  --> this : n ≠ 0
  rw [h.orth ![m * n, 0, 0] _ fun k => by fin_cases k <;> simp [sh, qq]; field_simp]; /-> ⊢ (if ∀ (k : Fin 3), ![m * ↑n, 0, 0] k = 0 then 1 else 0) = if m = 0 then 1 else 0 -/ simp [Fin.forall_fin_succ, this]
lemma cosI (m : ℤ) : HI volume (fun x => w2 n d x * cos (ph m x)) (if m = 0 then 1 else 0) := by
  have I := (h.cc2 (f := fun x => ee (2 * π * ⟪sh m, x⟫)) (by fun_prop)).int (μ := volume)
  --> I : Integrable (fun x => w2 n d x • ee (2 * π * ⟪sh m, x⟫)) volume
  refine HI.cg ⟨I.re, (integral_re I).trans (by rw [h.orth1]; split_ifs <;> rfl)⟩ (by simp [sh, ph, real_inner_smul_left, mul_assoc])
lemma dens (M κ u) {k : ℕ} (l : k < M) : HI volume (fun x => cos (ph k x) * ‖orb n d M κ u x‖ ^ 2) ((cor M u u (M + k) + cor M u u (M - k)) / 2) := by
  refine ((HI.sum (s := range (2 * M)) fun m _ => ((h.cosI (m - M - k)).add (h.cosI (m - M + k))).mul (cor M u u m / 2)).cg fun x => ?_).val ?_
  --> x : Space
  --> ⊢ … = ∑ i ∈ range (2 * M), cor M u u i / 2 * (w2 n d x * cos (ph (↑i - ↑M - ↑k) x) + w2 n d x * cos (ph (↑i - ↑M + ↑k) x))
  · simp only [orb_sq, mul_sum]; congr! 1 with m; generalize (m - M : ℤ) = z
    --> m : ℕ;  a✝ : m ∈ range (2 * M);  z : ℤ
    --> ⊢ cos (ph (↑k) x) * (w2 n d x * (cor M u u m * cos (ph z x))) = cor M u u m / 2 * (w2 n d x * cos (ph (z - ↑k) x) + w2 n d x * cos (ph (z + ↑k) x))
    simp only [ph, Int.cast_sub, Int.cast_add, mul_add, add_mul, mul_sub, sub_mul, cos_add, cos_sub]; ring
  --> ⊢ … / 2 = ∑ i ∈ range (2 * M), cor M u u i / 2 * ((if ↑i - ↑M - ↑k = 0 then 1 else 0) + if ↑i - ↑M + ↑k = 0 then 1 else 0)
  · simp [mul_add, sum_add_distrib, show ∀ m : ℕ, (m - M - k : ℤ) = 0 ↔ m = M + k by omega, show ∀ m : ℕ, (m - M + k : ℤ) = 0 ↔ m = M - k by omega, show M + k < 2 * M by omega, show M - k < 2 * M by omega, add_div]
lemma nm {M} (l : 0 < M) (κ u) : HI volume (fun x => w2 n d x * ‖pw M κ u x‖ ^ 2) (∑ m ∈ range M, u m ^ 2) :=
  ((h.dens M κ u l).cg fun x => by rw [orb]; vec; rw [sqr]; simp [w2, mul_assoc]).val (by simp [cor_mid, sq])
lemma kin {M : ℕ} {u : ℕ → ℝ} {B} {κ v : Space} (l : 0 < M) (e : ‖v‖ = 1) (hu : ∀ m < M, |u m| ≤ 1) (hB : ∀ m < M, |2 * π * ⟪κ + sh m, v⟫| ≤ B) :
    ∫ x, ‖fderiv ℝ (orb n d M κ u) x v‖ ^ 2 ≤ ∑ m ∈ range M, (u m * (2 * π * ⟪κ + sh m, v⟫)) ^ 2 + rho / n ^ 3 * (6 * CL / d * M + M * B) ^ 2 * lv n d := by
  obtain ⟨w, I, k⟩ := h.ly_hi
  --> w : ℝ;  I : HI volume (ly n d) w;  k : w ≤ lv n d
  have := rho0; have := CL0; have := h.p; have := (abs_nonneg _).trans (hB 0 l)
  --> this✝² : 0 < rho;  this✝¹ : 0 ≤ CL;  this✝ : 0 < d;  this : 0 ≤ B
  have J := (h.nm l κ fun m => u m * (2 * π * ⟪κ + sh m, v⟫)).add (I.mul (rho / n ^ 3 * (6 * CL / d * M + M * B) ^ 2))
  --> J : HI volume (fun x => w2 n d x * ‖pw M κ (fun m => u m * (2 * π * ⟪κ + sh ↑m, v⟫)) x‖ ^ 2 + rho / ↑n ^ 3 * (6 * CL / d * ↑M + ↑M * B) ^ 2 * ly n d x) (∑ m ∈ range M, (u m * (2 * π * ⟪κ + sh ↑m, v⟫)) ^ 2 + rho / ↑n ^ 3 * (6 * CL / d * ↑M + ↑M * B) ^ 2 * w)
  grw [← k, ← J.2]
  --> ⊢ … ≤ ∫ (x : Space), (fun x => w2 n d x * ‖pw M κ (fun m => u m * (2 * π * ⟪κ + sh ↑m, v⟫)) x‖ ^ 2 + … * ly n d x) x
  refine integral_mono_of_nonneg (.of_forall fun _ => sq_nonneg _) J.1 (.of_forall fun x => ?_)
  --> x : Space  ⊢ (fun x => …) x ≤ …
  have D : HasFDerivAt (𝕜 := ℝ) (orb n d M κ u) _ x := (((W3_sm n d).differentiable (by simp) x).hasFDerivAt.smul ((pw_sm M κ u).differentiable (by simp) x).hasFDerivAt).const_smul √(rho / n ^ 3)
  have b := pw_le (M := M) (B := B) (c := fun m => u m * (2 * π * ⟪κ + sh m, v⟫)) (fun m l => by grw [abs_mul, hu m l, hB m l, one_mul]) κ x
  --> b : ‖pw M κ (fun m => u m * (2 * π * ⟪κ + sh ↑m, v⟫)) x‖ ≤ ↑M * B
  simp only [D.fderiv, ContinuousLinearMap.smul_apply, ContinuousLinearMap.add_apply, ContinuousLinearMap.smulRight_apply, pw_der]
  --> ⊢ ‖√(rho / ↑n ^ 3) • (W3 n d x • (Complex.I * …) + (fderiv ℝ (W3 n d) x) v • pw M κ u x)‖ ^ 2 ≤ w2 n d x * ‖pw M κ (fun m => u m * (2 * π * ⟪κ + sh ↑m, v⟫)) x‖ ^ 2 + …
  generalize pw M κ (fun m => u m * _) x = z at b ⊢
  --> z : ℂ;  b : ‖z‖ ≤ ↑M * B
  --> ⊢ ‖√(rho / ↑n ^ 3) • (W3 n d x • (Complex.I * z) + …)‖ ^ 2 ≤ w2 n d x * ‖z‖ ^ 2 + …
  have := W3_nn n d x
  --> this : 0 ≤ W3 n d x
  grw [norm_smul, mul_pow, norm_eq_abs, sq_abs, sqr, norm_add_le, norm_smul, norm_smul, norm_mul, pw_le hu, h.der x v e, Complex.norm_I, norm_of_nonneg this, w2, mul_assoc (rho / _), mul_assoc (rho / _), ← mul_add]
  --> ⊢ rho / ↑n ^ 3 * (W3 n d x * (1 * ‖z‖) + 6 * CL / d * ly n d x * (↑M * 1)) ^ 2 ≤ rho / ↑n ^ 3 * (W3 n d x ^ 2 * ‖z‖ ^ 2 + (6 * CL / d * ↑M + ↑M * B) ^ 2 * ly n d x)
  gcongr _ * ?_
  --> ⊢ … ≤ W3 n d x ^ 2 * ‖z‖ ^ 2 + …
  obtain e | e : ly n d x = 0 ∨ ly n d x = 1 := by have := h.cas x; /-> this : ind d (↑n * ell) x = 1 ∧ W3 n d x = 1 ∧ ind 0 (↑n * ell) x = 1 ∧ ly n d x = 0 ∨ ind d (↑n * ell) x = 0 ∧ (W3 n d x = 0 ∧ ind 0 (↑n * ell) x = 0 ∧ ly n d x = 0 ∨ x ∈ cube 0 (↑n * ell + d) ∧ ly n d x = 1) -/ tauto
  · simp [e, mul_pow]
  have : W3 n d x * ‖z‖ * (6 * CL / d * M) ≤ M * B * (6 * CL / d * M) := by grw [W3_le, b, one_mul]
  rw [e]; /-> ⊢ (W3 n d x * (1 * ‖z‖) + 6 * CL / d * 1 * (↑M * 1)) ^ 2 ≤ W3 n d x ^ 2 * ‖z‖ ^ 2 + (6 * CL / d * ↑M + ↑M * B) ^ 2 * 1 -/ linarith [sq_nonneg (M * B)]
lemma eta_hi {a} (p : 0 < a) : ∃ v, HI volume (fun x => w2 n d x * (1 - pot (W3 n d · ^ 2) (gs a) x)) v ∧ v ≤ eta n a := by
  have I := h.cc.sq.int (μ := volume)
  --> I : Integrable (fun x => W3 n d x ^ 2) volume
  have J := ((gs_bc p).pot2 I I measurable_id).1.hi
  --> J : HI volume (fun x => pot (fun x => W3 n d x ^ 2) (gs a) (id x) * W3 n d x ^ 2) (∫ (x : Space), pot (fun x => W3 n d x ^ 2) (gs a) (id x) * W3 n d x ^ 2)
  refine ⟨_, ((h.cosI 0).sub (J.mul (rho / n ^ 3))).cg fun x => by simp [w2]; ring, ?_⟩
  --> ⊢ (if 0 = 0 then 1 else 0) - rho / ↑n ^ 3 * ∫ (x : Space), pot (fun x => W3 n d x ^ 2) (gs a) (id x) * W3 n d x ^ 2 ≤ eta n a
  let z : Space := WithLp.toLp 2 fun _ => ell
  have H {f : Space → ℝ} {v} (h : HI volume f v) : HI volume (fun x => f (x + z)) v := ⟨h.1.comp_add_right z, (integral_add_right_eq_self ..).trans h.2⟩
  have r := rho0
  --> r : 0 < rho
  have b (x) : bg (n - 1) x ≤ rho * W3 n d (x + z) ^ 2 := by
    rw [bg]; rcases ind_cases 0 ((n - 1 : ℕ) * ell) x with ⟨a, b⟩ | ⟨a, b⟩ <;> rw [b]
    swap; rw [mul_zero]; /-> p : 0 < a✝;  J : HI volume (fun x => pot (fun x => W3 n d x ^ 2) (gs a✝) (id x) * W3 n d x ^ 2) (∫ (x : Space), pot (fun x => W3 n d x ^ 2) (gs a✝) (id x) * W3 n d x ^ 2);  a : x ∉ cube 0 (↑(n - 1) * ell);  b : ind 0 (↑(n - 1) * ell) x = 0  ⊢ 0 ≤ rho * W3 n d (x + z) ^ 2 -/ positivity
    --> p : 0 < a✝
    --> J : HI volume (fun x => pot (fun x => W3 n d x ^ 2) (gs a✝) (id x) * W3 n d x ^ 2) (∫ (x : Space), pot (fun x => W3 n d x ^ 2) (gs a✝) (id x) * W3 n d x ^ 2)
    --> a : x ∈ cube 0 (↑(n - 1) * ell);  b : ind 0 (↑(n - 1) * ell) x = 1
    --> ⊢ rho * 1 ≤ rho * W3 n d (x + z) ^ 2
    have : x + z ∈ cube d (n * ell) := fun k => by have := a k; have := h.l; simp [z, Nat.cast_pred h.n] at *; constructor <;> linarith
    have c := h.cas (x + z); simp [ind, this] at c; /-> c : W3 n d (x + z) = 1 ∧ (cube 0 (↑n * ell)).indicator 1 (x + z) = 1 ∧ ly n d (x + z) = 0 -/ simp [c.1]
  have := (Cp_hi (n - 1) p).le (((H J).mul rho).mul rho) fun x => (mul_le_mul_of_nonneg (((gs_bc p).phi (bg_hi _).1 x).le ((H ((gs_bc p).phi I (x + z))).mul rho) fun y => by
    --> x y : Space  ⊢ gs a (x - y) * bg (n - 1) y ≤ rho * (gs a (x + z - (y + z)) * W3 n d (y + z) ^ 2)
    have := gs_nn a (x - y); grw [b, add_sub_add_right_eq_sub, mul_left_comm]) (b x) (pot_nn ..) (by positivity)).trans_eq (by simp only [id]; /-> x : Space  ⊢ rho * pot (fun x => W3 n d x ^ 2) (gs a) (x + z) * (rho * W3 n d (x + z) ^ 2) = rho * (rho * (pot (fun x => W3 n d x ^ 2) (gs a) (x + z) * W3 n d (x + z) ^ 2)) -/ ring)
  --> this : Cp (n - 1) a ≤ rho * (rho * ∫ (x : Space), pot (fun x => W3 n d x ^ 2) (gs a) (id x) * W3 n d x ^ 2)
  grw [eta, this, if_pos rfl]; refine le_of_eq (congrArg _ ?_); /-> ⊢ … = rho * (rho * ∫ (x : Space), pot (fun x => W3 n d x ^ 2) (gs a) (id x) * W3 n d x ^ 2) / ↑n ^ 3 / rho -/ field_simp
lemma exch {M u B a} (p : 0 < a) (l : 0 < M) (hu : ∀ m < M, |u m| ≤ B) (κ) :
    rho / n ^ 3 * (∑ m ∈ range M, u m ^ 2 * rexp (-a * ‖κ + sh m‖ ^ 2) - (M * B) ^ 2 * eta n a) ≤ Qc (fun x => w2 n d x • pw M κ u x) a := by
  obtain ⟨v, I, k⟩ := h.eta_hi p
  --> v : ℝ;  I : HI volume (fun x => w2 n d x * (1 - pot (fun x => W3 n d x ^ 2) (gs a) x)) v
  --> k : v ≤ eta n a
  have r := rho0; have := (abs_nonneg _).trans (hu 0 l)
  --> r : 0 < rho;  this : 0 ≤ B
  let w (m : ℕ) := u m * rexp (-a * ‖κ + sh m‖ ^ 2)
  have J : HI volume (fun x => w2 n d x * ⟪pw M κ u x, pw M κ w x⟫) (∑ m ∈ range M, u m ^ 2 * rexp (-a * ‖κ + sh m‖ ^ 2)) := by
    refine (((((h.nm l κ (u + w)).sub (h.nm l κ u)).sub (h.nm l κ w)).mul 2⁻¹).cg fun x => ?_).val ?_
    --> x : Space
    --> ⊢ w2 n d x * ⟪pw M κ u x, pw M κ w x⟫ = 2⁻¹ * (w2 n d x * ‖pw M κ (u + w) x‖ ^ 2 - w2 n d x * ‖pw M κ u x‖ ^ 2 - w2 n d x * ‖pw M κ w x‖ ^ 2)
    · rw [show pw M κ (u + w) x = pw M κ u x + pw M κ w x by simp only [pw, Pi.add_apply, add_smul, sum_add_distrib], norm_add_sq_real]; /-> ⊢ w2 n d x * ⟪pw M κ u x, pw M κ w x⟫ = 2⁻¹ * (w2 n d x * (‖pw M κ u x‖ ^ 2 + 2 * ⟪pw M κ u x, pw M κ w x⟫ + ‖pw M κ w x‖ ^ 2) - w2 n d x * ‖pw M κ u x‖ ^ 2 - w2 n d x * ‖pw M κ w x‖ ^ 2) -/ ring
    --> ⊢ ∑ m ∈ range M, … = 2⁻¹ * (∑ m ∈ range M, (u + w) m ^ 2 - ∑ m ∈ range M, u m ^ 2 - ∑ m ∈ range M, w m ^ 2)
    · simp only [← sum_sub_distrib, mul_sum, Pi.add_apply, w]; congr! 1; /-> a✝ : x✝ ∈ range M  ⊢ u x✝ ^ 2 * rexp (-a * ‖κ + sh ↑x✝‖ ^ 2) = 2⁻¹ * ((u x✝ + u x✝ * rexp (-a * ‖κ + sh ↑x✝‖ ^ 2)) ^ 2 - u x✝ ^ 2 - (u x✝ * rexp (-a * ‖κ + sh ↑x✝‖ ^ 2)) ^ 2) -/ ring
  have c := h.cc2 (pw_c M κ u)
  --> c : CC fun x => w2 n d x • pw M κ u x
  grw [← k]
  --> ⊢ rho / ↑n ^ 3 * (… - (↑M * B) ^ 2 * v) ≤ …
  refine ((J.sub (I.mul _)).mul _).le (Qc_hi c.int c.c.measurable p).2 fun x => ?_
  --> x : Space
  --> ⊢ rho / ↑n ^ 3 * (w2 n d x * ⟪pw M κ u x, pw M κ w x⟫ - (↑M * B) ^ 2 * (w2 n d x * (1 - pot (fun x => W3 n d x ^ 2) (gs a) x))) ≤ ⟪w2 n d x • pw M κ u x, ∫ (y : Space), gs a (x - y) • w2 n d y • pw M κ u y⟫
  have G {f : Space → ℂ} (c : Continuous f) {B} (b : ∀ x, ‖f x‖ ≤ B) : Integrable fun y => gs a (x - y) • f y := (gs_hi p x).1.smul_bdd B c.aestronglyMeasurable (.of_forall b)
  have G1 (z : Space) := G (f := fun y => ee (2 * π * ⟪z, y⟫)) (by fun_prop) fun _ => (ee_norm _).le
  --> G1 : ∀ (z : Space), Integrable (fun y => gs a (x - y) • ee (2 * π * ⟪z, y⟫)) volume
  have e1 (z : Space) : ∫ y, gs a (x - y) • ee (2 * π * ⟪z, y⟫) = rexp (-a * ‖z‖ ^ 2) • ee (2 * π * ⟪z, x⟫) := by
    refine Complex.ext ((integral_re (G1 z)).symm.trans ?_) ((integral_im (G1 z)).symm.trans ?_)
    --> ⊢ ∫ (x_1 : Space), RCLike.re (gs a (x - x_1) • ee (2 * π * ⟪z, x_1⟫)) = (rexp (-a * ‖z‖ ^ 2) • ee (2 * π * ⟪z, x⟫)).re
    · simpa [gs_comm a x, real_inner_comm z, -Complex.ofReal_exp] using GI1 p x z 0
    --> ⊢ ∫ (x_1 : Space), RCLike.im (gs a (x - x_1) • ee (2 * π * ⟪z, x_1⟫)) = (rexp (-a * ‖z‖ ^ 2) • ee (2 * π * ⟪z, x⟫)).im
    · simpa [gs_comm a x, real_inner_comm z, cos_add, -Complex.ofReal_exp] using GI1 p x z (-(π / 2))
  have e2 : ∫ y, gs a (x - y) • pw M κ u y = pw M κ w x := by
    simp only [pw, smul_sum, smul_comm (gs a _)]; rw [integral_finset_sum _ fun m _ => (G1 _).fun_smul _]
    --> ⊢ ∑ i ∈ range M, ∫ (a_1 : Space), u i • gs a (x - a_1) • ee (2 * π * ⟪κ + sh ↑i, a_1⟫) = ∑ m ∈ range M, w m • ee (2 * π * ⟪κ + sh ↑m, x⟫)
    simp only [integral_smul, e1, w, mul_smul]
  have I2 := ((gs_hi p x).sub ((gs_bc p).phi h.cc.sq.int x)).mulr (M * B)
  --> I2 : HI volume (fun x_1 => (gs a (x - x_1) - gs a (x - x_1) * W3 n d x_1 ^ 2) * (↑M * B)) ((1 - pot (fun x => W3 n d x ^ 2) (gs a) x) * (↑M * B))
  have e3 : ‖pw M κ w x - ∫ y, gs a (x - y) • W3 n d y ^ 2 • pw M κ u y‖ ≤ (1 - pot (W3 n d · ^ 2) (gs a) x) * (M * B) := by
    rw [← e2, ← integral_sub (G (pw_c ..) (pw_le hu κ)) (h.cc.mono (by fun_prop) (by simp +contextual)).int, ← I2.2]
    --> ⊢ ‖∫ (a_1 : Space), gs a (x - a_1) • pw M κ u a_1 - gs a (x - a_1) • W3 n d a_1 ^ 2 • pw M κ u a_1‖ ≤ ∫ (x_1 : Space), (fun x_2 => (gs a (x - x_2) - gs a (x - x_2) * W3 n d x_2 ^ 2) * (↑M * B)) x_1
    refine norm_integral_le_of_norm_le I2.1 (.of_forall fun y => ?_)
    --> y : Space
    --> ⊢ ‖gs a (x - y) • pw M κ u y - gs a (x - y) • W3 n d y ^ 2 • pw M κ u y‖ ≤ (gs a (x - y) - gs a (x - y) * W3 n d y ^ 2) * (↑M * B)
    grw [smul_smul, ← sub_smul, norm_smul, pw_le hu, norm_of_nonneg (sub_nonneg.2 (mul_le_of_le_one_right (gs_nn ..) (pow_le_one₀ (W3_nn ..) (W3_le ..))))]
  have e4 := (real_inner_le_norm _ _).trans (mul_le_mul (pw_le hu κ x) e3 (norm_nonneg _) (by positivity))
  --> e4 : ⟪pw M κ u x, pw M κ w x - ∫ (y : Space), gs a (x - y) • W3 n d y ^ 2 • pw M κ u y⟫ ≤ ↑M * B * ((1 - pot (fun x => W3 n d x ^ 2) (gs a) x) * (↑M * B))
  rw [inner_sub_right] at e4
  --> e4 : ⟪pw M κ u x, pw M κ w x⟫ - ⟪pw M κ u x, …⟫ ≤ …
  simp only [w2, mul_smul, smul_comm (gs a _) (rho / _), integral_smul, real_inner_smul_left, real_inner_smul_right]
  --> ⊢ rho / ↑n ^ 3 * (rho / ↑n ^ 3 * W3 n d x ^ 2 * ⟪pw M κ u x, pw M κ w x⟫ - (↑M * B) ^ 2 * (rho / ↑n ^ 3 * W3 n d x ^ 2 * …)) ≤ rho / ↑n ^ 3 * (rho / ↑n ^ 3 * (W3 n d x ^ 2 * ⟪pw M κ u x, ∫ (a_1 : Space), gs a (x - a_1) • W3 n d a_1 ^ 2 • pw M κ u a_1⟫))
  linear_combination (rho / n ^ 3 * W3 n d x) ^ 2 * e4
end Wd
lemma FC_ibp {L} (l : 0 ≤ L) {f g : ℝ → ℝ} (D : ∀ x, HasDerivAt f (2 * π * g x) x) (c : Continuous g) (f0 : f 0 = 0) (f1 : f L = 0) (ξ) :
    ‖FC (fun x => (g (x 0) * ind 0 L x : ℝ)) ξ‖ ≤ ‖ξ‖ * ‖FC (fun x => (f (x 0) * ind 0 L x : ℝ)) ξ‖ := by
  have e (f : ℝ → ℝ) : FC (fun x => (f (x 0) * ind 0 L x : ℝ)) ξ = ∏ k, ∫ x in 0..L, ee (2 * π * ξ k * x) * (![f x, 1, 1] k : ℝ) := by
    simp only [intervalIntegral.integral_of_le l, ← integral_Icc_eq_integral_Ioc, ← integral_indicator measurableSet_Icc]
    --> ⊢ … = ∏ x, ∫ (x_1 : ℝ), (Set.Icc 0 L).indicator (fun x_2 => ee (2 * π * ξ.ofLp x * x_2) * ↑(![f x_2, 1, 1] x)) x_1 ∂volume
    rw [← int_prod, FC]; congr! 2 with x
    --> ⊢ ee (2 * π * ⟪ξ, x✝⟫) * ↑(f (x✝.ofLp 0) * ind 0 L x✝) = ∏ k, (Set.Icc 0 L).indicator (fun x => ee (2 * π * ξ.ofLp k * x) * ↑(![f x, 1, 1] k)) (x✝.ofLp k)
    simp only [Set.indicator, prod_ite_zero, ind, cube, Set.mem_setOf, mem_univ, true_implies]
    --> ⊢ ee (2 * π * ⟪ξ, x✝⟫) * ↑(f (x✝.ofLp 0) * if ∀ (k : Fin 3), x✝.ofLp k ∈ Set.Icc 0 L then 1 x✝ else 0) = if ∀ (i : Fin 3), x✝.ofLp i ∈ Set.Icc 0 L then ∏ i, ee (2 * π * ξ.ofLp i * x✝.ofLp i) * ↑(![f (x✝.ofLp i), 1, 1] i) else 0
    split_ifs <;> simp [Fin.prod_univ_three, PiLp.inner_apply, Fin.sum_univ_three, mul_add, ee_add]; /-> h✝ : ∀ (k : Fin 3), x✝.ofLp k ∈ Set.Icc 0 L  ⊢ ee (2 * π * (x✝.ofLp 0 * ξ.ofLp 0)) * ee (2 * π * (x✝.ofLp 1 * ξ.ofLp 1)) * ee (2 * π * (x✝.ofLp 2 * ξ.ofLp 2)) * ↑(f (x✝.ofLp 0)) = ee (2 * π * ξ.ofLp 0 * x✝.ofLp 0) * ↑(f (x✝.ofLp 0)) * ee (2 * π * ξ.ofLp 1 * x✝.ofLp 1) * ee (2 * π * ξ.ofLp 2 * x✝.ofLp 2) -/ ring_nf
  have d (t x : ℝ) : HasDerivAt (fun x => ee (t * x)) (t * Complex.I * ee (t * x)) x :=
    ((((hasDerivAt_id x).const_mul t).ofReal_comp.mul_const Complex.I).cexp).congr_deriv (by simp [ee]; /-> t x : ℝ  ⊢ Complex.exp (↑t * ↑x * Complex.I) * (↑t * Complex.I) = ↑t * Complex.I * Complex.exp (↑t * ↑x * Complex.I) -/ ring)
  have := intervalIntegral.integral_mul_deriv_eq_deriv_mul (a := 0) (b := L) (fun x _ => d (2 * π * ξ 0) x) (fun x _ => (D x).ofReal_comp)
    (Continuous.intervalIntegrable (by fun_prop) ..) (Continuous.intervalIntegrable (by fun_prop) ..)
  --> this : ∫ (x : ℝ) in 0..L, ee (2 * π * ξ.ofLp 0 * x) * ↑(2 * π * g x) = ee (2 * π * ξ.ofLp 0 * L) * ↑(f L) - ee (2 * π * ξ.ofLp 0 * 0) * ↑(f 0) - ∫ (x : ℝ) in 0..L, ↑(2 * π * ξ.ofLp 0) * Complex.I * ee (2 * π * ξ.ofLp 0 * x) * ↑(f x)
  simp only [f0, f1, Complex.ofReal_mul (2 * π), mul_left_comm (ee _), mul_assoc (_ * Complex.I), intervalIntegral.integral_const_mul] at this
  --> this : ↑(2 * π) * ∫ (x : ℝ) in 0..L, ee (2 * π * ξ.ofLp 0 * x) * ↑(g x) = ee (2 * π * ξ.ofLp 0 * L) * ↑0 - ee (2 * π * ξ.ofLp 0 * 0) * ↑0 - ↑(2 * π) * ↑(ξ.ofLp 0) * Complex.I * ∫ (x : ℝ) in 0..L, ee (2 * π * ξ.ofLp 0 * x) * ↑(f x)
  have := congrArg norm this
  --> this : ‖↑(2 * π) * ∫ (x : ℝ) in 0..L, ee (2 * π * ξ.ofLp 0 * x) * ↑(g x)‖ = ‖ee (2 * π * ξ.ofLp 0 * L) * ↑0 - ee (2 * π * ξ.ofLp 0 * 0) * ↑0 - ↑(2 * π) * ↑(ξ.ofLp 0) * Complex.I * ∫ (x : ℝ) in 0..L, ee (2 * π * ξ.ofLp 0 * x) * ↑(f x)‖
  simp at this
  --> this : 2 * |π| * ‖…‖ = 2 * |π| * |ξ.ofLp 0| * ‖…‖
  rw [mul_assoc (2 * |π|)] at this
  --> this : … = 2 * |π| * (|ξ.ofLp 0| * …)
  have := mul_left_cancel₀ (by positivity) this
  --> this : … = |ξ.ofLp 0| * …
  rw [e f, e g]; simp [Fin.prod_univ_three, this]
  --> ⊢ |ξ.ofLp 0| * ‖∫ (x : ℝ) in 0..L, ee (2 * π * ξ.ofLp 0 * x) * ↑(f x)‖ * ‖∫ (x : ℝ) in 0..L, ee (2 * π * ξ.ofLp 1 * x)‖ * ‖∫ (x : ℝ) in 0..L, ee (2 * π * ξ.ofLp 2 * x)‖ ≤ ‖ξ‖ * (‖∫ (x : ℝ) in 0..L, ee (2 * π * ξ.ofLp 0 * x) * ↑(f x)‖ * ‖∫ (x : ℝ) in 0..L, ee (2 * π * ξ.ofLp 1 * x)‖ * ‖∫ (x : ℝ) in 0..L, ee (2 * π * ξ.ofLp 2 * x)‖)
  simp only [← mul_assoc]; gcongr; /-> ⊢ |ξ.ofLp 0| ≤ ‖ξ‖ -/ exact PiLp.norm_apply_le ξ 0
lemma Wd.hart {n d M B} {r : ℕ → ℝ} {σ : Space → ℂ} (h : Wd n d) (l : 0 < M) (r1 : r M = 1) (hr : ∀ m, |r m| ≤ B)
    (e : ∀ x, σ x = (rho * W3 n d x ^ 2 * ∑ m ∈ range (2 * M), r m * cos (ph (m - M) x) - bg n x : ℝ)) : ∃ P, Integrable P ∧ Measurable P ∧
    (∀ x, ‖σ x‖ ≤ rho * (2 * M * B) + rho) ∧ (∀ ξ, ‖FC σ ξ‖ ≤ rho * (2 * M * B) * lv n d + ‖ξ‖ * ‖FC P ξ‖) ∧
    ∀ a, 0 < a → Qc P a ≤ n ^ 3 * (rho * (∑ m ∈ range (2 * M), |r m / ((m - M : ℝ) * qq)|) ^ 2) := by
  have r0 := rho0; have q0 := qq0; have := ell0; have B0 := (abs_nonneg _).trans (hr 0)
  --> r0 : 0 < rho;  q0 : 0 < qq;  this : 0 < ell;  B0 : 0 ≤ B
  have b (x) : ‖∑ m ∈ range (2 * M), r m * cos (ph (m - M) x)‖ ≤ 2 * M * B :=
    (norm_sum_le_of_le _ (n := fun _ => B) fun m _ => by grw [norm_eq_abs, abs_mul, abs_cos_le_one, hr, mul_one]).trans (by simp)
  let f (x : ℝ) := rho * ∑ m ∈ range (2 * M), r m / ((m - M : ℝ) * qq) * sin (2 * π * ((m - M : ℤ) * qq) * x)
  let g (x : ℝ) := rho * ∑ m ∈ range (2 * M), (r m * cos (2 * π * ((m - M : ℤ) * qq) * x) - if m = M then 1 else 0)
  have If : Integrable fun x : Space => ((f (x 0) * ind 0 (n * ell) x : ℝ) : ℂ) := (ind_int _ _ (by fun_prop)).ofReal
  have Ig : Integrable fun x : Space => ((g (x 0) * ind 0 (n * ell) x : ℝ) : ℂ) := (ind_int _ _ (by fun_prop)).ofReal
  refine ⟨_, If, by fun_prop, fun x => ?_, fun ξ => ?_, fun a p => ?_⟩
  --> x : Space  ⊢ ‖σ x‖ ≤ rho * (2 * ↑M * B) + rho
  · grw [e, Complex.norm_real, norm_sub_le, norm_mul, b, norm_of_nonneg (bg_nn ..), norm_of_nonneg (by positivity), bg_le, pow_le_one₀ (W3_nn ..) (W3_le ..), mul_one]
  --> ξ : Space
  --> ⊢ ‖FC σ ξ‖ ≤ rho * (2 * ↑M * B) * lv n d + ‖ξ‖ * ‖FC (fun x => ↑(f (x.ofLp 0) * ind 0 (↑n * ell) x)) ξ‖
  · obtain ⟨w, I, k⟩ := h.ly_hi
    --> w : ℝ;  I : HI volume (ly n d) w;  k : w ≤ lv n d
    have Is : Integrable σ := by rw [funext e]; /-> ⊢ Integrable (fun x => ↑(rho * W3 n d x ^ 2 * ∑ m ∈ range (2 * M), r m * cos (ph (↑m - ↑M) x) - bg n x)) volume -/ exact ((h.cc.mono (by fun_prop) (by simp +contextual)).int.hi.sub (bg_hi n)).1.ofReal
    refine (norm_le_norm_sub_add _ _).trans (add_le_add ?_ (FC_ibp (g := g) (L0 n) (fun x => ?_) (by fun_prop) (by simp [f]) ?_ ξ))
    --> ⊢ ‖FC σ ξ - FC (fun x => ↑(g (x.ofLp 0) * ind 0 (↑n * ell) x)) ξ‖ ≤ rho * (2 * ↑M * B) * lv n d
    · grw [FC, FC, ← integral_sub (FC_int Is ξ) (FC_int Ig ξ), ← k, ← (I.mul _).2]
      --> ⊢ ‖∫ (a : Space), ee (2 * π * ⟪ξ, a⟫) * σ a - ee (2 * π * ⟪ξ, a⟫) * ↑(g (a.ofLp 0) * ind 0 (↑n * ell) a)‖ ≤ ∫ (x : Space), (fun x => rho * (2 * ↑M * B) * ly n d x) x
      refine norm_integral_le_of_norm_le (I.mul _).1 (.of_forall fun x => ?_)
      --> x : Space
      --> ⊢ ‖ee (2 * π * ⟪ξ, x⟫) * σ x - ee (2 * π * ⟪ξ, x⟫) * ↑(g (x.ofLp 0) * ind 0 (↑n * ell) x)‖ ≤ rho * (2 * ↑M * B) * ly n d x
      have : ‖W3 n d x ^ 2 - ind 0 (n * ell) x‖ ≤ ly n d x := by
        rcases h.cas x with a | ⟨-, a | a⟩ <;> simp [a]
        --> a : x ∈ cube 0 (↑n * ell + d) ∧ ly n d x = 1  ⊢ |W3 n d x ^ 2 - ind 0 (↑n * ell) x| ≤ 1
        exact abs_sub_le_of_nonneg_of_le (sq_nonneg _) (pow_le_one₀ (W3_nn ..) (W3_le ..)) (ind_nn ..) (ind_le ..)
      grw [← this, ← b x, ← norm_of_nonneg r0.le, ← mul_sub, norm_mul, ee_norm, one_mul, ← norm_mul, ← norm_mul, e, ← Complex.ofReal_sub, Complex.norm_real]
      --> ⊢ ‖rho * W3 n d x ^ 2 * ∑ m ∈ range (2 * M), r m * cos (ph (↑m - ↑M) x) - bg n x - g (x.ofLp 0) * ind 0 (↑n * ell) x‖ ≤ ‖(rho * ∑ m ∈ range (2 * M), r m * cos (ph (↑m - ↑M) x)) * (W3 n d x ^ 2 - ind 0 (↑n * ell) x)‖
      refine (congrArg _ ?_).le; simp [g, ph, bg, l]; /-> ⊢ rho * W3 n d x ^ 2 * ∑ x_1 ∈ range (2 * M), r x_1 * cos (2 * π * ((↑x_1 - ↑M) * qq) * x.ofLp 0) - rho * ind 0 (↑n * ell) x - rho * (∑ x_1 ∈ range (2 * M), r x_1 * cos (2 * π * ((↑x_1 - ↑M) * qq) * x.ofLp 0) - 1) * ind 0 (↑n * ell) x = (rho * ∑ x_1 ∈ range (2 * M), r x_1 * cos (2 * π * ((↑x_1 - ↑M) * qq) * x.ofLp 0)) * (W3 n d x ^ 2 - ind 0 (↑n * ell) x) -/ ring
    --> x : ℝ  ⊢ HasDerivAt f (2 * π * g x) x
    · refine ((HasDerivAt.fun_sum fun m _ => ((hasDerivAt_id' x).const_mul _).sin.const_mul _).const_mul rho).congr_deriv ?_
      --> ⊢ rho * ∑ i ∈ range (2 * M), r i / ((↑i - ↑M) * qq) * (cos (2 * π * (↑(↑i - ↑M) * qq) * x) * (2 * π * (↑(↑i - ↑M) * qq) * 1)) = 2 * π * g x
      simp only [g, mul_sum]; congr! 1 with m; split_ifs with z; /-> m : ℕ;  a✝ : m ∈ range (2 * M);  z : m = M  ⊢ rho * (r m / ((↑m - ↑M) * qq) * (cos (2 * π * (↑(↑m - ↑M) * qq) * x) * (2 * π * (↑(↑m - ↑M) * qq) * 1))) = 2 * π * (rho * (r m * cos (2 * π * (↑(↑m - ↑M) * qq) * x) - 1)) -/ simp [z, r1]
      --> m : ℕ;  a✝ : m ∈ range (2 * M);  z : ¬m = M
      --> ⊢ rho * (r m / ((↑m - ↑M) * qq) * (cos (2 * π * (↑(↑m - ↑M) * qq) * x) * (2 * π * (↑(↑m - ↑M) * qq) * 1))) = 2 * π * (rho * (r m * cos (2 * π * (↑(↑m - ↑M) * qq) * x) - 0))
      have : (m - M : ℝ) ≠ 0 := by simpa [sub_eq_zero]
      rw [sub_zero]; push_cast; /-> ⊢ rho * (r m / ((↑m - ↑M) * qq) * (cos (2 * π * ((↑m - ↑M) * qq) * x) * (2 * π * ((↑m - ↑M) * qq) * 1))) = 2 * π * (rho * (r m * cos (2 * π * ((↑m - ↑M) * qq) * x))) -/ field_simp
    --> ⊢ f (↑n * ell) = 0
    · refine mul_eq_zero_of_right _ (sum_eq_zero fun m _ => mul_eq_zero_of_right _ (sin_eq_zero_iff.2 ⟨2 * (m - M) * n, ?_⟩))
      --> m : ℕ;  x✝ : m ∈ range (2 * M)  ⊢ ↑(2 * (↑m - ↑M) * ↑n) * π = 2 * π * (↑(↑m - ↑M) * qq) * (↑n * ell)
      rw [qq]; push_cast; /-> ⊢ 2 * (↑m - ↑M) * ↑n * π = 2 * π * ((↑m - ↑M) * (1 / ell)) * (↑n * ell) -/ field_simp
  --> a : ℝ;  p : 0 < a  ⊢ Qc (fun x => ↑(f (x.ofLp 0) * ind 0 (↑n * ell) x)) a ≤ …
  · have k (x : Space) : ‖((f (x 0) * ind 0 (n * ell) x : ℝ) : ℂ)‖ ≤ bg n x * ∑ m ∈ range (2 * M), |r m / ((m - M : ℝ) * qq)| := by
      rw [Complex.norm_real, mul_right_comm, ← bg, norm_mul, norm_of_nonneg (bg_nn ..)]
      --> ⊢ bg n x * ‖∑ m ∈ range (2 * M), r m / ((↑m - ↑M) * qq) * sin (2 * π * (↑(↑m - ↑M) * qq) * x.ofLp 0)‖ ≤ …
      exact mul_le_mul_of_nonneg_left (norm_sum_le_of_le _ fun _ _ => by grw [norm_eq_abs, abs_mul, abs_sin_le_one, mul_one]) (bg_nn ..)
    grw [Qc_le If (by fun_prop) p fun x => (k x).trans (mul_le_mul_of_nonneg_right (bg_le ..) (by positivity)), If.norm.hi.le ((bg_hi n).mulr _) k]
    --> ⊢ (↑n ^ 3 * ∑ m ∈ range (2 * M), |r m / ((↑m - ↑M) * qq)|) * (rho * ∑ m ∈ range (2 * M), |r m / ((↑m - ↑M) * qq)|) ≤ …
    linarith
--@

lemma Rlim {M : ℕ} : Tendsto (fun n : ℕ => ((n / M : ℕ) : ℝ) / n) atTop (𝓝 (M : ℝ)⁻¹) := by
  simpa [Function.comp_def, inv_mul_eq_div, Nat.floor_div_natCast] using (tendsto_nat_floor_mul_div_atTop (a := (M : ℝ)⁻¹) (by simp)).comp tendsto_natCast_atTop_atTop
def Av (M n c : ℕ) (f : ℝ → ℝ) : ℝ := (∑ o ∈ range (n / M), f ((n / M * c + o : ℕ) / n)) / n
lemma idx_le {M n c o : ℕ} (h : c < M) (k : o ≤ n / M) : n / M * c + o ≤ n := by nlinarith [Nat.div_mul_le_self n M]
lemma frac_mem {j n : ℕ} (h : j ≤ n) : (j / n : ℝ) ∈ Set.Icc 0 1 := ⟨by positivity, div_le_one_of_le₀ (by simpa) (by simp)⟩
lemma Av_le {M n c f B} (h : c < M) (b : ∀ x ∈ Set.Icc (0 : ℝ) 1, |f x| ≤ B) : |Av M n c f| ≤ B := by
  have := (abs_nonneg _).trans (b 0 (by simp))
  --> this : 0 ≤ B
  grw [Av, abs_div, abs_sum_le_sum_abs, sum_le_sum fun o ho => b _ (frac_mem (idx_le h (mem_range.1 ho).le))]
  --> ⊢ (∑ i ∈ range (n / M), B) / |↑n| ≤ B
  simpa [mul_div_right_comm] using mul_le_of_le_one_left this (frac_mem (Nat.div_le_self n M)).2
lemma Av_lim {M c B} {F : ℕ → ℝ → ℝ} {f G : ℝ → ℝ} (h : c < M) (b : ∀ n, ∀ x ∈ Set.Icc 0 1, |F n x| ≤ B) (cf : Continuous f) (D : ∀ x, HasDerivAt G (f x) x)
    (l : ∀ (u : ℕ → ℝ) x, Tendsto u atTop (𝓝 x) → Tendsto (fun n => F n (u n)) atTop (𝓝 (f x))) :
    Tendsto (fun n => Av M n c (F n)) atTop (𝓝 (G ((c + 1) / M) - G (c / M))) := by
  have e (g : ℕ → ℝ) (R : ℕ) : ∑ o ∈ range R, g o = R * ∫ t in (0 : ℝ)..1, g ⌊t * R⌋₊ := by
    have e (k : ℕ) : Set.EqOn (fun t : ℝ => g ⌊t⌋₊) (fun _ => g k) (Set.Ico k (k + 1 : ℕ)) := fun t h => congrArg g (Nat.floor_eq_on_Ico _ _ (mod_cast h))
    --> e : ∀ (k : ℕ), Set.EqOn (fun t => g ⌊t⌋₊) (fun x => g k) (Set.Ico ↑k ↑(k + 1))
    have := intervalIntegral.sum_integral_adjacent_intervals (μ := volume) (a := Nat.cast) (n := R) fun k _ =>
      (intervalIntegrable_iff_integrableOn_Ico_of_le (by simp)).2 (.congr_fun (integrable_const _) (e k).symm measurableSet_Ico)
    --> this : ∑ k ∈ range R, ∫ (x : ℝ) in ↑k..↑(k + 1), g ⌊x⌋₊ = ∫ (x : ℝ) in ↑0..↑R, g ⌊x⌋₊
    rw [intervalIntegral.mul_integral_comp_mul_right (f := fun t => g ⌊t⌋₊), zero_mul, one_mul, ← Nat.cast_zero, ← this]
    --> ⊢ ∑ o ∈ range R, g o = ∑ k ∈ range R, ∫ (x : ℝ) in ↑k..↑(k + 1), g ⌊x⌋₊
    congr! 1; rw [intervalIntegral.integral_of_le (by simp), ← integral_Ico_eq_integral_Ioc, setIntegral_congr_fun measurableSet_Ico (e _)]; /-> a✝ : x✝ ∈ range R  ⊢ g x✝ = ∫ (x : ℝ) in Set.Ico ↑x✝ ↑(x✝ + 1), g x✝ ∂volume -/ simp
  have M0 : M ≠ 0 := by omega
  have := intervalIntegral.tendsto_integral_filter_of_dominated_convergence (μ := volume) (a := 0) (b := 1) (l := atTop) (F := fun n t => F n ((n / M * c + ⌊t * (n / M : ℕ)⌋₊ : ℕ) / n)) (f := fun t => f ((c + t) / M)) (fun _ => B)
    (.of_forall fun n => ((measurable_from_nat (f := fun o => F n ((n / M * c + o : ℕ) / n))).comp (Measurable.nat_floor (by fun_prop))).aestronglyMeasurable)
    (.of_forall fun n => .of_forall fun t ht => b _ _ (frac_mem (idx_le h (Nat.floor_le_of_le (mul_le_of_le_one_left (by simp) (by simpa using ht.2)))))) (by simp)
    (.of_forall fun t ht => l _ _ ((((tendsto_nat_floor_mul_div_atTop (a := t) (by simpa using ht.1.le)).comp (tendsto_natCast_atTop_atTop.comp (Nat.tendsto_div_const_atTop M0))).const_add (c : ℝ)).mul Rlim |>.congr' (by
      --> t : ℝ;  ht : t ∈ Set.uIoc 0 1
      --> ⊢ (fun x => (↑c + ((fun x => ↑⌊t * x⌋₊ / x) ∘ Nat.cast ∘ fun x => x / M) x) * (↑(x / M) / ↑x)) =ᶠ[atTop] fun n => ↑(n / M * c + ⌊t * ↑(n / M)⌋₊) / ↑n
      filter_upwards [(Nat.tendsto_div_const_atTop M0).eventually_gt_atTop 0] with n hn
      --> n : ℕ;  hn : 0 < n / M  ⊢ (↑c + … n) * (↑(n / M) / ↑n) = ↑(n / M * c + ⌊t * ↑(n / M)⌋₊) / ↑n
      simp only [Function.comp]; generalize n / M = R at hn; push_cast; /-> R : ℕ;  hn : 0 < R  ⊢ (↑c + ↑⌊t * ↑R⌋₊ / ↑R) * (↑R / ↑n) = (↑R * ↑c + ↑⌊t * ↑R⌋₊) / ↑n -/ field_simp)))
  --> this : Tendsto (fun n => ∫ (x : ℝ) in 0..1, F n (↑(n / M * c + ⌊x * ↑(n / M)⌋₊) / ↑n)) atTop (𝓝 (∫ (x : ℝ) in 0..1, f ((↑c + x) / ↑M)))
  convert (Rlim (M := M)).mul this using 2
  --> ⊢ Av M x✝ c (F x✝) = ↑(x✝ / M) / ↑x✝ * ∫ (x : ℝ) in 0..1, F x✝ (↑(x✝ / M * c + ⌊x * ↑(x✝ / M)⌋₊) / ↑x✝)
  · rw [Av, e]; /-> ⊢ (↑(x✝ / M) * ∫ (t : ℝ) in 0..1, F x✝ (↑(x✝ / M * c + ⌊t * ↑(x✝ / M)⌋₊) / ↑x✝)) / ↑x✝ = … -/ ring
  --> ⊢ G ((↑c + 1) / ↑M) - G (↑c / ↑M) = (↑M)⁻¹ * ∫ (x : ℝ) in 0..1, f ((↑c + x) / ↑M)
  · rw [intervalIntegral.integral_comp_add_left fun t => f (t / M), intervalIntegral.inv_mul_integral_comp_div, intervalIntegral.integral_eq_sub_of_hasDerivAt (fun x _ => D x) (cf.intervalIntegrable ..), add_zero]
def E1 (x : ℝ) : ℝ := √π / 2 * Numerics.erf x
def E2 (x : ℝ) : ℝ := x * E1 x + rexp (-x ^ 2) / 2
lemma E1_d (x) : HasDerivAt E1 (rexp (-x ^ 2)) x :=
  (((Continuous.integral_hasStrictDerivAt (f := fun t => rexp (-t ^ 2)) (by fun_prop) 0 x).hasDerivAt.const_mul _).const_mul _).congr_deriv (by field_simp)
@[fun_prop] lemma E1_c : Continuous E1 := continuous_iff_continuousAt.2 fun x => (E1_d x).continuousAt
lemma E2_d (x) : HasDerivAt E2 (E1 x) x :=
  (((hasDerivAt_id' x).fun_mul (E1_d x)).fun_add ((hasDerivAt_pow 2 x).fun_neg.exp.div_const 2)).congr_deriv (by simp; /-> ⊢ E1 x + x * rexp (-x ^ 2) + -(rexp (-x ^ 2) * (2 * x)) / 2 = E1 x -/ ring)
def AA (M : ℕ) (b z : ℝ) (c e : ℕ) : ℝ := (E2 (b * (((e : ℝ) - c + 1) / M + z)) - 2 * E2 (b * (((e : ℝ) - c) / M + z)) + E2 (b * (((e : ℝ) - c - 1) / M + z))) / b ^ 2
lemma AA_lim {M c e b} (h : c < M) (k : e < M) (p : 0 < b) (z) : Tendsto (fun n => Av M n c fun x => Av M n e fun y => rexp (-(b * (y - x + z)) ^ 2)) atTop (𝓝 (AA M b z c e)) := by
  have B (x : ℝ) : |rexp (-x ^ 2)| ≤ 1 := by simp [sq_nonneg]
  have D (y x : ℝ) := (E2_d _).comp x ((((hasDerivAt_id' x).const_sub y).add_const z).const_mul b)
  --> D : ∀ (y x : ℝ), HasDerivAt (E2 ∘ fun y_1 => b * (y - y_1 + z)) (E1 (b * (y - x + z)) * (b * -1)) x
  convert Av_lim (F := fun n x => Av M n e fun y => rexp (-(b * (y - x + z)) ^ 2)) (f := fun x => E1 (b * ((e + 1) / M - x + z)) / b - E1 (b * (e / M - x + z)) / b) h (fun _ _ _ => Av_le k fun _ _ => B _) (by fun_prop)
    (fun x => (((D (e / M) x).sub (D ((e + 1) / M) x)).div_const (b ^ 2)).congr_deriv (by field_simp; /-> x : ℝ  ⊢ -E1 (b * (↑e / ↑M - x + z)) - -E1 (b * ((↑e + 1) / ↑M - x + z)) = E1 (b * ((↑e + 1) / ↑M - x + z)) - E1 (b * (↑e / ↑M - x + z)) -/ ring))
    fun u x hu => Av_lim (f := fun y => rexp (-(b * (y - x + z)) ^ 2)) (G := fun y => E1 (b * (y - x + z)) / b) k (fun _ _ _ => B _) (by fun_prop)
      (fun y => (((E1_d _).comp y ((((hasDerivAt_id' y).sub_const x).add_const z).const_mul b)).div_const b).congr_deriv (by field_simp))
      fun v y hv => ((((hv.sub hu).add_const z).const_mul b).pow 2).neg.rexp using 2
  --> ⊢ AA M b z c e = ((E2 ∘ fun y => b * (↑e / ↑M - y + z)) - E2 ∘ fun y => b * ((↑e + 1) / ↑M - y + z)) ((↑c + 1) / ↑M) / b ^ 2 - ((E2 ∘ fun y => b * (↑e / ↑M - y + z)) - E2 ∘ fun y => b * ((↑e + 1) / ↑M - y + z)) (↑c / ↑M) / b ^ 2
  simp only [AA, Pi.sub_apply, Function.comp]; /-> ⊢ (E2 (b * ((↑e - ↑c + 1) / ↑M + z)) - 2 * E2 (b * ((↑e - ↑c) / ↑M + z)) + E2 (b * ((↑e - ↑c - 1) / ↑M + z))) / b ^ 2 = (E2 (b * (↑e / ↑M - (↑c + 1) / ↑M + z)) - E2 (b * ((↑e + 1) / ↑M - (↑c + 1) / ↑M + z))) / b ^ 2 - (E2 (b * (↑e / ↑M - ↑c / ↑M + z)) - E2 (b * ((↑e + 1) / ↑M - ↑c / ↑M + z))) / b ^ 2 -/ ring_nf
def B3 (n : ℕ) : Finset (Fin 3 → ℕ) := Fintype.piFinset fun _ => range n
@[simp] lemma mem_B3 {n j} : j ∈ B3 n ↔ ∀ k, j k < n := by simp [B3]
@[simp] lemma card_B3 (n) : #(B3 n) = n ^ 3 := by simp [B3]
lemma sum_B3 (n) (F : ℕ → ℕ → ℕ → ℝ) : ∑ j ∈ B3 n, F (j 0) (j 1) (j 2) = ∑ x ∈ range n, ∑ y ∈ range n, ∑ z ∈ range n, F x y z := by
  simp only [← sum_product']
  --> ⊢ ∑ j ∈ B3 n, F (j 0) (j 1) (j 2) = ∑ x ∈ range n ×ˢ range n ×ˢ range n, F x.1 x.2.1 x.2.2
  refine sum_nbij' (fun j => (j 0, j 1, j 2)) (fun p => ![p.1, p.2.1, p.2.2]) ?_ ?_ ?_ ?_ ?_ <;> simp +contextual [Fin.forall_fin_succ, funext_iff]
abbrev sb {N} (i : Fin N) : Bool := decide (i.val < N / 2)
lemma ex_lab (n) (S : Finset (Fin 3 → ℕ)) (h : S ⊆ B3 n) (k : 2 * #S ≤ n ^ 3) : ∃ l : Fin (n ^ 3) → Fin 3 → ℕ,
    (∀ i k, l i k < n) ∧ (Function.Injective fun i => (sb i, l i)) ∧ univ ×ˢ S ⊆ univ.image fun i => (sb i, l i) := by
  have this (b) : ∃ T, S ⊆ T ∧ T ⊆ B3 n ∧ #T = #(univ.filter fun i : Fin (n ^ 3) => sb i = b) := by
    refine exists_subsuperset_card_eq h ?_ ((card_le_univ _).trans (by simp))
    --> ⊢ #S ≤ #{i | sb i = b}
    have a := Fin.card_filter_val_lt (n := n ^ 3) (m := n ^ 3 / 2)
    --> a : #{i | ↑i < n ^ 3 / 2} = min (n ^ 3) (n ^ 3 / 2)
    have c := card_filter_add_card_filter_not (s := univ) fun i : Fin (n ^ 3) => i.val < n ^ 3 / 2
    --> c : #{i | ↑i < n ^ 3 / 2} + #{a | ¬↑a < n ^ 3 / 2} = #univ
    cases b <;> simp at c ⊢ <;> omega
  choose T a b c using this
  --> T : Bool → Finset (Fin 3 → ℕ);  a : ∀ (b : Bool), S ⊆ T b;  b : ∀ (b : Bool), T b ⊆ B3 n
  --> c : ∀ (b : Bool), #(T b) = #{i | sb i = b}
  have e (b) : {i : Fin (n ^ 3) // sb i = b} ≃ T b := Fintype.equivOfCardEq (by rw [Fintype.card_coe, c, Fintype.card_subtype])
  let E := (Equiv.sigmaFiberEquiv sb).symm.trans (Equiv.sigmaCongrRight e)
  refine ⟨fun i => (E i).2, fun i => mem_B3.1 (b _ (E i).2.2), fun i j h => E.injective (Sigma.subtype_ext (congrArg Prod.fst h) (congrArg Prod.snd h)), fun ⟨s, j⟩ h => ?_⟩
  --> x✝ : Bool × (Fin 3 → ℕ);  s : Bool;  j : Fin 3 → ℕ;  h : (s, j) ∈ univ ×ˢ S
  --> ⊢ (s, j) ∈ image (fun i => (sb i, (fun i => ↑(E i).snd) i)) univ
  obtain ⟨i, k⟩ := E.surjective ⟨s, j, a _ (mem_product.1 h).2⟩
  --> i : Fin (n ^ 3);  k : E i = ⟨s, ⟨j, ⋯⟩⟩
  exact mem_image.2 ⟨i, mem_univ _, congrArg (fun p : Σ b, T b => (p.1, p.2.1)) k⟩
def wd (n : ℕ) : ℝ := √√(n : ℝ)⁻¹ ^ 3
lemma wd_ok {n} (h : 0 < n) : Wd n (wd n) := ⟨h, by unfold wd; positivity, by grw [wd, Nat.cast_inv_le_one]; /-> ⊢ √√1 ^ 3 ≤ ell -/ norm_num [ell]⟩
lemma wd_lim {F : ℕ → ℝ} (G : ℝ → ℝ) (c : Continuous G) (h : ∀ (n : ℕ) (t : ℝ), 0 < t → wd n = t ^ 3 → n = (t ^ 4)⁻¹ → t * G t = F n) : Tendsto F atTop (𝓝 0) := by
  refine (((continuous_id.mul c).tendsto' (√√0) 0 (by simp)).comp ninv.sqrt.sqrt).congr' ?_
  --> ⊢ ((id * G) ∘ fun x => √√(↑x)⁻¹) =ᶠ[atTop] F
  filter_upwards [eventually_gt_atTop 0] with n p
  --> n : ℕ;  p : 0 < n  ⊢ ((id * G) ∘ fun x => √√(↑x)⁻¹) n = F n
  exact h n √√(n : ℝ)⁻¹ (by positivity) rfl (by rw [show 4 = 2 * 2 from rfl, pow_mul]; /-> ⊢ ↑n = ((√√(↑n)⁻¹ ^ 2) ^ 2)⁻¹ -/ simp)
structure UB where
  (M nG G0 ng : ℕ)
  (sea : ℕ → ℕ → ℕ → ℕ)
  (raw : ℕ → ℕ → ℝ)
  (b c : ℕ → ℝ)
  (a0 : ℝ)
namespace UB
variable (d : UB)
def u (x m : ℕ) : ℝ := d.raw x m / √(∑ k ∈ range d.nG, d.raw x k ^ 2)
def sS (F : ℕ → ℕ → ℕ → ℝ) : ℝ := ∑ x ∈ range d.M, ∑ y ∈ range d.M, ∑ z ∈ range d.M, if d.sea x y z = 1 then F x y z else 0
def a (g : ℕ) : ℝ := (d.b g / qq) ^ 2
structure OK : Prop where
  M : 0 < d.M
  G : 1 < d.nG
  a0 : 0 < d.a0
  b : ∀ g, 0 < d.b g
  c : ∀ g, 0 < d.c g
  r : ∀ x < d.M, 0 < ∑ k ∈ range d.nG, d.raw x k ^ 2
  s : 2 * d.sS (fun _ _ _ => 1) = (d.M : ℝ) ^ 3
  p : P1 (d.ng + 1) (fun i => if i = 0 then d.a0 else d.a (i - 1)) (fun i => if i = 0 then 1 else -d.c (i - 1)) fun i => i
def Se := (B3 d.M).filter fun c => d.sea (c 0) (c 1) (c 2) = 1
lemma sS_eq (F) : d.sS F = ∑ c ∈ d.Se, F (c 0) (c 1) (c 2) := by rw [sS, ← sum_B3, Se, sum_filter]
def Co (n : ℕ) := (d.Se ×ˢ B3 (n / d.M)).image fun p k => n / d.M * p.1 k + p.2 k
lemma dm {R c o : ℕ} (h : o < R) : (R * c + o) / R = c := by rw [Nat.mul_add_div (by omega), Nat.div_eq_of_lt h, add_zero]
lemma Co_inj (R) : Set.InjOn (fun (p : (Fin 3 → ℕ) × (Fin 3 → ℕ)) k => R * p.1 k + p.2 k) (d.Se ×ˢ B3 R : Finset _) := by
  intro p a q b e
  --> p : (Fin 3 → ℕ) × (Fin 3 → ℕ);  a : p ∈ ↑(d.Se ×ˢ B3 R);  q : (Fin 3 → ℕ) × (Fin 3 → ℕ)
  --> b : q ∈ ↑(d.Se ×ˢ B3 R);  e : (fun p k => R * p.1 k + p.2 k) p = (fun p k => R * p.1 k + p.2 k) q
  --> ⊢ p = q
  have this (k) : p.1 k = q.1 k := by simpa only [dm (mem_B3.1 (mem_product.1 a).2 k), dm (mem_B3.1 (mem_product.1 b).2 k)] using congrArg (· k / R) e
  ext k; exact this k; /-> k : Fin 3  ⊢ p.2 k = q.2 k -/ simpa [this] using congrFun e k
lemma Se_lt {c} (h : c ∈ d.Se) (k) : c k < d.M := mem_B3.1 (mem_filter.1 h).1 k
lemma Co_sub (n) : d.Co n ⊆ B3 n := image_subset_iff.2 fun _ h => mem_B3.2 fun k => idx_le (d.Se_lt (mem_product.1 h).1 k) (mem_B3.1 (mem_product.1 h).2 k)
def cl (n : ℕ) (j : Fin 3 → ℕ) : ℕ := j 0 / (n / d.M) % d.M
lemma sum_Co (n) (w : ℕ → ℝ) (f : Fin 3 → ℝ → ℝ) : (∑ j ∈ d.Co n, w (d.cl n j) * ∏ k, f k (j k / n)) / n ^ 3 = ∑ c ∈ d.Se, w (c 0) * ∏ k, Av d.M n (c k) (f k) := by
  rw [Co, sum_image (d.Co_inj _), sum_product, sum_div]; congr! 1 with c hc
  --> c : Fin 3 → ℕ;  hc : c ∈ d.Se
  --> ⊢ (∑ y ∈ B3 (n / d.M), w (d.cl n fun k => n / d.M * (c, y).1 k + (c, y).2 k) * ∏ k, f k (↑((fun k => n / d.M * (c, y).1 k + (c, y).2 k) k) / ↑n)) / ↑n ^ 3 = w (c 0) * ∏ k, Av d.M n (c k) (f k)
  simp only [Av, prod_div_distrib, prod_univ_sum, prod_const, card_univ, Fintype.card_fin, mul_div, mul_sum]
  --> ⊢ (∑ x ∈ B3 (n / d.M), w (d.cl n fun k => n / d.M * c k + x k) * ∏ x_1, f x_1 (↑(n / d.M * c x_1 + x x_1) / ↑n)) / ↑n ^ 3 = (∑ i ∈ Fintype.piFinset fun i => range (n / d.M), w (c 0) * ∏ i_1, f i_1 (↑(n / d.M * c i_1 + i i_1) / ↑n)) / ↑n ^ 3
  congr 1; refine sum_congr rfl fun o h => ?_
  --> o : Fin 3 → ℕ;  h : o ∈ Fintype.piFinset fun i => range (n / d.M)
  --> ⊢ w (d.cl n fun k => n / d.M * c k + o k) * ∏ x, f x (↑(n / d.M * c x + o x) / ↑n) = w (c 0) * ∏ i, f i (↑(n / d.M * c i + o i) / ↑n)
  rw [cl, dm (mem_B3.1 h 0), Nat.mod_eq_of_lt (d.Se_lt hc 0)]
def off (z : ℝ) (k : Fin 3) : ℝ := z * e0 k
def kap (n : ℕ) (j : Fin 3 → ℕ) : Space := WithLp.toLp 2 (fun k => (j k / n - 1 / 2) * qq) - sh d.G0
def sn (b : Bool) : ℝ := if b then 1 else -1
def us (b : Bool) (x m : ℕ) : ℝ := sn b ^ m * d.u x m
lemma sn2 (b) (m : ℕ) : (sn b ^ m) ^ 2 = 1 := by rw [pow_right_comm]; /-> ⊢ (sn b ^ 2) ^ m = 1 -/ cases b <;> simp [sn]
lemma cor_us (b x y m) : cor d.nG (d.us b x) (d.us b y) m = sn b ^ (m + d.nG) * cor d.nG (d.u x) (d.u y) m := by
  simp only [cor, mul_sum, us]; congr! 2 with i hi j; split_ifs with h; swap; /-> i : ℕ;  hi : i ∈ range d.nG;  j : ℕ;  a✝ : j ∈ range d.nG;  h : ¬j + d.nG - i = m  ⊢ 0 = sn b ^ (m + d.nG) * 0 -/ simp
  --> i : ℕ;  hi : i ∈ range d.nG;  j : ℕ;  a✝ : j ∈ range d.nG;  h : j + d.nG - i = m
  --> ⊢ sn b ^ i * d.u x i * (sn b ^ j * d.u y j) = sn b ^ (m + d.nG) * (d.u x i * d.u y j)
  rw [show m + d.nG = i + j + (d.nG - i) * 2 by grind, pow_add, pow_mul, sn2]; /-> ⊢ sn b ^ i * d.u x i * (sn b ^ j * d.u y j) = sn b ^ (i + j) * 1 * (d.u x i * d.u y j) -/ ring
def k1 (z : ℝ) (c : ℕ) : ℝ := (((c : ℝ) + 1) / d.M + (z - 1 / 2)) ^ 3 / 3 - ((c : ℝ) / d.M + (z - 1 / 2)) ^ 3 / 3
def Kin : ℝ := ∑ m ∈ range d.nG, d.sS fun x y z => 2 * (2 * π * qq * d.u x m / d.M) ^ 2 * (d.k1 (m - d.G0) x + d.k1 0 y + d.k1 0 z)
def rr (m : ℕ) : ℝ := d.sS (fun x _ _ => cor d.nG (d.u x) (d.u x) m) / (d.M : ℝ) ^ 3
def Xc : ℝ := ∑ g ∈ range d.ng, ∑ x' ∈ range d.M, d.sS fun x y z => (∑ m ∈ range (2 * d.nG), d.c g * cor d.nG (d.u x) (d.u x') m ^ 2 * AA d.M (d.b g) (m - d.nG) x x') *
  ∑ y' ∈ range d.M, AA d.M (d.b g) 0 y y' * ∑ z' ∈ range d.M, if d.sea x' y' z' = 1 then AA d.M (d.b g) 0 z z' else 0
def CC' : ℝ := rho * (2 * d.nG * (d.nG * d.nG))
def val (B : ℝ) : ℝ := 1 / 2 * d.Kin + ((d.a0 * (2 * (d.CC' + rho)) + (2 * (rho * (∑ m ∈ range (2 * d.nG), if m = d.nG then 0 else |(1 + (-1) ^ (m + d.nG)) * d.rr m / ((m - d.nG : ℝ) * qq)|) ^ 2) - rho * (2 * d.Xc))) / (2 * π) -
  B * ((d.rr (d.nG + 1) + d.rr (d.nG - 1)) / 2))
variable {d} (O : d.OK)
include O
lemma OK.card (n) : 2 * #(d.Co n) = (n / d.M * d.M) ^ 3 := by
  have : 2 * #d.Se = d.M ^ 3 := by have := O.s; simp [sS_eq] at this; /-> this : 2 * ↑(#d.Se) = ↑d.M ^ 3 -/ exact_mod_cast this
  rw [Co, card_image_of_injOn (d.Co_inj _), card_product, card_B3, ← mul_assoc, this]; /-> ⊢ d.M ^ 3 * (n / d.M) ^ 3 = (n / d.M * d.M) ^ 3 -/ ring
def OK.lab (n : ℕ) := (ex_lab n _ (d.Co_sub n) (by grw [O.card, Nat.div_mul_le_self])).choose
lemma OK.spec (n) : (∀ i k, O.lab n i k < n) ∧ (Function.Injective fun i => (sb i, O.lab n i)) ∧ univ ×ˢ d.Co n ⊆ univ.image fun i => (sb i, O.lab n i) :=
  (ex_lab n _ (d.Co_sub n) (by grw [O.card, Nat.div_mul_le_self])).choose_spec
lemma OK.avg (w : Bool → ℕ → ℝ) (f G : Fin 3 → ℝ → ℝ) (c : ∀ k, Continuous (f k)) (D : ∀ k x, HasDerivAt (G k) (f k x) x) :
    Tendsto (fun n => (∑ i, w (sb i) (d.cl n (O.lab n i)) * ∏ k, f k (O.lab n i k / n)) / n ^ 3) atTop
      (𝓝 (∑ b, ∑ c ∈ d.Se, w b (c 0) * ∏ k, (G k ((c k + 1) / d.M) - G k (c k / d.M)))) := by
  choose B hB using fun k => (isCompact_Icc (a := 0) (b := 1)).exists_bound_of_continuousOn (c k).continuousOn
  --> B : Fin 3 → ℝ;  hB : ∀ (k : Fin 3), ∀ x ∈ Set.Icc 0 1, ‖f k x‖ ≤ B k
  obtain ⟨C, hC⟩ := Finite.exists_le fun p : Bool × Fin d.M => ‖w p.1 p.2‖
  --> C : ℝ;  hC : ∀ (i : Bool × Fin d.M), ‖w i.1 ↑i.2‖ ≤ C
  refine (tendsto_finset_sum _ fun b _ => tendsto_finset_sum _ fun e he => .const_mul _ (tendsto_finset_prod _ fun k _ =>
    Av_lim (d.Se_lt he k) (fun _ => hB k) (c k) (D k) fun _ _ h => ((c k).tendsto _).comp h)).congr_dist ?_
  --> ⊢ Tendsto (fun x => dist (∑ c, ∑ c_1 ∈ d.Se, w c (c_1 0) * ∏ c, Av d.M x (c_1 c) (f c)) ((∑ i, w (sb i) (d.cl x (O.lab x i)) * ∏ k, f k (↑(O.lab x i k) / ↑x)) / ↑x ^ 3)) atTop (𝓝 0)
  have := ((((Rlim (M := d.M)).mul_const (d.M : ℝ)).pow 3).const_sub 1).mul_const (C * ∏ k, B k)
  --> this : Tendsto (fun x => (1 - (↑(x / d.M) / ↑x * ↑d.M) ^ 3) * (C * ∏ k, B k)) atTop (𝓝 ((1 - ((↑d.M)⁻¹ * ↑d.M) ^ 3) * (C * ∏ k, B k)))
  rw [inv_mul_cancel₀ (by simp [O.M.ne']), one_pow, sub_self, zero_mul] at this
  --> this : Tendsto (fun x => (1 - (↑(x / d.M) / ↑x * ↑d.M) ^ 3) * (C * ∏ k, B k)) atTop (𝓝 0)
  refine squeeze_zero' (by simp) ?_ this
  --> ⊢ ∀ᶠ (t : ℕ) in atTop, dist (∑ c, ∑ c_1 ∈ d.Se, w c (c_1 0) * ∏ c, Av d.M t (c_1 c) (f c)) ((∑ i, w (sb i) (d.cl t (O.lab t i)) * ∏ k, f k (↑(O.lab t i k) / ↑t)) / ↑t ^ 3) ≤ (1 - (↑(t / d.M) / ↑t * ↑d.M) ^ 3) * (C * ∏ k, B k)
  filter_upwards [eventually_gt_atTop 0] with n n0
  --> n : ℕ;  n0 : 0 < n
  --> ⊢ dist (∑ c, ∑ c_1 ∈ d.Se, w c (c_1 0) * ∏ c, Av d.M n (c_1 c) (f c)) ((∑ i, w (sb i) (d.cl n (O.lab n i)) * ∏ k, f k (↑(O.lab n i k) / ↑n)) / ↑n ^ 3) ≤ (1 - (↑(n / d.M) / ↑n * ↑d.M) ^ 3) * (C * ∏ k, B k)
  obtain ⟨a1, a2, a3⟩ := O.spec n
  --> a1 : ∀ (i : Fin (n ^ 3)) (k : Fin 3), O.lab n i k < n
  --> a2 : Function.Injective fun i => (sb i, O.lab n i)
  --> a3 : univ ×ˢ d.Co n ⊆ image (fun i => (sb i, O.lab n i)) univ
  let F (p : Bool × (Fin 3 → ℕ)) := w p.1 (d.cl n p.2) * ∏ k, f k (p.2 k / n)
  simp only [← sum_Co, ← sum_div]
  --> ⊢ dist ((∑ i, ∑ j ∈ d.Co n, w i (d.cl n j) * ∏ k, f k (↑(j k) / ↑n)) / ↑n ^ 3) … ≤ …
  erw [← sum_product _ _ F, ← sum_image (f := F) a2.injOn]
  --> ⊢ dist ((∑ x ∈ univ ×ˢ d.Co n, F x) / ↑n ^ 3) ((∑ x ∈ image (fun i => (sb i, O.lab n i)) univ, F x) / ↑n ^ 3) ≤ …
  rw [dist_comm, dist_eq_norm, ← sub_div, ← sum_sdiff_eq_sub a3, norm_div]
  --> ⊢ ‖∑ x ∈ … \ univ ×ˢ d.Co n, F x‖ / ‖↑n ^ 3‖ ≤ …
  grw [norm_sum_le_of_le _ (n := fun _ => C * ∏ k, B k) fun p h => ?_]
  --> ⊢ (∑ b ∈ …, C * ∏ k, B k) / ‖↑n ^ 3‖ ≤ …
  · have := congrArg (Nat.cast (R := ℝ)) (O.card n)
    --> this : ↑(2 * #(d.Co n)) = ↑((n / d.M * d.M) ^ 3)
    push_cast at this
    --> this : 2 * ↑(#(d.Co n)) = (↑(n / d.M) * ↑d.M) ^ 3
    rw [sum_sdiff_eq_sub a3]; simp [card_image_of_injective _ a2, this]; refine le_of_eq ?_; /-> ⊢ (↑n ^ 3 * (C * ∏ k, B k) - (↑(n / d.M) * ↑d.M) ^ 3 * (C * ∏ k, B k)) / ↑n ^ 3 = … -/ field_simp
  --> p : Bool × (Fin 3 → ℕ);  h : p ∈ image (fun i => (sb i, O.lab n i)) univ \ univ ×ˢ d.Co n
  --> ⊢ ‖F p‖ ≤ C * ∏ k, B k
  obtain ⟨i, -, rfl⟩ := mem_image.1 (mem_sdiff.1 h).1
  --> i : Fin (n ^ 3);  h : (sb i, O.lab n i) ∈ image (fun i => (sb i, O.lab n i)) univ \ univ ×ˢ d.Co n
  --> ⊢ ‖F (sb i, O.lab n i)‖ ≤ C * ∏ k, B k
  rw [norm_mul, norm_prod]
  --> ⊢ ‖w (sb i, O.lab n i).1 (d.cl n (sb i, O.lab n i).2)‖ * ∏ b, ‖f b (↑((sb i, O.lab n i).2 b) / ↑n)‖ ≤ C * ∏ k, B k
  have := hC (sb i, ⟨d.cl n (O.lab n i), Nat.mod_lt _ O.M⟩)
  --> this : ‖w (sb i, ⟨d.cl n (O.lab n i), ⋯⟩).1 ↑(sb i, ⟨d.cl n (O.lab n i), ⋯⟩).2‖ ≤ C
  exact mul_le_mul this (prod_le_prod (by simp) fun k _ => hB k _ (frac_mem (a1 i k).le)) (by positivity) ((norm_nonneg _).trans this)
def OK.v (n i) := d.us (sb i) (d.cl n (O.lab n i))
def OK.φ (n i) := orb n (wd n) d.nG (d.kap n (O.lab n i)) (O.v n i)
lemma OK.v1 (n i) : ∑ m ∈ range d.nG, O.v n i m ^ 2 = 1 := by
  have := O.r (d.cl n (O.lab n i)) (Nat.mod_lt _ O.M)
  --> this : 0 < ∑ k ∈ range d.nG, d.raw (d.cl n (O.lab n i)) k ^ 2
  simp only [OK.v, us, mul_pow, sn2, u, div_pow, one_mul, ← sum_div, sq_sqrt this.le, div_self this.ne']
lemma OK.vle (n i) (m) (h : m < d.nG) : |O.v n i m| ≤ 1 := by
  rw [← sq_le_one_iff_abs_le_one, ← O.v1 n i]; /-> ⊢ O.v n i m ^ 2 ≤ ∑ m ∈ range d.nG, O.v n i m ^ 2 -/ exact single_le_sum (fun _ _ => sq_nonneg _) (mem_range.2 h)
lemma OK.isOrb {n} (p : 0 < n) : Orb sb (O.φ n) := by
  have h := wd_ok p; have := ell0
  --> h : Wd n (wd n);  this : 0 < ell
  refine ⟨fun i => h.cc.mono (by unfold OK.φ orb; fun_prop) (by simp +contextual [OK.φ, orb]), fun i => by unfold OK.φ orb; fun_prop, fun i j e => ?_⟩
  --> i j : Fin (n ^ 3);  e : sb i = sb j
  --> ⊢ ∫ (x : Space), cj (O.φ n i x) * O.φ n j x = if i = j then 1 else 0
  obtain ⟨a1, a2, -⟩ := O.spec n
  --> a1 : ∀ (i : Fin (n ^ 3)) (k : Fin 3), O.lab n i k < n
  --> a2 : Function.Injective fun i => (sb i, O.lab n i)
  have k (m : ℕ) : ∫ x, w2 n (wd n) x • ee (2 * π * ⟪d.kap n (O.lab n j) - d.kap n (O.lab n i) - sh d.nG + sh m, x⟫) = if i = j ∧ m = d.nG then 1 else 0 := by
    rw [h.orth (fun k => O.lab n j k + n * (if k = 0 then m - d.nG else 0 : ℤ) - O.lab n i k) _ fun k => by fin_cases k <;> simp [kap, sh, qq] <;> field_simp <;> ring]
    --> ⊢ (if ∀ (k : Fin 3), (↑(O.lab n j k) + ↑n * if k = 0 then ↑m - ↑d.nG else 0) - ↑(O.lab n i k) = 0 then 1 else 0) = if i = j ∧ m = d.nG then 1 else 0
    refine if_congr ⟨fun z => ?_, by simp +contextual⟩ rfl rfl
    --> z : ∀ (k : Fin 3), (↑(O.lab n j k) + ↑n * if k = 0 then ↑m - ↑d.nG else 0) - ↑(O.lab n i k) = 0
    --> ⊢ i = j ∧ m = d.nG
    obtain rfl : i = j := a2 (Prod.ext e (funext fun k => Nat.ModEq.eq_of_lt_of_lt (Nat.modEq_of_dvd ⟨-(if k = 0 then m - d.nG else 0 : ℤ), by dsimp only; linear_combination z k⟩) (a1 i k) (a1 j k)))
    --> ⊢ i = i ∧ m = d.nG
    simpa [p.ne', sub_eq_zero] using z 0
  simp only [OK.φ, orb_mul, h.int_pw, k]
  --> ⊢ (∑ x ∈ range (2 * d.nG), cor d.nG (O.v n i) (O.v n j) x • if i = j ∧ x = d.nG then 1 else 0) = if i = j then 1 else 0
  by_cases z : i = j <;> simp [z, one_pos.trans O.G, cor_mid, ← sq, O.v1, -Complex.ofReal_sum]
lemma OK.rlim (w : Bool → ℝ) (m) : Tendsto (fun n => (∑ i, w (sb i) * cor d.nG (O.v n i) (O.v n i) m) / n ^ 3) atTop (𝓝 ((w true + w false * (-1) ^ (m + d.nG)) * d.rr m)) := by
  convert O.avg (fun b x => w b * cor d.nG (d.us b x) (d.us b x) m) (fun _ _ => 1) (fun _ x => x) (by fun_prop) fun _ => hasDerivAt_id using 2
  --> ⊢ (∑ i, w (sb i) * cor d.nG (O.v x✝ i) (O.v x✝ i) m) / ↑x✝ ^ 3 = (∑ i, w (sb i) * cor d.nG (d.us (sb i) (d.cl x✝ (O.lab x✝ i))) (d.us (sb i) (d.cl x✝ (O.lab x✝ i))) m * ∏ k, 1) / ↑x✝ ^ 3
  · simp [OK.v]
  --> ⊢ … * d.rr m = ∑ b, ∑ c ∈ d.Se, w b * cor d.nG (d.us b (c 0)) (d.us b (c 0)) m * ∏ k, ((↑(c k) + 1) / ↑d.M - ↑(c k) / ↑d.M)
  · simp [rr, sS_eq, cor_us, sn, ← sub_div, sum_div, mul_sum, ← sum_add_distrib]; congr! 1; /-> x✝ : Fin 3 → ℕ;  a✝ : x✝ ∈ d.Se  ⊢ … * (cor d.nG (d.u (x✝ 0)) (d.u (x✝ 0)) m / ↑d.M ^ 3) = w true * cor d.nG (d.u (x✝ 0)) (d.u (x✝ 0)) m * (↑d.M ^ 3)⁻¹ + w false * ((-1) ^ (m + d.nG) * cor d.nG (d.u (x✝ 0)) (d.u (x✝ 0)) m) * (↑d.M ^ 3)⁻¹ -/ ring
lemma OK.klim : ∃ F, Tendsto F atTop (𝓝 d.Kin) ∧ ∀ n, 0 < n → ∑ k, ∑ i, ∫ x, ‖fderiv ℝ (O.φ n i) x (EuclideanSpace.single k 1)‖ ^ 2 ≤ n ^ 3 * F n := by
  let B := 2 * π * qq * (1 + ((d.nG + d.G0) * 1 + 1 / 2))
  have l1 := wd_lim (F := fun n => rho / n ^ 3 * (6 * CL / wd n * d.nG + d.nG * B) ^ 2 * lv n (wd n)) (fun t => rho * 8 * ell ^ 2 * (6 * CL * d.nG + d.nG * B * t ^ 3) ^ 2) (by fun_prop)
    fun n t p a b => by simp only [lv, a, b]; /-> n : ℕ;  t : ℝ;  p : 0 < t;  a : wd n = t ^ 3;  b : ↑n = (t ^ 4)⁻¹  ⊢ t * (rho * 8 * ell ^ 2 * (6 * CL * ↑d.nG + ↑d.nG * B * t ^ 3) ^ 2) = rho / (t ^ 4)⁻¹ ^ 3 * (6 * CL / t ^ 3 * ↑d.nG + ↑d.nG * B) ^ 2 * (8 * ((t ^ 4)⁻¹ * ell) ^ 2 * t ^ 3) -/ field_simp
  --> l1 : Tendsto (fun n => rho / ↑n ^ 3 * (6 * CL / wd n * ↑d.nG + ↑d.nG * B) ^ 2 * lv n (wd n)) atTop (𝓝 0)
  have l2 (k : Fin 3) (m : ℕ) := O.avg (fun _ x => (2 * π * qq * d.u x m) ^ 2) (fun l x => if l = k then (x + (off (m - d.G0) k - 1 / 2)) ^ 2 else 1)
    (fun l x => if l = k then (x + (off (m - d.G0) k - 1 / 2)) ^ 3 / 3 else x) (fun l => by split_ifs <;> fun_prop) fun l x => by
      --> k : Fin 3;  m : ℕ;  l : Fin 3;  x : ℝ
      --> ⊢ HasDerivAt (fun x => if l = k then (x + (off (↑m - ↑d.G0) k - 1 / 2)) ^ 3 / 3 else x) (if l = k then (x + (off (↑m - ↑d.G0) k - 1 / 2)) ^ 2 else 1) x
      split_ifs; /-> h✝ : l = k  ⊢ HasDerivAt (fun x => (x + (off (↑m - ↑d.G0) k - 1 / 2)) ^ 3 / 3) ((x + (off (↑m - ↑d.G0) k - 1 / 2)) ^ 2) x -/ exacts [((((hasDerivAt_id' x).add_const _).fun_pow 3).div_const 3).congr_deriv (by simp), hasDerivAt_id x]
  refine ⟨_, (tendsto_finset_sum univ fun k _ => (tendsto_finset_sum (range d.nG) fun m _ => l2 k m).add l1).trans_eq (congrArg _ ?_), fun n p => ?_⟩
  --> ⊢ ∑ c, (∑ c_1 ∈ range d.nG, ∑ b, ∑ c_2 ∈ d.Se, (2 * π * qq * d.u (c_2 0) c_1) ^ 2 * ∏ k, ((if k = c then ((↑(c_2 k) + 1) / ↑d.M + (off (↑c_1 - ↑d.G0) c - 1 / 2)) ^ 3 / 3 else (↑(c_2 k) + 1) / ↑d.M) - if k = c then (↑(c_2 k) / ↑d.M + (off (↑c_1 - ↑d.G0) c - 1 / 2)) ^ 3 / 3 else ↑(c_2 k) / ↑d.M) + 0) = d.Kin
  · simp only [Kin, sS_eq, add_zero, Fin.sum_univ_three, Fintype.sum_bool, ← sum_add_distrib, Fin.prod_univ_three]; congr! 2; simp [off, k1]; /-> x✝¹ : ℕ;  a✝¹ : x✝¹ ∈ range d.nG;  x✝ : Fin 3 → ℕ;  a✝ : x✝ ∈ d.Se  ⊢ (long) -/ ring
  --> n : ℕ;  p : 0 < n
  --> ⊢ … ≤ ↑n ^ 3 * ∑ c, (∑ c_1 ∈ range d.nG, (∑ i, (2 * π * qq * d.u (d.cl n (O.lab n i)) c_1) ^ 2 * ∏ k, if k = c then (↑(O.lab n i k) / ↑n + (off (↑c_1 - ↑d.G0) c - 1 / 2)) ^ 2 else 1) / ↑n ^ 3 + rho / ↑n ^ 3 * (6 * CL / wd n * ↑d.nG + ↑d.nG * B) ^ 2 * lv n (wd n))
  rw [mul_sum]; refine sum_le_sum fun k _ => ?_
  --> k : Fin 3;  x✝ : k ∈ univ
  --> ⊢ … ≤ ↑n ^ 3 * (∑ c ∈ range d.nG, (∑ i, (2 * π * qq * d.u (d.cl n (O.lab n i)) c) ^ 2 * ∏ k_1, if k_1 = k then (↑(O.lab n i k_1) / ↑n + (off (↑c - ↑d.G0) k - 1 / 2)) ^ 2 else 1) / ↑n ^ 3 + …)
  have e (j) (m : ℕ) : 2 * π * ⟪d.kap n j + sh m, EuclideanSpace.single k 1⟫ = 2 * π * qq * (j k / n + (off (m - d.G0) k - 1 / 2)) := by
    simp [EuclideanSpace.inner_single_right, kap, sh, off]; /-> ⊢ 2 * π * ((↑(j k) / ↑n - 2⁻¹) * qq - ↑d.G0 * qq * e0.ofLp k + ↑m * qq * e0.ofLp k) = 2 * π * qq * (↑(j k) / ↑n + ((↑m - ↑d.G0) * e0.ofLp k - 2⁻¹)) -/ ring
  refine (sum_le_sum fun i _ => (wd_ok p).kin (B := B) (one_pos.trans O.G) (by simp) (O.vle n i) fun m hm => ?_).trans_eq ?_
  --> i : Fin (n ^ 3);  x✝ : i ∈ univ;  m : ℕ;  hm : m < d.nG
  --> ⊢ |2 * π * ⟪d.kap n (O.lab n i) + sh ↑m, EuclideanSpace.single k 1⟫| ≤ B
  · have := qq0; have z := frac_mem ((O.spec n).1 i k).le
    --> this : 0 < qq;  z : ↑(O.lab n i k) / ↑n ∈ Set.Icc 0 1
    grw [e, abs_mul, abs_of_pos (by positivity), abs_add_le, abs_sub, off, abs_mul, abs_sub, abs_of_nonneg z.1, z.2, show |e0 k| ≤ 1 from e0_norm ▸ PiLp.norm_apply_le e0 k, Nat.abs_cast, hm.le]; /-> ⊢ 2 * π * qq * (1 + ((↑d.nG + |↑d.G0|) * 1 + |1 / 2|)) ≤ B -/ simp [B]
  --> ⊢ ∑ i, (∑ m ∈ range d.nG, (O.v n i m * (2 * π * ⟪d.kap n (O.lab n i) + sh ↑m, EuclideanSpace.single k 1⟫)) ^ 2 + …) = ↑n ^ 3 * (∑ c ∈ range d.nG, (∑ i, (2 * π * qq * d.u (d.cl n (O.lab n i)) c) ^ 2 * ∏ k_1, if k_1 = k then (↑(O.lab n i k_1) / ↑n + (off (↑c - ↑d.G0) k - 1 / 2)) ^ 2 else 1) / ↑n ^ 3 + rho / ↑n ^ 3 * (6 * CL / wd n * ↑d.nG + ↑d.nG * B) ^ 2 * lv n (wd n))
  · rw [sum_add_distrib, sum_comm, mul_add (_ ^ 3), ← sum_div, mul_div_cancel₀ _ (by positivity)]; congr 1; swap; /-> ⊢ ∑ x, … = ↑n ^ 3 * (… * lv n (wd n)) -/ simp
    --> ⊢ ∑ y ∈ range d.nG, ∑ x, (O.v n x y * (2 * π * ⟪d.kap n (O.lab n x) + sh ↑y, EuclideanSpace.single k 1⟫)) ^ 2 = ∑ i ∈ range d.nG, ∑ i_1, (2 * π * qq * d.u (d.cl n (O.lab n i_1)) i) ^ 2 * ∏ k_1, if k_1 = k then (↑(O.lab n i_1 k_1) / ↑n + (off (↑i - ↑d.G0) k - 1 / 2)) ^ 2 else 1
    simp only [e, prod_ite_eq', mem_univ, if_true, OK.v, us, mul_pow, sn2]; congr! 2; /-> a✝¹ : x✝¹ ∈ range d.nG;  x✝ : Fin (n ^ 3);  a✝ : x✝ ∈ univ  ⊢ 1 * d.u (d.cl n (O.lab n x✝)) x✝¹ ^ 2 * (2 ^ 2 * π ^ 2 * qq ^ 2 * (↑(O.lab n x✝ k) / ↑n + (off (↑x✝¹ - ↑d.G0) k - 1 / 2)) ^ 2) = 2 ^ 2 * π ^ 2 * qq ^ 2 * d.u (d.cl n (O.lab n x✝)) x✝¹ ^ 2 * (↑(O.lab n x✝ k) / ↑n + (off (↑x✝¹ - ↑d.G0) k - 1 / 2)) ^ 2 -/ ring
lemma OK.xlim : ∃ F, Tendsto F atTop (𝓝 (2 * d.Xc)) ∧ ∀ n : ℕ, 0 < n → n ^ 3 * (rho * F n) ≤
    ∑ i, ∑ j, (if sb i = sb j then 1 else 0) * ∑ g ∈ range d.ng, d.c g * Qc (fun x => cj (O.φ n i x) * O.φ n j x) (d.a g) := by
  have q0 := qq0; have r0 := rho0
  --> q0 : 0 < qq;  r0 : 0 < rho
  have a0 (g) : 0 < d.a g := pow_pos (div_pos (O.b g) q0) 2
  have l1 (g) : Tendsto (eta · (d.a g)) atTop (𝓝 0) := by
    have : Tendsto (fun n => Cp n (d.a g) / n ^ 3) atTop (𝓝 rho) := Metric.nhds_basis_closedBall.tendsto_right_iff.2 fun ε e => by
      --> ε : ℝ;  e : 0 < ε  ⊢ ∀ᶠ (x : ℕ) in atTop, Cp x (d.a g) / ↑x ^ 3 ∈ Metric.closedBall rho ε
      filter_upwards [Cp_ge (a0 g) e, eventually_gt_atTop 0] with n a b
      --> n : ℕ;  a : (rho - ε) * ↑n ^ 3 ≤ Cp n (d.a g);  b : 0 < n
      --> ⊢ Cp n (d.a g) / ↑n ^ 3 ∈ Metric.closedBall rho ε
      rw [closedBall_eq_Icc]; /-> ⊢ Cp n (d.a g) / ↑n ^ 3 ∈ Set.Icc (rho - ε) (rho + ε) -/ exact ⟨(le_div_iff₀ (by positivity)).2 a, (div_le_iff₀ (by positivity)).2 (by grw [Cp_le n (a0 g), ← e, add_zero])⟩
    have := ((this.mul ((tendsto_natCast_div_add_atTop (1 : ℝ)).pow 3)).div_const rho).const_sub 1
    --> this : Tendsto (fun x => 1 - Cp x (d.a g) / ↑x ^ 3 * (↑x / (↑x + 1)) ^ 3 / rho) atTop (𝓝 (1 - rho * 1 ^ 3 / rho))
    rw [← tendsto_add_atTop_iff_nat 1]
    --> ⊢ Tendsto (fun n => eta (n + 1) (d.a g)) atTop (𝓝 0)
    refine (this.congr' ?_).trans_eq (by simp [r0.ne'])
    --> ⊢ (fun x => 1 - Cp x (d.a g) / ↑x ^ 3 * (↑x / (↑x + 1)) ^ 3 / rho) =ᶠ[atTop] fun n => eta (n + 1) (d.a g)
    filter_upwards [eventually_gt_atTop 0] with n b
    --> n : ℕ;  b : 0 < n  ⊢ 1 - Cp n (d.a g) / ↑n ^ 3 * (↑n / (↑n + 1)) ^ 3 / rho = eta (n + 1) (d.a g)
    simp only [eta, Nat.add_sub_cancel]; push_cast; /-> ⊢ 1 - Cp n (d.a g) / ↑n ^ 3 * (↑n / (↑n + 1)) ^ 3 / rho = 1 - Cp n (d.a g) / (↑n + 1) ^ 3 / rho -/ field_simp
  let w (g m x y) := d.c g * cor d.nG (d.u x) (d.u y) m ^ 2
  have l2 (g) (m : ℕ) := tendsto_finset_sum _ fun e he => tendsto_finset_sum _ fun c hc => (tendsto_finset_prod univ fun k _ =>
    AA_lim (d.Se_lt hc k) (d.Se_lt he k) (O.b g) (off (m - d.nG) k)).const_mul (w g m (c 0) (e 0))
  --> l2 : ∀ (g m : ℕ), Tendsto (fun b => ∑ c ∈ d.Se, ∑ c_1 ∈ d.Se, w g m (c_1 0) (c 0) * ∏ c_2, Av d.M b (c_1 c_2) fun x => Av d.M b (c c_2) fun y => rexp (-(d.b g * (y - x + off (↑m - ↑d.nG) c_2)) ^ 2)) atTop (𝓝 (∑ c ∈ d.Se, ∑ c_1 ∈ d.Se, w g m (c_1 0) (c 0) * ∏ c_2, AA d.M (d.b g) (off (↑m - ↑d.nG) c_2) (c_1 c_2) (c c_2)))
  let E (n) := ∑ g ∈ range d.ng, d.c g * (((2 * d.nG : ℕ) * (d.nG * d.nG)) ^ 2 * eta n (d.a g))
  have l3 : Tendsto E atTop _ := tendsto_finset_sum _ fun g _ => ((l1 g).const_mul _).const_mul _
  --> l3 : Tendsto E atTop (𝓝 (∑ c ∈ range d.ng, d.c c * ((↑(2 * d.nG) * (↑d.nG * ↑d.nG)) ^ 2 * 0)))
  refine ⟨_, (((tendsto_finset_sum (range d.ng) fun g _ => tendsto_finset_sum (range (2 * d.nG)) fun m _ => l2 g m).const_mul 2).sub l3.abs).trans_eq (congrArg _ ?_), fun n p => ?_⟩
  --> ⊢ 2 * ∑ c ∈ range d.ng, ∑ c_1 ∈ range (2 * d.nG), ∑ c_2 ∈ d.Se, ∑ c_3 ∈ d.Se, w c c_1 (c_3 0) (c_2 0) * ∏ c_4, AA d.M (d.b c) (off (↑c_1 - ↑d.nG) c_4) (c_3 c_4) (c_2 c_4) - |∑ c ∈ range d.ng, d.c c * ((↑(2 * d.nG) * (↑d.nG * ↑d.nG)) ^ 2 * 0)| = 2 * d.Xc
  · simp only [mul_zero, sum_const_zero, abs_zero, sub_zero, Xc, sS_eq]; congr 1; refine sum_congr rfl fun g _ => ?_
    --> g : ℕ;  x✝ : g ∈ range d.ng
    --> ⊢ ∑ c ∈ range (2 * d.nG), ∑ c_1 ∈ d.Se, ∑ c_2 ∈ d.Se, w g c (c_2 0) (c_1 0) * ∏ c_3, AA d.M (d.b g) (off (↑c - ↑d.nG) c_3) (c_2 c_3) (c_1 c_3) = ∑ x ∈ range d.M, ∑ c ∈ d.Se, (∑ m ∈ range (2 * d.nG), d.c g * cor d.nG (d.u (c 0)) (d.u x) m ^ 2 * AA d.M (d.b g) (↑m - ↑d.nG) (c 0) x) * ∑ y' ∈ range d.M, AA d.M (d.b g) 0 (c 1) y' * ∑ z' ∈ range d.M, if d.sea x y' z' = 1 then AA d.M (d.b g) 0 (c 2) z' else 0
    rw [sum_comm_cycle, sum_comm (s := range d.M)]; refine sum_congr rfl fun c _ => ?_
    --> c : Fin 3 → ℕ;  x✝ : c ∈ d.Se
    --> ⊢ ∑ x ∈ range (2 * d.nG), ∑ y ∈ d.Se, w g x (c 0) (y 0) * ∏ c_1, AA d.M (d.b g) (off (↑x - ↑d.nG) c_1) (c c_1) (y c_1) = ∑ x ∈ range d.M, …
    rw [sum_comm]; simp only [Fin.prod_univ_three, mul_sum]
    --> ⊢ ∑ x ∈ d.Se, ∑ x_1 ∈ range (2 * d.nG), w g x_1 (c 0) (x 0) * (AA d.M (d.b g) (off (↑x_1 - ↑d.nG) 0) (c 0) (x 0) * AA d.M (d.b g) (off (↑x_1 - ↑d.nG) 1) (c 1) (x 1) * AA d.M (d.b g) (off (↑x_1 - ↑d.nG) 2) (c 2) (x 2)) = ∑ x ∈ range d.M, ∑ x_1 ∈ range d.M, ∑ i ∈ range d.M, … * (AA d.M (d.b g) 0 (c 1) x_1 * if d.sea x x_1 i = 1 then AA d.M (d.b g) 0 (c 2) i else 0)
    rw [← sum_B3, Se, sum_filter]; congr! 1; /-> a✝ : x✝ ∈ B3 d.M  ⊢ (long) -/ simp [off, w, sum_mul, mul_assoc]
  --> n : ℕ;  p : 0 < n
  --> ⊢ ↑n ^ 3 * (rho * ((2 * ∑ c ∈ range d.ng, ∑ c_1 ∈ range (2 * d.nG), ∑ c_2 ∈ d.Se, ∑ c_3 ∈ d.Se, w c c_1 (c_3 0) (c_2 0) * ∏ c_4, Av d.M n (c_3 c_4) fun x => Av d.M n (c_2 c_4) fun y => rexp (-(d.b c * (y - x + off (↑c_1 - ↑d.nG) c_4)) ^ 2)) - |E n|)) ≤ …
  let Y (i j : Fin 3 → ℕ) := ∑ g ∈ range d.ng, ∑ m ∈ range (2 * d.nG), w g m (d.cl n i) (d.cl n j) * ∏ k, rexp (-(d.b g * (j k / n - i k / n + off (m - d.nG) k)) ^ 2)
  have Y0 (i j) : 0 ≤ Y i j := sum_nonneg fun g _ => by have := O.c g; /-> i j : Fin 3 → ℕ;  g : ℕ;  x✝ : g ∈ range d.ng;  this : 0 < d.c g  ⊢ 0 ≤ ∑ m ∈ range (2 * d.nG), w g m (d.cl n i) (d.cl n j) * ∏ k, rexp (-(d.b g * (↑(j k) / ↑n - ↑(i k) / ↑n + off (↑m - ↑d.nG) k)) ^ 2) -/ positivity
  obtain ⟨-, a2, a3⟩ := O.spec n
  --> a2 : Function.Injective fun i => (sb i, O.lab n i)
  --> a3 : univ ×ˢ d.Co n ⊆ image (fun i => (sb i, O.lab n i)) univ
  have k1 : 2 * ∑ i ∈ d.Co n, ∑ j ∈ d.Co n, Y i j ≤ ∑ i, ∑ j, (if sb i = sb j then 1 else 0) * Y (O.lab n i) (O.lab n j) := by
    have nn (p q : Bool × _) : 0 ≤ (if p.1 = q.1 then 1 else 0) * Y p.2 q.2 := mul_nonneg (by positivity) (Y0 ..)
    have := (sum_le_sum fun p _ => sum_le_sum_of_subset_of_nonneg a3 fun q _ _ => nn p q).trans (sum_le_sum_of_subset_of_nonneg a3 fun p _ _ => sum_nonneg fun q _ => nn p q)
    --> this : ∑ i ∈ univ ×ˢ d.Co n, ∑ i_1 ∈ univ ×ˢ d.Co n, (if i.1 = i_1.1 then 1 else 0) * Y i.2 i_1.2 ≤ ∑ i ∈ image (fun i => (sb i, O.lab n i)) univ, ∑ i_1 ∈ image (fun i => (sb i, O.lab n i)) univ, (if i.1 = i_1.1 then 1 else 0) * Y i.2 i_1.2
    simp only [sum_image a2.injOn] at this
    --> this : … ≤ ∑ x, ∑ x_1, (if sb x = sb x_1 then 1 else 0) * Y (O.lab n x) (O.lab n x_1)
    exact le_of_eq_of_le (by simp only [sum_product, Fintype.sum_bool]; simp [two_mul]) this
  trans ∑ i, ∑ j, rho / n ^ 3 * ((if sb i = sb j then 1 else 0) * Y (O.lab n i) (O.lab n j) - |E n|)
  --> ⊢ … ≤ ∑ i, ∑ j, rho / ↑n ^ 3 * ((if sb i = sb j then 1 else 0) * Y (O.lab n i) (O.lab n j) - |E n|)
  · have e (w : ℕ → ℕ → ℝ) (f : Fin 3 → ℝ → ℝ → ℝ) : ∑ e ∈ d.Se, ∑ c ∈ d.Se, w (c 0) (e 0) * ∏ k, Av d.M n (c k) (fun x => Av d.M n (e k) fun y => f k x y) =
        (∑ i ∈ d.Co n, ∑ j ∈ d.Co n, w (d.cl n i) (d.cl n j) * ∏ k, f k (i k / n) (j k / n)) / n ^ 3 / n ^ 3 := by
      rw [sum_congr rfl fun e _ => (d.sum_Co n (w · (e 0)) _).symm, ← sum_div, sum_comm]; congr 1; rw [sum_div]
      --> ⊢ (∑ y ∈ d.Co n, ∑ x ∈ d.Se, w (d.cl n y) (x 0) * ∏ k, Av d.M n (x k) fun y_1 => f k (↑(y k) / ↑n) y_1) = ∑ i ∈ d.Co n, (∑ j ∈ d.Co n, …) / ↑n ^ 3
      exact sum_congr rfl fun i _ => (d.sum_Co ..).symm
    simp only [e, ← mul_sum, sum_sub_distrib, ← sum_div]
    --> ⊢ ↑n ^ 3 * (rho * (2 * ((∑ i ∈ range d.ng, ∑ i_1 ∈ range (2 * d.nG), ∑ i_2 ∈ d.Co n, ∑ j ∈ d.Co n, w i i_1 (d.cl n i_2) (d.cl n j) * ∏ k, rexp (-(d.b i * (↑(j k) / ↑n - ↑(i_2 k) / ↑n + off (↑i_1 - ↑d.nG) k)) ^ 2)) / ↑n ^ 3 / ↑n ^ 3) - |E n|)) ≤ rho / ↑n ^ 3 * (∑ x, ∑ x_1, (if sb x = sb x_1 then 1 else 0) * Y (O.lab n x) (O.lab n x_1) - ∑ x, ∑ x, |E n|)
    grw [← k1, sum_comm_cycle, sum_congr rfl fun _ _ => sum_comm_cycle]
    --> ⊢ ↑n ^ 3 * (rho * (2 * ((∑ x ∈ d.Co n, ∑ z ∈ d.Co n, ∑ x_1 ∈ range d.ng, ∑ y ∈ range (2 * d.nG), w x_1 y (d.cl n x) (d.cl n z) * ∏ k, rexp (-(d.b x_1 * (↑(z k) / ↑n - ↑(x k) / ↑n + off (↑y - ↑d.nG) k)) ^ 2)) / ↑n ^ 3 / ↑n ^ 3) - |E n|)) ≤ rho / ↑n ^ 3 * (2 * ∑ i ∈ d.Co n, ∑ j ∈ d.Co n, Y i j - ∑ x, ∑ x, |E n|)
    simp only [Y, sum_const, card_univ, Fintype.card_fin, nsmul_eq_mul, Nat.cast_pow]
    --> ⊢ … ≤ rho / ↑n ^ 3 * (2 * ∑ x ∈ d.Co n, ∑ z ∈ d.Co n, ∑ x_1 ∈ range d.ng, ∑ y ∈ range (2 * d.nG), w x_1 y (d.cl n x) (d.cl n z) * ∏ k, rexp (-(d.b x_1 * (↑(z k) / ↑n - ↑(x k) / ↑n + off (↑y - ↑d.nG) k)) ^ 2) - ↑n ^ 3 * (↑n ^ 3 * |E n|))
    generalize ∑ i ∈ d.Co n, (_ : ℝ) = z; refine le_of_eq ?_; /-> z : ℝ  ⊢ ↑n ^ 3 * (rho * (2 * (z / ↑n ^ 3 / ↑n ^ 3) - |E n|)) = rho / ↑n ^ 3 * (2 * z - ↑n ^ 3 * (↑n ^ 3 * |E n|)) -/ field_simp
  --> ⊢ ∑ i, ∑ j, rho / ↑n ^ 3 * ((if sb i = sb j then 1 else 0) * Y (O.lab n i) (O.lab n j) - |E n|) ≤ …
  refine sum_le_sum fun i _ => sum_le_sum fun j _ => ?_
  --> i : Fin (n ^ 3);  x✝¹ : i ∈ univ;  j : Fin (n ^ 3);  x✝ : j ∈ univ
  --> ⊢ rho / ↑n ^ 3 * ((if sb i = sb j then 1 else 0) * Y (O.lab n i) (O.lab n j) - |E n|) ≤ (if sb i = sb j then 1 else 0) * ∑ g ∈ range d.ng, d.c g * Qc (fun x => cj (O.φ n i x) * O.φ n j x) (d.a g)
  split_ifs with e; swap; simp; /-> e : ¬sb i = sb j  ⊢ 0 ≤ rho / ↑n ^ 3 * |E n| -/ positivity
  --> e : sb i = sb j  ⊢ rho / ↑n ^ 3 * (1 * Y (O.lab n i) (O.lab n j) - |E n|) ≤ 1 * …
  grw [← le_abs_self, one_mul, one_mul, ← sum_sub_distrib, mul_sum]
  --> ⊢ ∑ i_1 ∈ range d.ng, rho / ↑n ^ 3 * (∑ m ∈ range (2 * d.nG), w i_1 m (d.cl n (O.lab n i)) (d.cl n (O.lab n j)) * ∏ k, rexp (-(d.b i_1 * (↑(O.lab n j k) / ↑n - ↑(O.lab n i k) / ↑n + off (↑m - ↑d.nG) k)) ^ 2) - d.c i_1 * ((↑(2 * d.nG) * (↑d.nG * ↑d.nG)) ^ 2 * eta n (d.a i_1))) ≤ …
  refine sum_le_sum fun g _ => ?_
  --> g : ℕ;  x✝ : g ∈ range d.ng
  --> ⊢ rho / ↑n ^ 3 * (∑ m ∈ range (2 * d.nG), w g m (d.cl n (O.lab n i)) (d.cl n (O.lab n j)) * ∏ k, rexp (-(d.b g * …) ^ 2) - d.c g * ((↑(2 * d.nG) * (↑d.nG * ↑d.nG)) ^ 2 * eta n (d.a g))) ≤ …
  have := O.c g
  --> this : 0 < d.c g
  simp only [OK.φ, orb_mul]
  --> ⊢ … ≤ d.c g * Qc (fun x => w2 n (wd n) x • pw (2 * d.nG) (d.kap n (O.lab n j) - d.kap n (O.lab n i) - sh ↑d.nG) (cor d.nG (O.v n i) (O.v n j)) x) (d.a g)
  grw [← (wd_ok p).exch (a0 g) (by linarith [O.G]) fun m _ => cor_le (O.vle n i) (O.vle n j) m, mul_left_comm _ (rho / _), mul_sub (d.c g), mul_sum]
  --> ⊢ … ≤ rho / ↑n ^ 3 * (∑ i_1 ∈ range (2 * d.nG), d.c g * (cor d.nG (O.v n i) (O.v n j) i_1 ^ 2 * rexp (-d.a g * ‖… - sh ↑d.nG + sh ↑i_1‖ ^ 2)) - d.c g * ((↑(2 * d.nG) * (↑d.nG * ↑d.nG)) ^ 2 * eta n (d.a g)))
  refine le_of_eq ?_; congr! 3 with m
  --> m : ℕ;  a✝ : m ∈ range (2 * d.nG)
  --> ⊢ … = d.c g * (cor d.nG (O.v n i) (O.v n j) m ^ 2 * rexp (-d.a g * ‖… + sh ↑m‖ ^ 2))
  simp only [OK.v, e, cor_us, mul_pow (sn _ ^ _), sn2, one_mul, w, mul_assoc, ← exp_sum, EuclideanSpace.norm_sq_eq, mul_sum]
  --> ⊢ d.c g * (cor d.nG (d.u (d.cl n (O.lab n i))) (d.u (d.cl n (O.lab n j))) m ^ 2 * rexp (∑ x, -(d.b g * (↑(O.lab n j x) / ↑n - ↑(O.lab n i x) / ↑n + off (↑m - ↑d.nG) x)) ^ 2)) = d.c g * (cor d.nG (d.u (d.cl n (O.lab n i))) (d.u (d.cl n (O.lab n j))) m ^ 2 * rexp (∑ i_1, -d.a g * ‖(… + sh ↑m).ofLp i_1‖ ^ 2))
  congr! 4; simp [kap, sh, off, a]; field_simp; /-> x✝ : Fin 3;  a✝ : x✝ ∈ univ  ⊢ d.b g ^ 2 * (↑(O.lab n j x✝) - ↑(O.lab n i x✝) + ↑n * (↑m - ↑d.nG) * e0.ofLp x✝) ^ 2 * 2 ^ 2 = d.b g ^ 2 * (↑(O.lab n j x✝) * 2 - ↑n - (↑(O.lab n i x✝) * 2 - ↑n) - ↑n * ↑d.nG * e0.ofLp x✝ * 2 + ↑n * ↑m * e0.ofLp x✝ * 2) ^ 2 -/ ring
lemma OK.main {B E} (h : d.val B < E) : ∀ᶠ n : ℕ in atTop, ∃ ψ, IsState (n ^ 3) (n ^ 3 / 2) ψ ∧ energy (VB n (n ^ 3 / 2) B) ψ ≤ n ^ 3 * E := by
  obtain ⟨K, k1, k2⟩ := O.klim; obtain ⟨X, x1, x2⟩ := O.xlim
  --> K : ℕ → ℝ;  k1 : Tendsto K atTop (𝓝 d.Kin)
  --> k2 : ∀ (n : ℕ), 0 < n → ∑ k, ∑ i, ∫ (x : Space), ‖(fderiv ℝ (O.φ n i) x) (EuclideanSpace.single k 1)‖ ^ 2 ≤ ↑n ^ 3 * K n
  --> X : ℕ → ℝ;  x1 : Tendsto X atTop (𝓝 (2 * d.Xc))
  --> x2 : ∀ (n : ℕ), 0 < n → ↑n ^ 3 * (rho * X n) ≤ ∑ i, ∑ j, (if sb i = sb j then 1 else 0) * ∑ g ∈ range d.ng, d.c g * Qc (fun x => cj (O.φ n i x) * O.φ n j x) (d.a g)
  have l1 := wd_lim (F := fun n => 2 * (d.CC' * lv n (wd n)) ^ 2 * ZZ d.a0 / n ^ 3) (fun t => 2 * (d.CC' * 8 * ell ^ 2) ^ 2 * ZZ d.a0 * t) (by fun_prop)
    fun n t p a b => by simp only [lv, a, b]; /-> n : ℕ;  t : ℝ;  p : 0 < t;  a : wd n = t ^ 3;  b : ↑n = (t ^ 4)⁻¹  ⊢ t * (2 * (d.CC' * 8 * ell ^ 2) ^ 2 * ZZ d.a0 * t) = 2 * (d.CC' * (8 * ((t ^ 4)⁻¹ * ell) ^ 2 * t ^ 3)) ^ 2 * ZZ d.a0 / (t ^ 4)⁻¹ ^ 3 -/ field_simp
  --> l1 : Tendsto (fun n => 2 * (d.CC' * lv n (wd n)) ^ 2 * ZZ d.a0 / ↑n ^ 3) atTop (𝓝 0)
  have l2 := (((tendsto_finset_sum (range (2 * d.nG)) fun m _ => ((O.rlim 1 m).div_const ((m - d.nG : ℝ) * qq)).abs).pow 2).const_mul rho).const_mul 2
  --> l2 : Tendsto (fun x => 2 * (rho * (∑ c ∈ range (2 * d.nG), |(∑ i, 1 (sb i) * cor d.nG (O.v x i) (O.v x i) c) / ↑x ^ 3 / ((↑c - ↑d.nG) * qq)|) ^ 2)) atTop (𝓝 (2 * (rho * (∑ c ∈ range (2 * d.nG), |(1 true + 1 false * (-1) ^ (c + d.nG)) * d.rr c / ((↑c - ↑d.nG) * qq)|) ^ 2)))
  have l3 := O.rlim fun b => if b then 1 / 2 else -1 / 2
  --> l3 : ∀ (m : ℕ), Tendsto (fun n => (∑ i, (if sb i = true then 1 / 2 else -1 / 2) * cor d.nG (O.v n i) (O.v n i) m) / ↑n ^ 3) atTop (𝓝 (((if true = true then 1 / 2 else -1 / 2) + (if false = true then 1 / 2 else -1 / 2) * (-1) ^ (m + d.nG)) * d.rr m))
  have := ((k1.const_mul (1 / 2)).add (((((l1.add l2).sub (x1.const_mul rho)).const_add (d.a0 * (2 * (d.CC' + rho)))).div_const (2 * π)).sub
    ((((l3 (d.nG + 1)).add (l3 (d.nG - 1))).div_const 2).const_mul B))).eventually (gt_mem_nhds (lt_of_eq_of_lt (by
      have := O.G
      --> this : 1 < d.nG  ⊢ (long)
      rw [Odd.neg_one_pow (by grind), Odd.neg_one_pow (by grind)]; norm_num [val, show ∀ (m : ℕ) (x : ℝ), (if m = d.nG then 0 else |x / ((m - d.nG : ℝ) * qq)|) = |x / ((m - d.nG : ℝ) * qq)| by simp +contextual]) h))
  filter_upwards [this, eventually_gt_atTop 0] with n h p
  --> n : ℕ;  p : 0 < n
  clear this l1 l2 l3
  have W := wd_ok p
  --> W : Wd n (wd n)
  obtain ⟨P, p1, p2, p3, p4, p5⟩ := W.hart (σ := sig n (O.φ n)) (r := fun m => (∑ i, cor d.nG (O.v n i) (O.v n i) m) / n ^ 3) (B := d.nG * d.nG) (one_pos.trans O.G)
    (by simp [cor_mid, ← sq, O.v1, p.ne']) (fun m => by grw [abs_div, abs_sum_le_sum_abs, cor_le (O.vle n _) (O.vle n _)]; simp [p.ne']) fun x => by
      --> x : Space
      --> ⊢ sig n (O.φ n) x = ↑(rho * W3 n (wd n) x ^ 2 * ∑ m ∈ range (2 * d.nG), (∑ i, cor d.nG (O.v n i) (O.v n i) m) / ↑n ^ 3 * cos (ph (↑m - ↑d.nG) x) - bg n x)
      simp only [sig, OK.φ, orb_sq, w2, mul_sum, sum_div, sum_mul]; rw [sum_comm]; congr! 4; /-> a✝¹ : x✝¹ ∈ range (2 * d.nG);  x✝ : Fin (n ^ 3);  a✝ : x✝ ∈ univ  ⊢ rho / ↑n ^ 3 * W3 n (wd n) x ^ 2 * (cor d.nG (O.v n x✝) (O.v n x✝) x✝¹ * cos (ph (↑x✝¹ - ↑d.nG) x)) = rho * W3 n (wd n) x ^ 2 * (cor d.nG (O.v n x✝) (O.v n x✝) x✝¹ / ↑n ^ 3 * cos (ph (↑x✝¹ - ↑d.nG) x)) -/ ring
  --> P : Space → ℂ;  p1 : Integrable P volume;  p2 : Measurable P
  --> p3 : ∀ (x : Space), ‖sig n (O.φ n) x‖ ≤ rho * (2 * ↑d.nG * (↑d.nG * ↑d.nG)) + rho
  --> p4 : ∀ (ξ : Space), ‖FC (sig n (O.φ n)) ξ‖ ≤ rho * (2 * ↑d.nG * (↑d.nG * ↑d.nG)) * lv n (wd n) + ‖ξ‖ * ‖FC P ξ‖
  --> p5 : ∀ (a : ℝ), 0 < a → Qc P a ≤ ↑n ^ 3 * (rho * (∑ m ∈ range (2 * d.nG), |(∑ i, cor d.nG (O.v n i) (O.v n i) m) / ↑n ^ 3 / ((↑m - ↑d.nG) * qq)|) ^ 2)
  obtain ⟨ψ, s, e⟩ := slater (ng := d.ng) (c := d.c) (a := d.a) (O.isOrb p) (by positivity) B O.a0 (fun g => pow_pos (div_pos (O.b g) qq0) 2) p1 p2 p3 p4 fun K h => by
    --> k1 : Tendsto K✝ atTop (𝓝 d.Kin);  k2 : ∀ (n : ℕ), 0 < n → … ≤ ↑n ^ 3 * K✝ n;  K : ℝ;  h : 0 ≤ K
    --> ⊢ (∑ g ∈ range d.ng, d.c g * rexp (-d.a g * K)) * K ≤ rexp (-d.a0 * K)
    have := O.p K h
    --> this : 0 ≤ ∑ i ∈ range (d.ng + 1), (fun i => if i = 0 then 1 else -d.c (i - 1)) i * (rexp (-(fun i => if i = 0 then d.a0 else d.a (i - 1)) i * K) * pl ((fun i => i) i) K)
    simp only [sum_range_succ', pl, Nat.add_one_ne_zero, if_false, if_true, Nat.add_sub_cancel, neg_mul, sum_neg_distrib, ← mul_assoc, ← sum_mul] at this ⊢
    --> this : 0 ≤ -((∑ i ∈ range d.ng, d.c i * rexp (-(d.a i * K))) * K) + 1 * rexp (-(d.a0 * K)) * 1
    --> ⊢ (∑ x ∈ range d.ng, d.c x * rexp (-(d.a x * K))) * K ≤ rexp (-(d.a0 * K))
    linarith
  --> ψ : (Fin (n ^ 3) → Space) → ℝ;  s : IsState (n ^ 3) (n ^ 3 / 2) ψ
  refine ⟨ψ, s, e.trans ?_⟩
  grw [k2 n p, ← x2 n p, p5 _ O.a0, ← h]
  simp only [OK.φ, (W.dens _ _ _ O.G).2, ← Nat.cast_one (R := ℤ), Pi.one_apply, one_mul, decide_eq_true_eq, mul_div (ite ..), mul_add (ite ..), ← sum_div, sum_add_distrib, CC']
  generalize ∑ m ∈ range _, (_ : ℝ) = z1
  --> z1 : ℝ  ⊢ (long)
  generalize ∑ i : Fin _, (_ : ℝ) = z2
  --> z2 : ℝ  ⊢ (long)
  generalize ∑ i : Fin _, (_ : ℝ) = z3
  --> z3 : ℝ  ⊢ (long)
  refine le_of_eq ?_; push_cast; field_simp; /-> ⊢ ↑n ^ 3 * K n * π + (rho * (↑n ^ 3 * d.a0 * (1 + 1) * (2 * ↑d.nG ^ 3 + 1) + (2 * (2 ^ 2 * rho * ↑d.nG ^ 6 * lv n (wd n) ^ 2 * ZZ d.a0 + ↑n ^ 3 * z1 ^ 2) - ↑n ^ 3 * X n)) - π * B * (z2 + z3)) = ↑n ^ 3 * K n * π + (rho * (2 * ↑n ^ 3 * d.a0 * (2 * ↑d.nG ^ 3 + 1) + (2 * (2 ^ 2 * rho * ↑d.nG ^ 6 * lv n (wd n) ^ 2 * ZZ d.a0 + ↑n ^ 3 * z1 ^ 2) - ↑n ^ 3 * X n)) - π * B * (z2 + z3)) -/ ring
end UB
lemma lower {B v E : ℝ} (h : Ps fun s => kinetic s.ψ + Ex s.ψ (coulomb s.n) - B * LB.zee s.up s.ψ - s.n ^ 3 * v) (e : E < v) (B0 : 0 ≤ B) (e2 : E + B ≤ 10) :
    ∀ᶠ n : ℕ in atTop, ∀ up ψ, IsState (n ^ 3) up ψ → n ^ 3 * E ≤ energy (VB n up B) ψ := by
  obtain ⟨F, f, h⟩ := h
  --> F : St → ℝ;  f : Ng F
  --> h : ∀ (s : St), 0 ≤ (fun s => kinetic s.ψ + Ex s.ψ (coulomb s.n) - B * LB.zee s.up s.ψ - ↑s.n ^ 3 * v) s + F s
  filter_upwards [eventually_comap.1 (Ng_iff.1 f _ (sub_pos.2 e))] with n k up ψ s
  --> n : ℕ;  k : ∀ (a : St), a.n = n → |F a| ≤ (v - E) * ↑a.n ^ 3;  up : ℕ;  ψ : (Fin (n ^ 3) → Space) → ℝ
  --> s : IsState (n ^ 3) up ψ
  rw [energy, (VB_hi s.cc ..).2, ← LB.zee]
  --> ⊢ ↑n ^ 3 * E ≤ kinetic ψ + (Ex ψ (coulomb n) - B * LB.zee up ψ)
  by_cases! c : Ex ψ (coulomb n) ≤ 10 * n ^ 3
  --> c : Ex ψ (coulomb n) ≤ 10 * ↑n ^ 3
  · linarith [le_of_abs_le (k ⟨n, up, ψ, s, c⟩ rfl), h ⟨n, up, ψ, s, c⟩]
  --> c : 10 * ↑n ^ 3 < Ex ψ (coulomb n)
  have a : 0 ≤ kinetic ψ := by unfold kinetic; /-> ⊢ 0 ≤ 1 / 2 * ∫ (x : Fin (n ^ 3) → Space), ∑ i, ∑ k, (fderiv ℝ ψ x) (Pi.single i (EuclideanSpace.single k 1)) ^ 2 -/ positivity
  have b : LB.zee up ψ ≤ n ^ 3 := (sum_le_sum fun i _ => ((s.cc.E _).mul _).le (s.cc.E fun _ => 1) fun X => by
    --> i : Fin (n ^ 3);  x✝ : i ∈ univ;  X : Cf (n ^ 3)
    --> ⊢ (if ↑i < up then 1 / 2 else -1 / 2) * (cos (ph 1 (X i)) * ψ X ^ 2) ≤ 1 * ψ X ^ 2
    split_ifs <;> nlinarith [cos_le_one (ph 1 (X i)), neg_one_le_cos (ph 1 (X i)), sq_nonneg (ψ X)]).trans (by simp [Ex_const s.2.2.2])
  grw [b, le_sub_iff_add_le.2 e2]; /-> ⊢ ↑n ^ 3 * (10 - B) ≤ kinetic ψ + (Ex ψ (coulomb n) - B * ↑n ^ 3) -/ linarith
lemma final {l0 l1 u0 u1 a b : ℝ}
    (h0 : ∀ᶠ n : ℕ in atTop, ∀ up ψ, IsState (n ^ 3) up ψ → n ^ 3 * l0 ≤ energy (VB n up 0) ψ)
    (h1 : ∀ᶠ n : ℕ in atTop, ∀ up ψ, IsState (n ^ 3) up ψ → n ^ 3 * l1 ≤ energy (VB n up 4) ψ)
    (k0 : ∀ᶠ n : ℕ in atTop, ∃ ψ, IsState (n ^ 3) (n ^ 3 / 2) ψ ∧ energy (VB n (n ^ 3 / 2) 0) ψ ≤ n ^ 3 * u0)
    (k1 : ∀ᶠ n : ℕ in atTop, ∃ ψ, IsState (n ^ 3) (n ^ 3 / 2) ψ ∧ energy (VB n (n ^ 3 / 2) 4) ψ ≤ n ^ 3 * u1)
    (ha : a ≤ l0 - u1) (hb : u0 - l1 < b) : Claim a ∧ ¬Claim b := by
  have e0 (N n up) : VB (N := N) n up 0 = coulomb n := by ext; /-> x✝ : Cf N  ⊢ VB n up 0 x✝ = coulomb n x✝ -/ simp [VB, inField]
  have e1 (N n up) : VB (N := N) n up 4 = inField field up (coulomb n) := by
    rw [VB]; congr 1; ext x; rw [field]; congr 2; simp [ph, phase, PiLp.inner_apply, Fin.sum_univ_three, qq, ell]; /-> x : Space  ⊢ 2 * π * 1.612⁻¹ * x.ofLp 0 = π * (500 / 403 * x.ofLp 0) -/ ring
  simp only [e0, e1] at *
  --> h0 : ∀ᶠ (n : ℕ) in atTop, ∀ (up : ℕ) (ψ : (Fin (n ^ 3) → Space) → ℝ), IsState (n ^ 3) up ψ → ↑n ^ 3 * l0 ≤ energy (coulomb n) ψ
  --> h1 : ∀ᶠ (n : ℕ) in atTop, ∀ (up : ℕ) (ψ : (Fin (n ^ 3) → Space) → ℝ), IsState (n ^ 3) up ψ → ↑n ^ 3 * l1 ≤ energy (inField field up (coulomb n)) ψ
  --> k0 : ∀ᶠ (n : ℕ) in atTop, ∃ ψ, IsState (n ^ 3) (n ^ 3 / 2) ψ ∧ energy (coulomb n) ψ ≤ ↑n ^ 3 * u0
  --> k1 : ∀ᶠ (n : ℕ) in atTop, ∃ ψ, IsState (n ^ 3) (n ^ 3 / 2) ψ ∧ energy (inField field (n ^ 3 / 2) (coulomb n)) ψ ≤ ↑n ^ 3 * u1
  --> e0 e1 : ∀ (N n up : ℕ), True
  constructor
  --> ⊢ Claim a
  · filter_upwards [h0, k1] with n h ⟨φ, s, k⟩ ψ t
    --> n : ℕ
    --> h : ∀ (up : ℕ) (ψ : (Fin (n ^ 3) → Space) → ℝ), IsState (n ^ 3) up ψ → ↑n ^ 3 * l0 ≤ energy (coulomb n) ψ
    --> φ : (Fin (n ^ 3) → Space) → ℝ;  s : IsState (n ^ 3) (n ^ 3 / 2) φ
    --> k : energy (inField field (n ^ 3 / 2) (coulomb n)) φ ≤ ↑n ^ 3 * u1;  ψ : (Fin (n ^ 3) → Space) → ℝ
    --> t : IsState (n ^ 3) (n ^ 3 / 2) ψ
    --> ⊢ ∃ up φ, IsState (n ^ 3) up φ ∧ energy (inField field up (coulomb n)) φ + ↑n ^ 3 * a ≤ energy (coulomb n) ψ
    exact ⟨_, φ, s, by grw [ha]; /-> ⊢ energy (inField field (n ^ 3 / 2) (coulomb n)) φ + ↑n ^ 3 * (l0 - u1) ≤ energy (coulomb n) ψ -/ linarith [h _ _ t]⟩
  --> ⊢ ¬Claim b
  · intro c
    --> c : Claim b  ⊢ False
    obtain ⟨n, c, h, ⟨ψ, s, k⟩, p⟩ := (c.and (h1.and (k0.and (eventually_gt_atTop 0)))).exists
    --> n : ℕ
    --> c : ∀ (ψ : (Fin (n ^ 3) → Space) → ℝ), IsState (n ^ 3) (n ^ 3 / 2) ψ → ∃ up φ, IsState (n ^ 3) up φ ∧ energy (inField field up (coulomb n)) φ + ↑n ^ 3 * b ≤ energy (coulomb n) ψ
    --> h : ∀ (up : ℕ) (ψ : (Fin (n ^ 3) → Space) → ℝ), IsState (n ^ 3) up ψ → ↑n ^ 3 * l1 ≤ energy (inField field up (coulomb n)) ψ
    --> p : 0 < n;  ψ : (Fin (n ^ 3) → Space) → ℝ;  s : IsState (n ^ 3) (n ^ 3 / 2) ψ
    --> k : energy (coulomb n) ψ ≤ ↑n ^ 3 * u0
    obtain ⟨up, φ, t, c⟩ := c ψ s
    --> up : ℕ;  φ : (Fin (n ^ 3) → Space) → ℝ;  t : IsState (n ^ 3) up φ
    --> c : energy (inField field up (coulomb n)) φ + ↑n ^ 3 * b ≤ energy (coulomb n) ψ
    linarith [h _ _ t, mul_lt_mul_of_pos_left hb (by positivity : (0 : ℝ) < n ^ 3)]

namespace D2
variable (d : D2)
def C' (m i X Y u v : ℕ) : ℝ := if u < d.dx m i Y ∧ v < d.dp m i Y then d.C m i X Y u v else 0
def Err' (X Y m i : ℕ) : ℝ := (∑ g ∈ range d.ng, d.XB m i X g * (|rexp (-d.a g * ctr d.eP Y)| * rexp (|-d.a g * hw d.eP Y| * d.rp Y))) *
  (1 / d.rx i ^ d.dx m i Y + 1 / d.rp Y ^ d.dp m i Y) + ∑ v ∈ range (d.dp m i Y), ∑ u ∈ range (d.dx m i Y), |d.C' m i X Y u v| * (dl (d.S Y) u + dl (d.S Y) v)
def Val' (X Y k l m i : ℕ) : ℝ := d.c0 m + pv2 (d.dx m i Y) (d.dp m i Y) (d.C' m i X Y) (nd (d.S Y) k) (nd (d.S Y) l)
lemma ok2 (h : ∀ X < d.nX, ∀ Y < d.nY, ∀ k < d.S Y + 1, ∀ l < d.S Y + 1, Numerics.psd d.n (d.G X Y k l) ∧
    Numerics.psd d.n fun i j => d.G X Y k l i j + band (d.Val' X Y k l) (fun i => d.kin X Y k l i - gsh d.n (d.Err' X Y) i) i j) : d.OK2 := by
  have a : d.Val' = d.Val := by ext; /-> x✝⁵ x✝⁴ x✝³ x✝² x✝¹ x✝ : ℕ  ⊢ d.Val' x✝⁵ x✝⁴ x✝³ x✝² x✝¹ x✝ = d.Val x✝⁵ x✝⁴ x✝³ x✝² x✝¹ x✝ -/ simp +contextual only [Val', Val, pv2, pv, C', ← mem_range, and_self, if_true]
  have b : d.Err' = d.Err := by ext; /-> x✝³ x✝² x✝¹ x✝ : ℕ  ⊢ d.Err' x✝³ x✝² x✝¹ x✝ = d.Err x✝³ x✝² x✝¹ x✝ -/ simp +contextual only [Err', Err, C', ← mem_range, and_self, if_true]
  rwa [a, b] at h
end D2
lemma low {d : LB} {e : D2} {g B μ E} (O : d.OK g) (o : e.OK) (o2 : e.OK2) (r1 : ∀ i, 1 ≤ e.rx i) (r2 : ∀ i, 1 ≤ e.rp i) (n0 : 0 < d.nt)
    (h1 : e.nt = d.nt) (h2 : ∀ m j, (d.gl m j).n = e.ng) (h3 : ∀ m j g, (d.gl m j).f g 0 = e.c m g j) (h4 : ∀ m j g, (d.gl m j).f g 1 = e.a g)
    (h5 : ∀ m j g, (d.gl m j).f g 2 = e.t g j) (h6 : ∀ m, e.c0 m = d.c0 B m - if m = 2 then μ else 0) (v : E < d.val g e.T μ) (B0 : 0 ≤ B) (e2 : E + B ≤ 10) :
    ∀ᶠ n : ℕ in atTop, ∀ up ψ, IsState (n ^ 3) up ψ → n ^ 3 * E ≤ energy (VB n up B) ψ := by
  refine lower (LB.main O n0 fun t h => ?_) v B0 e2
  --> t : ℝ;  h : t = 1 ∨ t = -1
  --> ⊢ Fib (fun m ξ => t ^ m * ((d.c0 B m - if m = 2 then μ else 0) + d.ef m ξ)) e.T
  simpa only [LB.ef, Ls.ev, eT, D2.e, h1, h2, h3, h4, h5, h6, sum_comm (s := range d.nt)] using e.fib o o2 r1 r2 h
lemma posm (x : ℝ) : 0 < max (1 / 1000000000000) x := lt_max_of_lt_left (by norm_num)

def zL : LB := ⟨Numerics.zal, Numerics.zeps, Numerics.zkp, Numerics.ztw, Numerics.za0, ⟨Numerics.znG, Numerics.zG⟩, Numerics.znA, Numerics.zns, Numerics.znb, Numerics.znh, Numerics.znt, Numerics.znJ, Numerics.zng, Numerics.znm, Numerics.znr, Numerics.znZ, Numerics.znE, Numerics.znI, Numerics.zs, Numerics.zl, Numerics.zo, Numerics.ztl, Numerics.zga, Numerics.zgr, Numerics.zaE, Numerics.zcE, Numerics.zaI, Numerics.zcI, Numerics.zbe, Numerics.zfc, Numerics.zhc, Numerics.zwc, Numerics.zmc, Numerics.zrc, Numerics.zZ⟩
def zD : D2 := ⟨Numerics.zn, Numerics.znX, Numerics.znY, Numerics.zgn, Numerics.znt, Numerics.za, Numerics.zc0, Numerics.zeP, Numerics.zt, Numerics.zc, Numerics.zS, Numerics.zdx, Numerics.zdp, Numerics.zGm, Numerics.zrx, Numerics.zrp, Numerics.zK⟩
lemma zlow (h : Facts) : ∀ᶠ n : ℕ in atTop, ∀ up ψ, IsState (n ^ 3) up ψ → n ^ 3 * 0.511504 ≤ energy (VB n up 0) ψ := by
  obtain ⟨h1, h2, h3, h4, h5, h6, h7, h8, h9, h10, h11, h12, h13, -⟩ := h
  --> h8 : ∀ i < Numerics.zlRn, 0 < Numerics.zlR i 2 ∧ Numerics.zlR i 3 ^ 2 / Numerics.zlR i 2 < Numerics.zlC i
  --> h9 : ∑ i ∈ range Numerics.zlRn, Numerics.zrow i ≤ Numerics.zgram
  --> h10 : 0 < Numerics.znX ∧ Numerics.zeP 0 = 0 ∧ 0 ≤ Numerics.zK ∧ 0 ≤ Numerics.zR ∧ Numerics.zR ^ 2 ≤ Numerics.zeP Numerics.znY ∧ Numerics.zK + Numerics.zB ≤ 2 * π ^ 2 * Numerics.zR ^ 2 ∧ (∀ g < Numerics.zgn, 0 < Numerics.za g) ∧ ∀ Y < Numerics.znY, 0 < Numerics.zS Y ∧ 0 ≤ Numerics.zeP Y ∧ 0 < Numerics.zPh Y
  --> h11 : ∀ X < Numerics.znX, ∀ Y < Numerics.znY, ∀ k < Numerics.zS Y + 1, ∀ l < Numerics.zS Y + 1, (psd Numerics.zn fun i j => Numerics.zGm X Y k l i j) ∧ psd Numerics.zn fun i j => Numerics.zGm X Y k l i j + ((∑ m ∈ range 5, if j + 2 = i + m then Numerics.zVal X Y k l m i else 0) + if i = j then Numerics.zkin X Y k l i - Numerics.zgsh X Y i else 0)
  --> h12 : 0 < Numerics.znt ∧ 0.511504 < Numerics.zval Numerics.zT;  h13 : Numerics.zns ≤ Numerics.znb
  have O : zL.OK Numerics.zgram := by
    refine ⟨⟨posm _, posm _, posm _, posm _, posm _, fun _ => posm _, fun _ => posm _, fun _ => posm _, fun _ => posm _, fun _ => posm _, fun _ => posm _, fun _ => posm _, h13⟩, ?_, ?_, ?_, ?_, ?_, ?_, ?_, ?_, ?_⟩
    --> ⊢ P1 zL.G.n (fun k => zL.al * ↑k) zL.G.c fun x => 0
    · exact fun _ k => Chk.pos (o := 0) (nb := Numerics.zkGB) (e := Numerics.zkGe) (d := Numerics.zkGD) (by exact h1) k
    --> ⊢ PLs zL.lE 1
    · exact fun _ k => Chk.pos (o := 0) (nb := Numerics.zkEB) (e := Numerics.zkEe) (d := Numerics.zkED) (by exact h2) k
    --> ⊢ PLs zL.lI 1
    · exact fun _ k => Chk.pos (o := 0) (nb := Numerics.zkIB) (e := Numerics.zkIe) (d := Numerics.zkID) (by exact h3) k
    --> ⊢ ∀ τ < 2, ∀ j < zL.nJ, PR zL.ng zL.ga (zL.wc τ j)
    · exact fun t a j b => fun _ k => Chk.pos (o := Numerics.zng - 1) (nb := Numerics.zkwB) (e := Numerics.zkwe) (d := Numerics.zkwD) (by exact h4 t a j b) k
    --> ⊢ ∀ τ < 2, PR zL.nr zL.gr (zL.rc τ)
    · exact fun t a => fun _ k => Chk.pos (o := Numerics.znr - 1) (nb := Numerics.zkrB) (e := Numerics.zkre) (d := Numerics.zkrD) (by exact h5 t a) k
    --> ⊢ PLs (zL.lP (-1)) (-1)
    · exact fun _ k => Chk.pos (o := 0) (nb := Numerics.zkMB) (e := Numerics.zkMe) (d := Numerics.zkMD) (by exact h6) k
    --> ⊢ P1 ((zL.lP 1).n + 1) (fun i => if i = 0 then zL.a0 else (zL.lP 1).f (i - 1) 1) (fun i => if i = 0 then 1 / (2 * π) else -(zL.lP 1).f (i - 1) 0) fun i => i
    · exact fun _ k => Chk.pos (o := 0) (nb := Numerics.zkPB) (e := Numerics.zkPe) (d := Numerics.zkPD) (by exact h7) k
    --> ⊢ ∀ i < zL.lR.n, 0 < zL.lR.f i 2 ∧ zL.lR.f i 3 ^ 2 / zL.lR.f i 2 < zL.lR.f i 4 - 1 / zL.kp / 2
    · exact h8
    --> ⊢ ∑ i ∈ range zL.lR.n, (2 * ∑ j ∈ range i, gm zL.lR (1 / zL.kp) i j + gm zL.lR (1 / zL.kp) i i) ≤ Numerics.zgram
    · exact h9
  exact low (e := zD) (μ := Numerics.zmu) O h10 (zD.ok2 h11) (fun _ => le_max_left _ _) (fun _ => le_max_left _ _) h12.1 rfl (fun _ _ => rfl)
    (fun _ _ _ => rfl) (fun _ _ _ => rfl) (fun _ _ _ => rfl) (fun _ => rfl) h12.2 (by norm_num) (by norm_num)
def fL : LB := ⟨Numerics.fal, Numerics.feps, Numerics.fkp, Numerics.ftw, Numerics.fa0, ⟨Numerics.fnG, Numerics.fG⟩, Numerics.fnA, Numerics.fns, Numerics.fnb, Numerics.fnh, Numerics.fnt, Numerics.fnJ, Numerics.fng, Numerics.fnm, Numerics.fnr, Numerics.fnZ, Numerics.fnE, Numerics.fnI, Numerics.fs, Numerics.fl, Numerics.fo, Numerics.ftl, Numerics.fga, Numerics.fgr, Numerics.faE, Numerics.fcE, Numerics.faI, Numerics.fcI, Numerics.fbe, Numerics.ffc, Numerics.fhc, Numerics.fwc, Numerics.fmc, Numerics.frc, Numerics.fZ⟩
def fD : D2 := ⟨Numerics.fn, Numerics.fnX, Numerics.fnY, Numerics.fgn, Numerics.fnt, Numerics.fa, Numerics.fc0, Numerics.feP, Numerics.ft, Numerics.fc, Numerics.fS, Numerics.fdx, Numerics.fdp, Numerics.fGm, Numerics.frx, Numerics.frp, Numerics.fK⟩
lemma flow (h : Facts) : ∀ᶠ n : ℕ in atTop, ∀ up ψ, IsState (n ^ 3) up ψ → n ^ 3 * 0.095024 ≤ energy (VB n up 4) ψ := by
  obtain ⟨-, -, -, -, -, -, -, -, -, -, -, -, -, h1, h2, h3, h4, h5, h6, h7, h8, h9, h10, h11, h12, h13, -⟩ := h
  --> h8 : ∀ i < Numerics.flRn, 0 < Numerics.flR i 2 ∧ Numerics.flR i 3 ^ 2 / Numerics.flR i 2 < Numerics.flC i
  --> h9 : ∑ i ∈ range Numerics.flRn, Numerics.frow i ≤ Numerics.fgram
  --> h10 : 0 < Numerics.fnX ∧ Numerics.feP 0 = 0 ∧ 0 ≤ Numerics.fK ∧ 0 ≤ Numerics.fR ∧ Numerics.fR ^ 2 ≤ Numerics.feP Numerics.fnY ∧ Numerics.fK + Numerics.fB ≤ 2 * π ^ 2 * Numerics.fR ^ 2 ∧ (∀ g < Numerics.fgn, 0 < Numerics.fa g) ∧ ∀ Y < Numerics.fnY, 0 < Numerics.fS Y ∧ 0 ≤ Numerics.feP Y ∧ 0 < Numerics.fPh Y
  --> h11 : ∀ X < Numerics.fnX, ∀ Y < Numerics.fnY, ∀ k < Numerics.fS Y + 1, ∀ l < Numerics.fS Y + 1, (psd Numerics.fn fun i j => Numerics.fGm X Y k l i j) ∧ psd Numerics.fn fun i j => Numerics.fGm X Y k l i j + ((∑ m ∈ range 5, if j + 2 = i + m then Numerics.fVal X Y k l m i else 0) + if i = j then Numerics.fkin X Y k l i - Numerics.fgsh X Y i else 0)
  --> h12 : 0 < Numerics.fnt ∧ 95024e-6 < Numerics.fval Numerics.fT;  h13 : Numerics.fns ≤ Numerics.fnb
  have O : fL.OK Numerics.fgram := by
    refine ⟨⟨posm _, posm _, posm _, posm _, posm _, fun _ => posm _, fun _ => posm _, fun _ => posm _, fun _ => posm _, fun _ => posm _, fun _ => posm _, fun _ => posm _, h13⟩, ?_, ?_, ?_, ?_, ?_, ?_, ?_, ?_, ?_⟩
    --> ⊢ P1 fL.G.n (fun k => fL.al * ↑k) fL.G.c fun x => 0
    · exact fun _ k => Chk.pos (o := 0) (nb := Numerics.fkGB) (e := Numerics.fkGe) (d := Numerics.fkGD) (by exact h1) k
    --> ⊢ PLs fL.lE 1
    · exact fun _ k => Chk.pos (o := 0) (nb := Numerics.fkEB) (e := Numerics.fkEe) (d := Numerics.fkED) (by exact h2) k
    --> ⊢ PLs fL.lI 1
    · exact fun _ k => Chk.pos (o := 0) (nb := Numerics.fkIB) (e := Numerics.fkIe) (d := Numerics.fkID) (by exact h3) k
    --> ⊢ ∀ τ < 2, ∀ j < fL.nJ, PR fL.ng fL.ga (fL.wc τ j)
    · exact fun t a j b => fun _ k => Chk.pos (o := Numerics.fng - 1) (nb := Numerics.fkwB) (e := Numerics.fkwe) (d := Numerics.fkwD) (by exact h4 t a j b) k
    --> ⊢ ∀ τ < 2, PR fL.nr fL.gr (fL.rc τ)
    · exact fun t a => fun _ k => Chk.pos (o := Numerics.fnr - 1) (nb := Numerics.fkrB) (e := Numerics.fkre) (d := Numerics.fkrD) (by exact h5 t a) k
    --> ⊢ PLs (fL.lP (-1)) (-1)
    · exact fun _ k => Chk.pos (o := 0) (nb := Numerics.fkMB) (e := Numerics.fkMe) (d := Numerics.fkMD) (by exact h6) k
    --> ⊢ P1 ((fL.lP 1).n + 1) (fun i => if i = 0 then fL.a0 else (fL.lP 1).f (i - 1) 1) (fun i => if i = 0 then 1 / (2 * π) else -(fL.lP 1).f (i - 1) 0) fun i => i
    · exact fun _ k => Chk.pos (o := 0) (nb := Numerics.fkPB) (e := Numerics.fkPe) (d := Numerics.fkPD) (by exact h7) k
    --> ⊢ ∀ i < fL.lR.n, 0 < fL.lR.f i 2 ∧ fL.lR.f i 3 ^ 2 / fL.lR.f i 2 < fL.lR.f i 4 - 1 / fL.kp / 2
    · exact h8
    --> ⊢ ∑ i ∈ range fL.lR.n, (2 * ∑ j ∈ range i, gm fL.lR (1 / fL.kp) i j + gm fL.lR (1 / fL.kp) i i) ≤ Numerics.fgram
    · exact h9
  exact low (e := fD) (μ := Numerics.fmu) O h10 (fD.ok2 h11) (fun _ => le_max_left _ _) (fun _ => le_max_left _ _) h12.1 rfl (fun _ _ => rfl)
    (fun _ _ _ => rfl) (fun _ _ _ => rfl) (fun _ _ _ => rfl) (fun _ => rfl) h12.2 (by norm_num) (by norm_num)
def UD : UB := ⟨Numerics.UM, Numerics.UnG, Numerics.UG0, Numerics.Ung, Numerics.Usea, Numerics.Uraw, Numerics.Ub, Numerics.Uc, Numerics.Ua0⟩
lemma Uup (h : Facts) : ∀ᶠ n : ℕ in atTop, ∃ ψ, IsState (n ^ 3) (n ^ 3 / 2) ψ ∧ energy (VB n (n ^ 3 / 2) 0) ψ ≤ n ^ 3 * 0.648028 := by
  obtain ⟨-, -, -, -, -, -, -, -, -, -, -, -, -, -, -, -, -, -, -, -, -, -, -, -, -, -, ⟨a, b, c, d⟩, e, f, -⟩ := h
  --> a : 0 < Numerics.UM;  b : 1 < Numerics.UnG;  c : ∀ x < Numerics.UM, 0 < Numerics.Unn x
  --> d : (2 * ∑ x ∈ range Numerics.UM, ∑ y ∈ range Numerics.UM, ∑ z ∈ range Numerics.UM, if Numerics.Usea x y z = 1 then 1 else 0) = ↑Numerics.UM ^ 3
  --> f : Numerics.Uval < 0.648028
  exact UB.OK.main (d := UD) ⟨a, b, posm _, fun _ => posm _, fun _ => posm _, c, d, fun _ k => Chk.pos (o := 0) (nb := Numerics.UkPB) (e := Numerics.UkPe) (d := Numerics.UkPD) (by exact e) k⟩ f
def VD : UB := ⟨Numerics.VM, Numerics.VnG, Numerics.VG0, Numerics.Vng, Numerics.Vsea, Numerics.Vraw, Numerics.Vb, Numerics.Vc, Numerics.Va0⟩
lemma Vup (h : Facts) : ∀ᶠ n : ℕ in atTop, ∃ ψ, IsState (n ^ 3) (n ^ 3 / 2) ψ ∧ energy (VB n (n ^ 3 / 2) 4) ψ ≤ n ^ 3 * 0.278001 := by
  obtain ⟨-, -, -, -, -, -, -, -, -, -, -, -, -, -, -, -, -, -, -, -, -, -, -, -, -, -, -, -, -, ⟨a, b, c, d⟩, e, f, -⟩ := h
  --> a : 0 < Numerics.VM;  b : 1 < Numerics.VnG;  c : ∀ x < Numerics.VM, 0 < Numerics.Vnn x
  --> d : (2 * ∑ x ∈ range Numerics.VM, ∑ y ∈ range Numerics.VM, ∑ z ∈ range Numerics.VM, if Numerics.Vsea x y z = 1 then 1 else 0) = ↑Numerics.VM ^ 3
  --> f : Numerics.Vval < 0.278001
  exact UB.OK.main (d := VD) ⟨a, b, posm _, fun _ => posm _, fun _ => posm _, c, d, fun _ k => Chk.pos (o := 0) (nb := Numerics.VkPB) (e := Numerics.VkPe) (d := Numerics.VkPD) (by exact e) k⟩ f
theorem main : Facts → Claim (0.233503) ∧ ¬Claim (0.553004001) :=
  fun h => final (zlow h) (flow h) (Uup h) (Vup h) (by norm_num) (by norm_num)
```
